# Unrestricted Hartree-Fock energy of LiMgHF: bounds proved in Lean

## Problem

I want rigorous lower and upper bounds on the unrestricted Hartree-Fock energy of a model transition state for passing a hydrogen atom from HF to LiMg, in hartree. I mean the global infimum over 13 spin-up and 12 spin-down real orbitals, orthonormal within each spin, with no spatial symmetry imposed. The model is nonrelativistic, with no basis set. The nuclei are fixed points, and the energy includes their repulsion. The Lean file below gives their positions in bohr.

## Result

The exact value is between -309.3676 and -307.0734. The bounds differ by 0.74% of the size of the lower one.

## The claim in Lean 4

```lean
import Mathlib

open MeasureTheory

abbrev Space := EuclideanSpace ℝ (Fin 3)

/-- `N` quantum particles: their masses, their potential energy, and a condition on their wave function. -/
structure Particles (N : ℕ) where
  mass : Fin N → ℝ
  potential : (Fin N → Space) → ℝ
  Allowed : ((Fin N → Space) → ℝ) → Prop

def Particles.IsState {N : ℕ} (S : Particles N) (ψ : (Fin N → Space) → ℝ) : Prop :=
  ContDiff ℝ (⊤ : ℕ∞) ψ ∧ HasCompactSupport ψ ∧ S.Allowed ψ ∧ ∫ x, ψ x ^ 2 = 1

noncomputable def kinetic {N : ℕ} (mass : Fin N → ℝ) (ψ : (Fin N → Space) → ℝ)
    (x : Fin N → Space) : ℝ :=
  ∑ i, ∑ k, fderiv ℝ ψ x (Pi.single i (EuclideanSpace.single k 1)) ^ 2 / (2 * mass i)

noncomputable def Particles.energy {N : ℕ} (S : Particles N) (ψ : (Fin N → Space) → ℝ) : ℝ :=
  ∫ x, (kinetic S.mass ψ x + S.potential x * ψ x ^ 2)

noncomputable def Particles.groundEnergy {N : ℕ} (S : Particles N) : ℝ :=
  sInf (S.energy '' {ψ | S.IsState ψ})

/-- The Pauli principle for electrons, of which the first `up` have spin up and the rest spin down. -/
def Pauli {N : ℕ} (up : ℕ) (ψ : (Fin N → Space) → ℝ) : Prop :=
  ∀ i j : Fin N, i ≠ j → (i.val < up ↔ j.val < up) → ∀ x, ψ (x ∘ Equiv.swap i j) = -ψ x

/-- The Coulomb energy of electrons at `x`, among nuclei given as (charge, position). -/
noncomputable def coulomb {N : ℕ} (nuclei : List (ℝ × Space)) (x : Fin N → Space) : ℝ :=
  ∑ i, ((∑ j ∈ Finset.Iio i, 1 / ‖x i - x j‖) - (nuclei.map fun n => n.1 / ‖x i - n.2‖).sum)

/-- The Coulomb repulsion of the nuclei, with each pair counted once. -/
noncomputable def nuclearRepulsion : List (ℝ × Space) → ℝ
  | [] => 0
  | n :: rest => (rest.map fun m => n.1 * m.1 / ‖n.2 - m.2‖).sum + nuclearRepulsion rest

/-- `N` electrons, `up` of them with spin up, among fixed nuclei. -/
noncomputable def molecule (N up : ℕ) (nuclei : List (ℝ × Space)) : Particles N where
  mass _ := 1
  potential x := coulomb nuclei x + nuclearRepulsion nuclei
  Allowed := Pauli up

/-- The same particles, with a further condition on their wave function. -/
def Particles.restrict {N : ℕ} (S : Particles N) (P : ((Fin N → Space) → ℝ) → Prop) : Particles N :=
  { S with Allowed := fun ψ => S.Allowed ψ ∧ P ψ }

/-- The same particles, with `V` added to their potential energy. -/
def Particles.perturb {N : ℕ} (S : Particles N) (V : (Fin N → Space) → ℝ) : Particles N :=
  { S with potential := fun x => S.potential x + V x }

/-- The energy levels, by the min-max principle. They are counted from 0, with multiplicity. -/
noncomputable def Particles.level {N : ℕ} (S : Particles N) (k : ℕ) : ℝ :=
  sInf {E | ∃ ψ : Fin (k + 1) → (Fin N → Space) → ℝ, ∀ c : Fin (k + 1) → ℝ, ∑ a, c a ^ 2 = 1 →
    S.IsState (∑ a, c a • ψ a) ∧ S.energy (∑ a, c a • ψ a) ≤ E}

noncomputable def mean {N : ℕ} (f ψ : (Fin N → Space) → ℝ) : ℝ :=
  ∫ x, f x * ψ x ^ 2

/-- The value of `A` in the ground state, or its least value if there are several: the lower limit of
`A ψ` as the energy of `ψ` tends to the lowest. -/
noncomputable def Particles.groundValue {N : ℕ} (S : Particles N) (A : ((Fin N → Space) → ℝ) → ℝ) : ℝ :=
  sSup {a | ∃ ε > 0, ∀ ψ, S.IsState ψ → S.energy ψ ≤ S.groundEnergy + ε → a ≤ A ψ}

noncomputable def gradientEnergy (φ : Space → ℝ) : ℝ :=
  ∫ r, ∑ k, fderiv ℝ φ r (EuclideanSpace.single k 1) ^ 2 / 2

noncomputable def selfRepulsion (ρ : Space → ℝ) : ℝ :=
  (∫ r, ∫ r', ρ r * ρ r' / ‖r - r'‖) / 2

/-- The classical Coulomb energy of the nuclei and of electrons with the density `ρ`. -/
noncomputable def electrostatic (nuclei : List (ℝ × Space)) (ρ : Space → ℝ) : ℝ :=
  nuclearRepulsion nuclei + selfRepulsion ρ - ∫ r, (nuclei.map fun n => n.1 / ‖r - n.2‖).sum * ρ r

def AreOrbitals {n : ℕ} (φ : Fin n → Space → ℝ) : Prop :=
  (∀ i, ContDiff ℝ (⊤ : ℕ∞) (φ i) ∧ HasCompactSupport (φ i)) ∧
    ∀ i j, ∫ r, φ i r * φ j r = if i = j then 1 else 0

/-- The kinetic and exchange energy of the electrons of one spin. -/
noncomputable def oneSpin {n : ℕ} (φ : Fin n → Space → ℝ) : ℝ :=
  (∑ i, gradientEnergy (φ i)) - ∑ i, ∑ j, selfRepulsion (φ i * φ j)

/-- The energy of the Slater determinant with the spin-up orbitals `α` and the spin-down orbitals `β`. -/
noncomputable def hartreeFock {n m : ℕ} (nuclei : List (ℝ × Space)) (α : Fin n → Space → ℝ)
    (β : Fin m → Space → ℝ) : ℝ :=
  oneSpin α + oneSpin β + electrostatic nuclei fun r => (∑ i, α i r ^ 2) + ∑ i, β i r ^ 2

noncomputable def nuclei : List (ℝ × Space) :=
  [(9, !₂[0, 0, -4.49]), (1, !₂[0, 0, -2.31]), (3, !₂[0, 0, 7.03]),
   (12, !₂[0, 0, 1.802])]

noncomputable def quantity : ℝ :=
  sInf {E | ∃ (α : Fin 13 → Space → ℝ) (β : Fin 12 → Space → ℝ),
    AreOrbitals α ∧ AreOrbitals β ∧ E = hartreeFock nuclei α β}

def Claim (bound : ℝ) : Prop :=
  bound ≤ quantity
```

## Numerical facts

These assertions were checked in ball arithmetic. The proof assumes them, as the proposition `Facts` about exact real numbers, with their definitions in the namespace `Numerics`. A body of `...` stands for an array in the certificate.

```python
# Left out here: 87 repetitive lines, which define qm_gauss_derivative, qm_gauss_coefficient, qm_boys_down, qm_hermite_coulomb, qm_expansion, qm_product, qm_overlap, qm_slopes, qm_triple, qm_cell, qm_below_gaussian, qm_below_shell and more.

@table(24)
def cm(m: Nat) -> Real:
    return sqrt(pi)**3 * factorial(m)
def ov(m: Nat, t: Real, a: Real, A: Real, b: Real, B: Real) -> Real:
    ab = a * b
    D = a + b + ab * t
    return cm(m) * exp(-(ab * (A - B)**2 / D)) / (D**(m + 1) * sqrt(D))
def ovp(m: Nat, S: Real, d: Real, a0: Real, a1: Real, a2: Real, b0: Real, b1: Real, b2: Real) -> Real:
    r = (real(m) + 1) / S
    x = d**2 / S
    z = (1 / 2 - x) / S
    return a0 * b0 - (a0 * b1 + a1 * b0) * r - (a0 * b2 + a2 * b0) * z + a1 * b1 * r * (real(m) + 2) / S + (a1 * b2 + a2 * b1) * r * z + a2 * b2 * (3 / 4 - 3 * x + x**2) / S**2
def ty0(m: Nat, a: Real, k: Nat) -> Real:
    return real(1) if k == 0 else (real(m) + 1) / a if k == 1 else 0
def ty1(a: Real, k: Nat) -> Real:
    return real(0) if k == 0 else 1 / a**2 if k == 1 else -2
def ty2(k: Nat) -> Real:
    return real(0) if k == 0 else 0 if k == 1 else -2
def ovt(m: Nat, t: Real, a: Real, A: Real, k: Nat, b: Real, B: Real, l: Nat) -> Real:
    return ov(m, t, a, A, b, B) if k == 0 and l == 0 else ov(m, t, a, A, b, B) * ovp(m, t + 1 / a + 1 / b, A - B, ty0(m, a, k), ty1(a, k), ty2(k), ty0(m, b, l), ty1(b, l), ty2(l))
def pZ(a: Real, A: Real, b: Real, B: Real) -> Real:
    return A + b * (B - A) / (a + b)
def pK(a: Real, A: Real, b: Real, B: Real) -> Real:
    return exp(-(a * b * (A - B)**2 / (a + b)))
hsp = sqrt(pi) / 2
def bup(n: Nat, x: Real, e: Real, f: Real) -> Real:
    return f if n == 0 else ((2 * real(n) - 1) * bup(n - 1, x, e, f) - e) / (2 * x)
def erfq(r: Real) -> Real:
    return hsp * erf(r) / r
def fboys(n: Nat, x: Real) -> Real:
    return boys(n, x) if x < (0.0000000001 if n < 2 else 0.003) else erfq(sqrt(x)) if n == 0 else bup(n, x, exp(-x), erfq(sqrt(x)))
@table(8)
def cIn(n: Nat) -> Real:
    return 2 * pi * cm(n)
def In(n: Nat, S: Real, d: Real) -> Real:
    return cIn(n) * fboys(n, d**2 / S) / (S**n * sqrt(S))

def dN(i: Nat) -> Nat: ...
def dR(i: Nat) -> Real: ...
def nb(m: Nat) -> Nat: ...
def n0(m: Nat) -> Nat: ...
def ba(m: Nat, i: Nat) -> Real: ...
def bZ(m: Nat, i: Nat) -> Real: ...
def bC(m: Nat, k: Nat, i: Nat) -> Real: ...
nM = dN(0)
nbx = dN(1)
n0x = dN(2)
nC = 2 * nM - 1
def mc(c: Nat) -> Nat:
    return (c + 1) // 2
assert 5 <= nM
assert all(n0(m) <= nb(m) and (m < 5 or n0(m) == 0) and all(0 < ba(m, i) for i in range(nb(m))) for m in range(nM))
@table(nM, nbx, nbx)
def Sm0(m: Nat, i: Nat, l: Nat) -> Real:
    return (ov(m, 0, ba(m, i), bZ(m, i), ba(m, l), bZ(m, l))) if i < nb(m) and l <= i else 0
@table(nM, nbx, nbx)
def Sm1(m: Nat, i: Nat, l: Nat) -> Real:
    return sum(Sm0(m, max(i, j), min(i, j)) * bC(m, l, j) for j in range(l + 1)) if i < nb(m) and l < nb(m) else 0
@table(nM, nbx, nbx)
def Sm(m: Nat, k: Nat, l: Nat) -> Real:
    return sum(bC(m, k, i) * Sm1(m, i, l) for i in range(k + 1)) if k < nb(m) and l < nb(m) else 0
assert all(psd(nb(m), lambda i, j: (real(1) if i == j else 0) - Sm(m, i, j)) for m in range(nM))
def hs1(Z: Real, a: Real, b: Real, t: Real, Y: Real, c: Real, d: Real, u: Real) -> Real:
    return 1 / sqrt(pi * (t + u))**3 * (pK(a, Z, c, Y) * pK(b, Z, d, Y)) * ov(0, t * u / (t + u), a + c, pZ(a, Z, c, Y), b + d, pZ(b, Z, d, Y))
def hs4(Z: Real, a: Real, b: Real, t: Real, Y: Real, c: Real, d: Real, u: Real) -> Real:
    return 1 / 4 * (hs1(Z, a, b, t, Y, c, d, u) + hs1(Z, a, b, t, Y, d, c, u) + hs1(Z, b, a, t, Y, c, d, u) + hs1(Z, b, a, t, Y, d, c, u))

def mesh(k: Nat, i: Nat) -> Real: ...
def nmesh(k: Nat) -> Nat: ...
def pg(c: Real, a: Real, r: Real, R: Real, k: Nat) -> Real:
    return qm_below_gaussian(c, a, 6, r, R, k)
def psh(c: Real, a: Real, r: Real, R: Real, k: Nat) -> Real:
    return qm_below_shell(c, a, 6, r, R, k)
def kap() -> Real: ...
def nG(w: Nat) -> Nat: ...
def Gc(w: Nat, j: Nat) -> Real: ...
def Gt(w: Nat, j: Nat) -> Real: ...
def PG(w: Nat, r: Real, R: Real, k: Nat) -> Real:
    return sum(psh(2 * Gc(w, j), Gt(w, j) + 0.000000000000001, r, R, k) + pg(kap() * Gc(w, j), Gt(w, j), r, R, k) for j in range(nG(w)))
assert 0 < kap()
assert all(all(0 <= Gc(w, j) and 0 <= Gt(w, j) for j in range(nG(w))) and 0 < nG(w) and Gt(w, 0) == 0 and 0 < nmesh(w) and mesh(w, 0) == 0 and 0 <= mesh(w, nmesh(w)) and 1 <= 2 * mesh(w, nmesh(w))**2 * Gc(w, 0) and all(1 <= PG(w, mesh(w, i), mesh(w, i + 1), 0) + sum(min(0, PG(w, mesh(w, i), mesh(w, i + 1), k + 1)) for k in range(6)) for i in range(nmesh(w))) for w in range(3))

def nF(s: Nat, m: Nat) -> Nat: ...
def fC(s: Nat, m: Nat, j: Nat, k: Nat) -> Real: ...
nFx = dN(3)
assert all(m < 2 or nF(s, m) == 0 for s in range(4) for m in range(nM))
@table(4, 2, nFx, n0x)
def fR(s: Nat, m: Nat, j: Nat, i: Nat) -> Real:
    return sum(fC(s, m, j, k) * bC(m, k, i) if i <= k else 0 for k in range(n0(m)))
@table(2, n0x, n0x)
def Sr(m: Nat, p: Nat, q: Nat) -> Real:
    return ov(m, 0, ba(m, p), bZ(m, p), ba(m, q), bZ(m, q))
@table(4, 2, nFx, nFx)
def gsW(s: Nat, m: Nat, i: Nat, j: Nat) -> Real:
    return 0 if s < 2 or nF(s, m) <= i else sum(fR(s, m, j, p) * sum(Sr(m, p, q) * fR(s, m, i, q) for q in range(n0(m))) for p in range(n0(m))) - sum(gsW(s, m, k, j) * gsW(s, m, k, i) / gsW(s, m, k, k) for k in range(i))
@table(4, 2, nFx, n0x)
def ph(s: Nat, m: Nat, i: Nat, p: Nat) -> Real:
    return fR(s, m, i, p) if s < 2 else (fR(s, m, i, p) - sum(gsW(s, m, k, i) / sqrt(gsW(s, m, k, k)) * ph(s, m, k, p) for k in range(i))) / sqrt(gsW(s, m, i, i))
@table(4, 2, n0x, n0x)
def den(s: Nat, m: Nat, p: Nat, q: Nat) -> Real:
    return sum(ph(s, m, j, p) * ph(s, m, j, q) for j in range(nF(s, m)))
@table(5, 2, n0x, n0x)
def qS(m: Nat, o: Nat, p: Nat, q: Nat) -> Real:
    return 1 / (ba(o, q) + ba(m, p))
@table(5, 2, n0x, n0x)
def qZ(m: Nat, o: Nat, p: Nat, q: Nat) -> Real:
    return pZ(ba(o, q), bZ(o, q), ba(m, p), bZ(m, p))
@table(5, 2, n0x, n0x)
def qK(m: Nat, o: Nat, p: Nat, q: Nat) -> Real:
    return pK(ba(o, q), bZ(o, q), ba(m, p), bZ(m, p)) / ((ba(o, q) + ba(m, p))**(m + 1) * sqrt(ba(o, q) + ba(m, p)))
def core3(n: Nat, s: Real, u: Real, d: Real) -> Real:
    S = s + u
    x = d**2 / S
    e = exp(-x)
    f2 = fboys(n + 2, x)
    f1 = (2 * x * f2 + e) / (2 * n + 3)
    f0 = (2 * x * f1 + e) / (2 * n + 1)
    return cIn(n + 1) * (s * u * f2 * (n + 2) / S**2 + (f0 - f1) * (n + 1) / 2) / (S**n * sqrt(S))
def core(m: Nat, o: Nat, s: Real, u: Real, d: Real) -> Real:
    return In(m, s + u, d) if o == 0 else s * u * In(1, s + u, d) if m == 0 else core3(m - 1, s, u, d)
def corp(m: Nat, o: Nat, p: Nat, q: Nat, r: Nat, s: Nat) -> Real:
    return core(m, o, qS(m, o, p, q), qS(m, o, r, s), qZ(m, o, p, q) - qZ(m, o, r, s))
def nP(m: Nat, o: Nat) -> Nat: ...
def pix(m: Nat, o: Nat, p: Nat, q: Nat) -> Nat: ...
def pu(m: Nat, o: Nat, i: Nat) -> Nat: ...
def pv(m: Nat, o: Nat, i: Nat) -> Nat: ...
assert all(pix(m, o, p, q) < nP(m, o) and ((pu(m, o, pix(m, o, p, q)) == p and pv(m, o, pix(m, o, p, q)) == q) or (m == o and pu(m, o, pix(m, o, p, q)) == q and pv(m, o, pix(m, o, p, q)) == p)) for m in range(5) for o in range(2) for p in range(n0(m)) for q in range(n0(o)))
def cori(m: Nat, o: Nat, i: Nat, j: Nat) -> Real:
    return corp(m, o, pu(m, o, i), pv(m, o, i), pu(m, o, j), pv(m, o, j))
def corf(m: Nat, o: Nat, i: Nat, j: Nat) -> Real:
    return cori(m, o, i, j) if j <= i else cori(m, o, nP(m, o) - 1 - i, nP(m, o) - j)
@table((nP(0, 0) + 1) // 2, nP(0, 0) + 1)
def er00(i: Nat, j: Nat) -> Real:
    return corf(0, 0, i, j)
@table((nP(1, 0) + 1) // 2, nP(1, 0) + 1)
def er10(i: Nat, j: Nat) -> Real:
    return corf(1, 0, i, j)
@table((nP(1, 1) + 1) // 2, nP(1, 1) + 1)
def er11(i: Nat, j: Nat) -> Real:
    return corf(1, 1, i, j)
@table((nP(2, 0) + 1) // 2, nP(2, 0) + 1)
def er20(i: Nat, j: Nat) -> Real:
    return corf(2, 0, i, j)
@table((nP(2, 1) + 1) // 2, nP(2, 1) + 1)
def er21(i: Nat, j: Nat) -> Real:
    return corf(2, 1, i, j)
def ert(m: Nat, o: Nat, i: Nat, j: Nat) -> Real:
    return er00(i, j) if m == 0 and o == 0 else er10(i, j) if m == 1 and o == 0 else er11(i, j) if m == 1 and o == 1 else er20(i, j) if m == 2 and o == 0 else er21(i, j) if m == 2 and o == 1 else corf(m, o, i, j)
def eru(m: Nat, o: Nat, i: Nat, j: Nat) -> Real:
    return ert(m, o, max(i, j), min(i, j)) if 2 * max(i, j) < nP(m, o) else ert(m, o, nP(m, o) - 1 - max(i, j), nP(m, o) - min(i, j))
def erv(m: Nat, o: Nat, p: Nat, q: Nat, r: Nat, s: Nat) -> Real:
    return qS(0, 1, p, q) * qS(0, 1, r, s) * eru(1, 0, pix(1, 0, q, p), pix(1, 0, s, r)) if m == 0 and o == 1 else eru(m, o, pix(m, o, p, q), pix(m, o, r, s))
@table(4, 5, n0x, n0x)
def Km0(s: Nat, m: Nat, i: Nat, l: Nat) -> Real:
    return (sum((o + 1) * sum(qK(m, o, i, q) * sum(den(s, o, q, r) * qK(m, o, l, r) * erv(m, o, i, q, l, r) for r in range(n0(o))) for q in range(n0(o))) for o in range(2)) if s < 2 or m < 2 else 0) if i < n0(m) and l <= i else 0
@table(4, 5, n0x, n0x)
def Km1(s: Nat, m: Nat, i: Nat, l: Nat) -> Real:
    return sum(Km0(s, m, max(i, j), min(i, j)) * bC(m, l, j) for j in range(l + 1)) if i < n0(m) and l < n0(m) else 0
@table(4, 5, n0x, n0x)
def Km(s: Nat, m: Nat, k: Nat, l: Nat) -> Real:
    return sum(bC(m, k, i) * Km1(s, m, i, l) for i in range(k + 1)) if k < n0(m) and l < n0(m) else 0

nGa = dN(4)
nsf = dN(5)
def gaw(e: Nat) -> Real: ...
def gaZ(e: Nat) -> Real: ...
def gab(e: Nat) -> Real: ...
def gat(e: Nat) -> Real: ...
def gao(e: Nat) -> Real: ...
def sfc(j: Nat) -> Real: ...
def sfa(j: Nat) -> Real: ...
def sfe() -> Real: ...
def gaX(m: Nat, j: Nat, k: Nat) -> Real: ...
def gaT(i: Nat) -> Real: ...
assert all(0 <= gaw(e) and 0 < gab(e) and 0 < gat(e) and 0 < gao(e) for e in range(nGa)) and all(0 <= sfa(j) for j in range(nsf)) and all(0 <= gaT(i) for i in range(3))
def PS(g: Real, r: Real, R: Real, k: Nat) -> Real:
    return qm_below_soft(-g, 1, 6, r, R, k) + sum(pg(g * sfc(j), sfa(j), r, R, k) for j in range(nsf))
assert 0 < nmesh(3) and mesh(3, 0) == 0 and mesh(3, nmesh(3)) == 0 and all(-sfe() <= PS(2 * real(g) - 1, mesh(3, i), mesh(3, i + 1), 0) + sum(min(0, PS(2 * real(g) - 1, mesh(3, i), mesh(3, i + 1), k + 1)) for k in range(6)) for g in range(2) for i in range(nmesh(3)))
@table(nM, nbx, nGa)
def GmaK(m: Nat, i: Nat, e: Nat) -> Real:
    return pK(gab(e), gaZ(e), ba(m, i), bZ(m, i))
@table(nM, nbx, nGa)
def GmaZ(m: Nat, i: Nat, e: Nat) -> Real:
    return pZ(gab(e), gaZ(e), ba(m, i), bZ(m, i))
@table(nM, nbx, nGa)
def GmaE(m: Nat, i: Nat, e: Nat) -> Real:
    return gab(e) + ba(m, i)
@table(nM, nbx, nbx)
def Gm0(m: Nat, i: Nat, l: Nat) -> Real:
    return (sum(gaw(e) * (GmaK(m, i, e) * GmaK(m, l, e) * ov(m, gat(e), GmaE(m, i, e), GmaZ(m, i, e), GmaE(m, l, e), GmaZ(m, l, e))) for e in range(nGa) for j in range(1))) if i < nb(m) and l <= i else 0
@table(nM, nbx, nbx)
def Gm1(m: Nat, i: Nat, l: Nat) -> Real:
    return sum(Gm0(m, max(i, j), min(i, j)) * bC(m, l, j) for j in range(l + 1)) if i < nb(m) and l < nb(m) else 0
@table(nM, nbx, nbx)
def Gm(m: Nat, k: Nat, l: Nat) -> Real:
    return sum(bC(m, k, i) * Gm1(m, i, l) for i in range(k + 1)) if k < nb(m) and l < nb(m) else 0
Gmhs = sum(gaw(e) * gaw(f) * hs4(gaZ(e), gab(e), gab(e), gat(e), gaZ(f), gab(f), gab(f), gat(f)) for e in range(nGa) for j in range(1) for f in range(nGa) for k in range(1))
@table(nGa, nsf)
def klw(e: Nat, j: Nat) -> Real:
    return gaw(e) * (gao(e) * sfc(j)) * (1 / sqrt(1 + sfa(j) * gao(e)**2 * gat(e))**3)
@table(nGa, nsf)
def klt(e: Nat, j: Nat) -> Real:
    return gat(e) / (1 + sfa(j) * gao(e)**2 * gat(e))
@table(nM, nbx, nGa)
def KlaK(m: Nat, i: Nat, e: Nat) -> Real:
    return pK(gab(e), gaZ(e), ba(m, i), bZ(m, i))
@table(nM, nbx, nGa)
def KlaZ(m: Nat, i: Nat, e: Nat) -> Real:
    return pZ(gab(e), gaZ(e), ba(m, i), bZ(m, i))
@table(nM, nbx, nGa)
def KlaE(m: Nat, i: Nat, e: Nat) -> Real:
    return gab(e) + ba(m, i)
@table(nM, nbx, nbx)
def Kl0(m: Nat, i: Nat, l: Nat) -> Real:
    return (sum(klw(e, j) * (KlaK(m, i, e) * KlaK(m, l, e) * ov(m, klt(e, j), KlaE(m, i, e), KlaZ(m, i, e), KlaE(m, l, e), KlaZ(m, l, e))) for e in range(nGa) for j in range(nsf))) if i < nb(m) and l <= i else 0
@table(nM, nbx, nbx)
def Kl1(m: Nat, i: Nat, l: Nat) -> Real:
    return sum(Kl0(m, max(i, j), min(i, j)) * bC(m, l, j) for j in range(l + 1)) if i < nb(m) and l < nb(m) else 0
@table(nM, nbx, nbx)
def Kl(m: Nat, k: Nat, l: Nat) -> Real:
    return sum(bC(m, k, i) * Kl1(m, i, l) for i in range(k + 1)) if k < nb(m) and l < nb(m) else 0
Klhs = sum(klw(e, j) * klw(f, k) * hs4(gaZ(e), gab(e), gab(e), klt(e, j), gaZ(f), gab(f), gab(f), klt(f, k)) for e in range(nGa) for j in range(nsf) for f in range(nGa) for k in range(nsf))
@table(nM, nbx, nbx)
def Gh(m: Nat, k: Nat, l: Nat) -> Real:
    return Gm(m, k, l) + (gaT(3) if k == l else 0) + (sum(gaX(m, j, k) * gaX(m, j, l) for j in range(dN(6))) if m < 2 else 0)
def fE(s: Nat, m: Nat, j: Nat, k: Nat) -> Real:
    return fC(s, m, j, k) if k < n0(m) else 0
assert all(psd(nb(m), lambda k, l: Gh(m, k, l) - sum(fE(s, m, j, k) * fE(s, m, j, l) for j in range(nF(s, m)))) for s in range(2) for m in range(nM))
assert 8 * show(Gmhs + sum(Gh(mc(c), k, l) * (Gh(mc(c), k, l) - 2 * Gm(mc(c), k, l)) for c in range(nC) for k in range(nb(mc(c))) for l in range(nb(mc(c))))) <= 4 * gaT(0) * gaT(1)
assert show(Klhs + sum(-Kl(mc(c), k, l)**2 for c in range(nC) for k in range(nb(mc(c))) for l in range(nb(mc(c))))) <= gaT(2) * gaT(2)
def locI(p: Real, o: Real) -> Real:
    return o * sfe() * sqrt(pi / p)**3 + 2 * pi / p * (1 - o / sqrt(p + o**2))
def locv(e: Nat) -> Real:
    return gaw(e) * (locI(1 / gat(e) + gab(e), gao(e)) / sqrt(pi * gat(e))**3)
def loca(e: Nat) -> Real:
    return gab(e) + gab(e) / (1 + gab(e) * gat(e))

nV = dN(7)
def Vv(k: Nat) -> Real: ...
def Va(k: Nat) -> Real: ...
def VZ(k: Nat) -> Real: ...
eta = dR(0)
assert 0 < eta and all(0 < Va(k) for k in range(nV))
nW = nV + nGa
@table(nW)
def Wv(k: Nat) -> Real:
    return Vv(k) if k < nV else (1 + eta) * locv(k - nV)
@table(nW)
def Wa(k: Nat) -> Real:
    return Va(k) if k < nV else loca(k - nV)
@table(nW)
def WZ(k: Nat) -> Real:
    return VZ(k) if k < nV else gaZ(k - nV)
nB = dN(8)
def ned(d: Nat) -> Nat: ...
def ed(d: Nat, i: Nat) -> Real: ...
def niv(d: Nat) -> Nat: ...
def iva(d: Nat, i: Nat) -> Nat: ...
def ivb(d: Nat, i: Nat) -> Nat: ...
def civ(c: Nat, k: Nat) -> Nat: ...
def cw(c: Nat) -> Real: ...
def node(i: Nat, k: Nat) -> Nat: ...
def bxp(i: Nat) -> Real: ...
def clo(c: Nat, k: Nat) -> Real:
    return ed(k // 2, iva(k // 2, civ(c, k)))
def chi(c: Nat, k: Nat) -> Real:
    return ed(k // 2, ivb(k // 2, civ(c, k)))
assert all(clo(c, k) < chi(c, k) and 2 * cw(c)**2 * (chi(c, k) - clo(c, k))**2 <= bxp(1) * pi**2 for c in range(nB) for k in range(3))
assert 0 < nB - 1 and node(0, 0) == 0 and node(0, 2) == nB and all(node(i, 0) < node(i, 1) and node(i, 1) < node(i, 2) and node(i, 3) < 3 and (node(i, 1) == node(i, 0) + 1 or (node(i, 4) < nB - 1 and node(node(i, 4), 0) == node(i, 0) and node(node(i, 4), 2) == node(i, 1))) and (node(i, 2) == node(i, 1) + 1 or (node(i, 5) < nB - 1 and node(node(i, 5), 0) == node(i, 1) and node(node(i, 5), 2) == node(i, 2))) and all((k != node(i, 3) and clo(node(i, 1), k) == clo(node(i, 0), k) and chi(node(i, 1) - 1, k) == chi(node(i, 2) - 1, k)) or (k == node(i, 3) and chi(node(i, 1) - 1, k) == clo(node(i, 1), k) and clo(node(i, 0), k) <= clo(node(i, 1), k) and clo(node(i, 1), k) <= chi(node(i, 2) - 1, k)) for k in range(3)) for i in range(nB - 1))
assert 0 < bxp(1) and 0 < bxp(2) and 0 <= bxp(3) and all(0 < Wa(j) and all(clo(0, k) + bxp(3) <= (WZ(j) if k == 2 else 0) and (WZ(j) if k == 2 else 0) + bxp(3) <= chi(nB - 1, k) for k in range(3)) for j in range(nW)) and sum(abs(Wv(j)) * exp(-Wa(j) * bxp(3)**2) for j in range(nW)) <= bxp(0)
def sqlo(a: Real, b: Real) -> Real:
    return max(0, max(a, -b))**2
def sqhi(a: Real, b: Real) -> Real:
    return max(-a, b)**2
def part(a: Real, b: Real, i: Nat) -> Real:
    return a + (b - a) * i / 6
def Wsup(r: Real, R: Real, z: Real, Z: Real) -> Real:
    return sum(Wv(j) * exp(-Wa(j) * (r + sqlo(z - WZ(j), Z - WZ(j)) if 0 <= Wv(j) else R + sqhi(z - WZ(j), Z - WZ(j)))) for j in range(nW))
def crr(c: Nat, i: Nat) -> Real:
    return part(sqlo(clo(c, 0), chi(c, 0)) + sqlo(clo(c, 1), chi(c, 1)), sqhi(clo(c, 0), chi(c, 0)) + sqhi(clo(c, 1), chi(c, 1)), i)
def czz(c: Nat, i: Nat) -> Real:
    return part(clo(c, 2), chi(c, 2), i)
assert all(Wsup(crr(c, i), crr(c, i + 1), czz(c, j), czz(c, j + 1)) <= bxp(0) + cw(c)**2 for c in range(nB) for i in range(6) for j in range(6))
def anti(n: Nat, a: Real, x: Real) -> Real:
    return hsp * erf(sqrt(a) * x) / sqrt(a) if n == 0 else ((n - 1) * anti(n - 2, a, x) - x**(n - 1) * exp(-a * x**2)) / (2 * a)
def Psi(t: Real, x: Real) -> Real:
    return (x * anti(0, 1 / t, x) + t / 2 * exp(-(1 / t) * x**2)) / sqrt(pi * t)
@table(2, ned(1), ned(1), nG(0))
def PsiT(d: Nat, a: Nat, b: Nat, j: Nat) -> Real:
    return Psi(Gt(0, j), ed(d, a) - ed(d, b)) if 0 < j else 0
@table(2, niv(1), niv(1), nG(0))
def ivG(d: Nat, a: Nat, b: Nat, j: Nat) -> Real:
    return PsiT(d, ivb(d, a), iva(d, b), j) - PsiT(d, ivb(d, a), ivb(d, b), j) - (PsiT(d, iva(d, a), iva(d, b), j) - PsiT(d, iva(d, a), ivb(d, b), j)) if 0 < j else max(min(ed(d, ivb(d, a)), ed(d, ivb(d, b))) - max(ed(d, iva(d, a)), ed(d, iva(d, b))), 0)
def hco(j: Nat, a: Real, b: Real) -> Real:
    return a if j == 0 else hco(j - 1, -b, a)
@table(9, 5)
def hcc(c: Nat, j: Nat) -> Real:
    return choose(mc(c), j) * hco(j, 1, 0 if c == 0 else 1 if c % 2 == 1 else -1)
@table(5, n0x, ned(0), 5)
def antX(m: Nat, p: Nat, e: Nat, n: Nat) -> Real:
    return anti(n, ba(m, p), ed(0, e) - 0)
@table(5, n0x, ned(1))
def antZ(m: Nat, p: Nat, e: Nat) -> Real:
    return anti(0, ba(m, p), ed(1, e) - bZ(m, p))
def momX(m: Nat, p: Nat, i: Nat, n: Nat) -> Real:
    return antX(m, p, ivb(0, i), n) - antX(m, p, iva(0, i), n)
@table(nB, 9, n0x)
def bxg(b: Nat, c: Nat, p: Nat) -> Real:
    return sum(hcc(c, j) * (momX(mc(c), p, civ(b, 0), mc(c) - j) * momX(mc(c), p, civ(b, 1), j) * (antZ(mc(c), p, ivb(1, civ(b, 2))) - antZ(mc(c), p, iva(1, civ(b, 2))))) for j in range(mc(c) + 1))
def nU(m: Nat) -> Nat: ...
def cU(m: Nat, j: Nat, k: Nat) -> Real: ...
@table(5, n0x, n0x)
def cUr(m: Nat, j: Nat, i: Nat) -> Real:
    return sum(cU(m, j, k) * bC(m, k, i) if i <= k else 0 for k in range(n0(m)))
@table(nB, 9, nU(0))
def bxu(b: Nat, c: Nat, j: Nat) -> Real:
    return sum(cUr(mc(c), j, p) * bxg(b, c, p) for p in range(n0(mc(c))))
@table(5, n0x, n0x)
def Pm0(m: Nat, i: Nat, l: Nat) -> Real:
    return (ovt(m, 0, ba(m, i), bZ(m, i), 2, ba(m, l), bZ(m, l), 0) + kap() * ov(m, 0, ba(m, i), bZ(m, i), ba(m, l), bZ(m, l))) if i < n0(m) and l <= i else 0
@table(5, n0x, n0x)
def Pm1(m: Nat, i: Nat, l: Nat) -> Real:
    return sum(Pm0(m, max(i, j), min(i, j)) * bC(m, l, j) for j in range(l + 1)) if i < n0(m) and l < n0(m) else 0
@table(5, n0x, n0x)
def Pm(m: Nat, k: Nat, l: Nat) -> Real:
    return sum(bC(m, k, i) * Pm1(m, i, l) for i in range(k + 1)) if k < n0(m) and l < n0(m) else 0
@table(5, n0x, n0x)
def PcU(m: Nat, j: Nat, k: Nat) -> Real:
    return sum(Pm(m, k, l) * cU(m, j, l) for l in range(n0(m)))
assert all(j == 0 or 0 < Gt(0, j) for j in range(nG(0))) and all(psd(nU(m), lambda i, j: (real(1) if i == j else 0) - sum(cU(m, i, k) * PcU(m, j, k) for k in range(n0(m)))) for m in range(nM))
def bxG(a: Nat, b: Nat) -> Real:
    return sum(Gc(0, j) * (ivG(0, civ(a, 0), civ(b, 0), j) * ivG(0, civ(a, 1), civ(b, 1), j) * ivG(1, civ(a, 2), civ(b, 2), j)) for j in range(nG(0)))
def bxM(a: Nat, b: Nat) -> Real:
    return bxG(a, b) - sum(bxu(a, c, j) * bxu(b, c, j) for c in range(nC) for j in range(nU(mc(c))))
def cvol(c: Nat) -> Real:
    return (chi(c, 0) - clo(c, 0)) * (chi(c, 1) - clo(c, 1)) * (chi(c, 2) - clo(c, 2))
assert psd(nB, lambda a, b: (bxp(2) * cvol(a) if a == b else 0) - (2 * (cw(a) * bxM(a, b) * cw(b)) if b < a else cw(a) * bxM(a, b) * cw(b) if a == b else 0))

def nAy(m: Nat, y: Nat) -> Nat: ...
def nd(m: Nat) -> Nat: ...
def Aa(m: Nat, k: Nat) -> Real: ...
def AZ(m: Nat, k: Nat) -> Real: ...
def Ti(m: Nat, y: Nat, k: Nat, l: Nat) -> Real: ...
def Uc(s: Nat, m: Nat, d: Nat, p: Nat) -> Real: ...
nAx = dN(12)
ndx = dN(13)
def tM(m: Nat, y: Nat) -> Nat:
    return m if y == 0 else m + 1 if y == 1 else m - 1
def tW(m: Nat, y: Nat) -> Real:
    return (real(1) if y == 0 else real(2) if y == 1 else real(0)) if m == 0 else real(1)
@table(3, 3, nAx, n0x, n0x)
def O3(m: Nat, y: Nat, k: Nat, p: Nat, q: Nat) -> Real:
    return pK(ba(min(y, 1), q), bZ(min(y, 1), q), ba(m, p), bZ(m, p)) * ovt(tM(m, y), 0, Aa(tM(m, y), k), AZ(tM(m, y), k), 0, ba(min(y, 1), q) + ba(m, p), qZ(m, min(y, 1), p, q), 1 if y == 2 else 0) if k < nAy(m, y) and p < n0(m) and q < n0(min(y, 1)) else 0
@table(2, 3, 3, nFx, nAx, n0x)
def B3(s: Nat, m: Nat, y: Nat, j: Nat, k: Nat, p: Nat) -> Real:
    return sum(O3(m, y, k, p, q) * ph(s, min(y, 1), j, q) for q in range(n0(min(y, 1)))) if k < nAy(m, y) and p < n0(m) else 0
@table(2, 3, 3, nFx, ndx, nAx)
def Bc(s: Nat, m: Nat, y: Nat, j: Nat, d: Nat, k: Nat) -> Real:
    return sum(B3(s, m, y, j, k, p) * Uc(s, m, d, p) for p in range(n0(m))) if k < nAy(m, y) and d < nd(m) else 0
@table(2, 3, 3, nFx, ndx, nAx)
def Bd(s: Nat, m: Nat, y: Nat, j: Nat, d: Nat, k: Nat) -> Real:
    return sum(Ti(m, y, k, l) * Bc(s, m, y, j, d, l) for l in range(k + 1)) if k < nAy(m, y) and d < nd(m) else 0
@table(2, 3, 3, nFx, ndx, nAx)
def cV(s: Nat, m: Nat, y: Nat, j: Nat, d: Nat, k: Nat) -> Real:
    return sum(Ti(m, y, l, k) * Bd(s, m, y, j, d, l) for l in range(nAy(m, y))) if k < nAy(m, y) and d < nd(m) else 0
@table(3, 3, nAx, nAx)
def TA(m: Nat, y: Nat, k: Nat, l: Nat) -> Real:
    return ovt(tM(m, y), 0, Aa(tM(m, y), k), AZ(tM(m, y), k), 2, Aa(tM(m, y), l), AZ(tM(m, y), l), 0)
@table(2, 3, 3, nFx, ndx, nAx)
def TcV(s: Nat, m: Nat, y: Nat, j: Nat, d: Nat, k: Nat) -> Real:
    return sum(TA(m, y, k, l) * cV(s, m, y, j, d, l) for l in range(nAy(m, y)))
@table(2, 3, ndx, ndx)
def Tx(s: Nat, m: Nat, d: Nat, e: Nat) -> Real:
    return sum(tW(m, y) * sum(cV(s, m, y, j, d, k) * TcV(s, m, y, j, e, k) for k in range(nAy(m, y))) for y in range(3) for j in range(nF(s, min(y, 1))))
@table(2, 3, ndx, n0x)
def Bxr(s: Nat, m: Nat, d: Nat, p: Nat) -> Real:
    return sum(tW(m, y) * sum(cV(s, m, y, j, d, k) * B3(s, m, y, j, k, p) for k in range(nAy(m, y))) for y in range(3) for j in range(nF(s, min(y, 1))))
@table(2, 3, ndx, n0x)
def Bxo(s: Nat, m: Nat, d: Nat, p: Nat) -> Real:
    return sum(Bxr(s, m, d, i) * bC(m, p, i) for i in range(p + 1))
def nH(m: Nat) -> Nat:
    return n0(m) + 2 * nd(m)
def hqm(m: Nat, y: Nat) -> Nat:
    return m if y == 3 else min(y, 1)
def hnk(m: Nat, y: Nat) -> Nat:
    return nV if y == 3 else nAy(m, y)
def hka(m: Nat, y: Nat, k: Nat) -> Real:
    return Va(k) if y == 3 else Aa(tM(m, y), k)
def hkZ(m: Nat, y: Nat, k: Nat) -> Real:
    return VZ(k) if y == 3 else AZ(tM(m, y), k)
def hcf(m: Nat, c: Nat, y: Nat, q: Nat, k: Nat) -> Real:
    return (bC(m, c, q) * Vv(k) if y == 3 and q < c + 1 else 0) if c < n0(m) else 0 if y == 3 else tW(m, y) * sum(ph((c - n0(m)) // nd(m), min(y, 1), j, q) * cV((c - n0(m)) // nd(m), m, y, j, (c - n0(m)) % nd(m), k) for j in range(nF((c - n0(m)) // nd(m), min(y, 1))))
def cly(m: Nat, i: Nat) -> Nat: ...
def clq(m: Nat, i: Nat) -> Nat: ...
def clk(m: Nat, i: Nat) -> Nat: ...
def clof(m: Nat, i: Nat) -> Nat: ...
def cln(m: Nat, i: Nat) -> Nat: ...
def clr(m: Nat, i: Nat) -> Nat: ...
def clro(m: Nat, i: Nat) -> Nat: ...
def rty(m: Nat, i: Nat) -> Nat: ...
def rfa(m: Nat, i: Nat) -> Real: ...
def rfZ(m: Nat, i: Nat) -> Real: ...
def clw(m: Nat, i: Nat) -> Real: ...
def hlam(m: Nat, i: Nat) -> Real: ...
def ncl(m: Nat) -> Nat: ...
def nrf(m: Nat) -> Nat: ...
def rid(i: Nat) -> Nat: ...
def rfit(i: Nat, c: Nat) -> Real: ...
def clp(m: Nat, y: Nat, q: Nat, k: Nat) -> Nat: ...
assert all(all(0 < hka(m, y, k) for y in range(4) for k in range(hnk(m, y))) and all(0 < rfa(m, l) for l in range(nrf(m))) and all(0 < hlam(m, c) for c in range(nH(m))) and clof(m, 0) == 0 and all(clof(m, g + 1) == clof(m, g) + cln(m, g) and 0 < clw(m, g) and all(rid(clro(m, g) + i) < nrf(m) for i in range(clr(m, g))) for g in range(ncl(m))) and all(clp(m, y, q, k) < clof(m, ncl(m)) and cly(m, clp(m, y, q, k)) == y and clq(m, clp(m, y, q, k)) == q and clk(m, clp(m, y, q, k)) == k for y in range(4) for q in range(n0(hqm(m, y))) for k in range(hnk(m, y))) and all(cly(m, a) < 4 and clq(m, a) < n0(hqm(m, cly(m, a))) and clk(m, a) < hnk(m, cly(m, a)) and clp(m, cly(m, a), clq(m, a), clk(m, a)) == a for a in range(clof(m, ncl(m)))) for m in range(nM))
def ovG(w: Nat, m: Nat, a: Real, A: Real, k: Nat, b: Real, B: Real, l: Nat) -> Real:
    return sum(Gc(w, j) * ovt(m, Gt(w, j), a, A, k, b, B, l) for j in range(nG(w)))
def pra(m: Nat, a: Nat) -> Real:
    return ba(hqm(m, cly(m, a)), clq(m, a)) + hka(m, cly(m, a), clk(m, a))
def prZ(m: Nat, a: Nat) -> Real:
    return pZ(ba(hqm(m, cly(m, a)), clq(m, a)), bZ(hqm(m, cly(m, a)), clq(m, a)), hka(m, cly(m, a), clk(m, a)), hkZ(m, cly(m, a), clk(m, a)))
def prK(m: Nat, a: Nat) -> Real:
    return pK(ba(hqm(m, cly(m, a)), clq(m, a)), bZ(hqm(m, cly(m, a)), clq(m, a)), hka(m, cly(m, a), clk(m, a)), hkZ(m, cly(m, a), clk(m, a)))
def cla(m: Nat, g: Nat, i: Nat) -> Real:
    return pra(m, clof(m, g) + i) if i < cln(m, g) else rfa(m, rid(clro(m, g) + (i - cln(m, g))))
def clZ(m: Nat, g: Nat, i: Nat) -> Real:
    return prZ(m, clof(m, g) + i) if i < cln(m, g) else rfZ(m, rid(clro(m, g) + (i - cln(m, g))))
def clt(m: Nat, g: Nat, i: Nat) -> Nat:
    return (1 if cly(m, clof(m, g) + i) == 1 else 0) if i < cln(m, g) else rty(m, rid(clro(m, g) + (i - cln(m, g))))
def clc(m: Nat, g: Nat, c: Nat, i: Nat, K: Real) -> Real:
    return hcf(m, c, cly(m, clof(m, g) + i), clq(m, clof(m, g) + i), clk(m, clof(m, g) + i)) * K if i < cln(m, g) else -rfit(clro(m, g) + (i - cln(m, g)), c)
def clE(m: Nat, g: Nat) -> Real:
    n = cln(m, g) + clr(m, g)
    @table(n)
    def xa(i: Nat) -> Real:
        return cla(m, g, i)
    @table(n)
    def xZ(i: Nat) -> Real:
        return clZ(m, g, i)
    @table(n)
    def xK(i: Nat) -> Real:
        return prK(m, clof(m, g) + i)
    @table(n, nH(m))
    def xC(i: Nat, c: Nat) -> Real:
        return clc(m, g, c, i, xK(i))
    @table(n, nH(m))
    def xD(i: Nat, c: Nat) -> Real:
        return hlam(m, c) * xC(i, c)
    def xO(i: Nat, j: Nat) -> Real:
        return ovG(2, m, xa(i), xZ(i), clt(m, g, i), xa(j), xZ(j), clt(m, g, j)) * sum(xD(i, c) * xC(j, c) for c in range(nH(m)))
    return sum(2 * xO(i, j) if j < i else xO(i, j) if i == j else 0 for i in range(n) for j in range(n))
@table(dN(14), nM)
def clT(g: Nat, m: Nat) -> Real:
    return clE(m, g) / clw(m, g) if g < ncl(m) else 0
def hTh(m: Nat) -> Real:
    return sum(clT(g, m) for g in range(ncl(m)))
@table(nM)
def hW(m: Nat) -> Real:
    return sum(clw(m, g) for g in range(ncl(m)))
def nR(m: Nat) -> Nat:
    return nrf(m) + nb(m) + n0(m)
def Ra(m: Nat, l: Nat) -> Real:
    return rfa(m, l) if l < nrf(m) else ba(m, l - nrf(m)) if l - nrf(m) < nb(m) else ba(m, l - nrf(m) - nb(m))
def RZ(m: Nat, l: Nat) -> Real:
    return rfZ(m, l) if l < nrf(m) else bZ(m, l - nrf(m)) if l - nrf(m) < nb(m) else bZ(m, l - nrf(m) - nb(m))
def Rt(m: Nat, l: Nat) -> Nat:
    return rty(m, l) if l < nrf(m) else 0 if l - nrf(m) < nb(m) else 2
def RO(m: Nat, i: Nat, j: Nat) -> Real:
    return ovG(1, m, Ra(m, i), RZ(m, i), Rt(m, i), Ra(m, j), RZ(m, j), Rt(m, j)) if i < nR(m) and j <= i else 0
@table(3, dN(15), dN(15))
def ROa(m: Nat, i: Nat, j: Nat) -> Real:
    return RO(m, i, j)
@table(nM, dN(16), dN(16))
def ROb(m: Nat, i: Nat, j: Nat) -> Real:
    return 0 if m < 3 else RO(m, i, j)
def nCo(m: Nat) -> Nat:
    return nH(m) + (nb(m) + n0(m))
@table(5, nH(0), dN(15))
def FTot(m: Nat, c: Nat, l: Nat) -> Real:
    return sum(rfit(clro(m, g) + i, c) if rid(clro(m, g) + i) == l else 0 for g in range(ncl(m)) for i in range(clr(m, g))) if c < nH(m) and l < nrf(m) else 0
def colo(m: Nat, c: Nat) -> Nat:
    return 0 if c < nH(m) else nrf(m) if c - nH(m) < nb(m) else nrf(m) + nb(m)
def coln(m: Nat, c: Nat) -> Nat:
    return nrf(m) if c < nH(m) else c - nH(m) + 1 if c - nH(m) < nb(m) else c - nH(m) - nb(m) + 1
def colc(m: Nat, c: Nat, i: Nat) -> Real:
    return FTot(m, c, i) if c < nH(m) else bC(m, c - nH(m), i) if c - nH(m) < nb(m) else bC(m, c - nH(m) - nb(m), i)
def RTf(m: Nat, c: Nat, l: Nat) -> Real:
    return sum((ROa(m, max(l, colo(m, c) + i), min(l, colo(m, c) + i)) if m < 3 else ROb(m, max(l, colo(m, c) + i), min(l, colo(m, c) + i))) * colc(m, c, i) for i in range(coln(m, c))) if c < nCo(m) and l < nR(m) else 0
@table(nM, nCo(0), dN(15))
def RT(m: Nat, c: Nat, l: Nat) -> Real:
    return RTf(m, c, l)
@table(nM, nCo(0), nCo(0))
def RG(m: Nat, c: Nat, d: Nat) -> Real:
    return sum(colc(m, c, i) * RT(m, d, colo(m, c) + i) for i in range(coln(m, c))) if c < nCo(m) and d < nCo(m) else 0

tB = dR(1)
cB = dR(2)
tP = dR(3)
hB = dR(4)
bB = 2 * tB / hB
nw = dN(9)
nE = dN(10)
nI = dN(11)
def wc(j: Nat) -> Real: ...
def wa(j: Nat) -> Real: ...
def eZ(j: Nat) -> Real: ...
def eb(j: Nat) -> Real: ...
def iy(j: Nat) -> Real: ...
def it(j: Nat) -> Real: ...
def xw(j: Nat) -> Real: ...
def xt(j: Nat) -> Real: ...
def esl(j: Nat) -> Real: ...
def eps(j: Nat) -> Real: ...
def sp0(j: Nat) -> Real: ...
def epa(j: Nat) -> Nat: ...
def nlo(j: Nat) -> Nat: ...
def nhi(j: Nat) -> Nat: ...
def nre(j: Nat) -> Nat: ...
def loy(e: Nat, j: Nat) -> Real: ...
def lot(e: Nat, j: Nat) -> Real: ...
def him(e: Nat, j: Nat) -> Real: ...
def hib(e: Nat, j: Nat) -> Real: ...
def hit(e: Nat, j: Nat) -> Real: ...
def hin(e: Nat, j: Nat) -> Real: ...
def hie(e: Nat, j: Nat) -> Real: ...
def rey(e: Nat, j: Nat) -> Real: ...
def ret(e: Nat, j: Nat) -> Real: ...
def nmi(e: Nat) -> Nat: ...
@table(nE, 12)
def hiy(e: Nat, j: Nat) -> Real:
    return (him(e, j) if j < nmi(e) else 0) + (hib(e, j) - hib(e, j + 1))
@table(nE, 12)
def hia(e: Nat, j: Nat) -> Real:
    return hib(e, j) * hin(e, j) - hib(e, j + 1) * hin(e, j + 1)
def Nd(m: Nat, k: Nat, l: Nat) -> Real: ...
def Nm(m: Nat, k: Nat, l: Nat) -> Real:
    return Nd(m, max(k, l), min(k, l))
assert 0 < tB and 0 < tP and 0 < hB and wa(0) == 0 and it(0) == 0 and eb(nE) == 0 and all(0 <= wc(j) and 0 <= wa(j) for j in range(nw + 1)) and all(0 < it(j + 1) for j in range(nI)) and all(0 < sp0(j) for j in range(5))
def fac(a: Real, t: Real) -> Real:
    return 1 / sqrt(1 + a * t)**3
def cD(b: Real, t: Real) -> Real:
    return hB + t + b * hB * t
def cA(b: Real, t: Real) -> Real:
    return b * t / cD(b, t)
def cC(b: Real, t: Real) -> Real:
    return b + b * hB / cD(b, t)
def dH(b: Real, t: Real) -> Real:
    return b**2 * hB * t / (2 * cD(b, t))
def dE(e: Nat) -> Real:
    return eb(e) - eb(epa(e))
@table(nE, 12)
def ht1(e: Nat, j: Nat) -> Real:
    return cD(eb(e), hit(e, j)) / (1 - dH(eb(e), hit(e, j)) * cD(eb(e), hit(e, j)))
@table(nE, 12)
def hc2(e: Nat, j: Nat) -> Real:
    return 2 * bB * hiy(e, j) / fac(dH(eb(e), hit(e, j)), ht1(e, j))
@table(nE, 12)
def hth(e: Nat, j: Nat) -> Real:
    return dH(eb(e), hit(e, j)) / dE(e)
def hs2(Z: Real, b: Real, t: Real) -> Real:
    return sum((1 if j == 0 else -1) * (1 if k == 0 else -1) * hs4(Z, cA(b, t) if j == 0 else b - dH(b, t), cC(b, t) if j == 0 else b - dH(b, t), cD(b, t), Z, cA(b, t) if k == 0 else b - dH(b, t), cC(b, t) if k == 0 else b - dH(b, t), cD(b, t)) for e in range(1) for j in range(2) for f in range(1) for k in range(2))
assert all(epa(e) < nE + 1 and 0 <= eb(epa(e)) and 0 < dE(e) and (eb(epa(e)) == 0 or eZ(epa(e)) == eZ(e)) and 0 <= xw(e) and 0 < xt(e) and 0 <= esl(e) and 0 <= eps(e) and all(0 < lot(e, j) for j in range(nlo(e))) and all(0 < ret(e, j) for j in range(nre(e))) and all(0 < hit(e, j) and 0 <= hiy(e, j) and 0 < hin(e, j) and 0 <= hie(e, j) and dH(eb(e), hit(e, j)) < dE(e) and dH(eb(e), hit(e, j)) * cD(eb(e), hit(e, j)) < 1 and hs2(eZ(e), eb(e), hit(e, j)) <= hie(e, j)**2 for j in range(nhi(e))) for e in range(nE))
def pdf(c: Real, t: Real, d: Real, u: Real, r: Real, R: Real, k: Nat) -> Real:
    return pg(c - d, u, r, R, k) + psh(c * (u - t), u if 0 <= c else t, r, R, k)
def pphi(y: Real, t: Real, r: Real, R: Real, k: Nat) -> Real:
    return sum(pg(-y * (wc(j) / sqrt(1 + wa(j) * t)**3), t / (1 + wa(j) * t), r, R, k) for j in range(nw + 1))
def pkid(e: Nat, r: Real, R: Real, k: Nat) -> Real:
    return sum(sum(pg(-(hc2(f, j) * hth(f, j) * fac(dE(f), ht1(f, j))), ht1(f, j) / (1 + dE(f) * ht1(f, j)), r, R, k) for j in range(nhi(f))) if epa(f) == e else 0 for f in range(nE))
def ptr(e: Nat, r: Real, R: Real, k: Nat) -> Real:
    return sum(pg(-(xw(f) * fac(dE(f), xt(f))), xt(f) / (1 + dE(f) * xt(f)), r, R, k) if epa(f) == e else 0 for f in range(nE))
def PO(e: Nat, r: Real, R: Real, k: Nat) -> Real:
    return sum(pphi(loy(e, j), lot(e, j), r, R, k) for j in range(nlo(e))) + sum(pdf(2 * (cB + bB) * hiy(e, j) - hia(e, j), hit(e, j), hc2(e, j) * (1 - hth(e, j)), ht1(e, j), r, R, k) + pphi(hiy(e, j), hit(e, j), r, R, k) for j in range(nhi(e))) + sum(pg(-rey(e, j), ret(e, j), r, R, k) for j in range(nre(e))) + pkid(e, r, R, k)
def PP(e: Nat, r: Real, R: Real, k: Nat) -> Real:
    return sum(pg(loy(e, j), lot(e, j), r, R, k) for j in range(nlo(e))) + sum(pg(hiy(e, j), hit(e, j), r, R, k) for j in range(nhi(e))) + pg(xw(e), xt(e), r, R, k) + ptr(e, r, R, k)
def POr(r: Real, R: Real, k: Nat) -> Real:
    return sum(pdf(2 * (cB + bB) * iy(j + 1), it(j + 1), 2 * bB * iy(j + 1), hB + it(j + 1), r, R, k) + pphi(iy(j + 1), it(j + 1), r, R, k) for j in range(nI)) + pg(-(2 * bB * iy(0)), hB, r, R, k) + pkid(nE, r, R, k)
def PPr(r: Real, R: Real, k: Nat) -> Real:
    return sum(pg(iy(j + 1), it(j + 1), r, R, k) for j in range(nI)) + ptr(nE, r, R, k)
def PW(r: Real, R: Real, k: Nat) -> Real:
    return qm_below_poles(tP / 4, -1, 6, r, R, k) + sum(pg(wc(j + 1), wa(j + 1), r, R, k) for j in range(nw))
assert 0 < nmesh(4) and mesh(4, 0) == 0 and mesh(4, nmesh(4)) == 0 and all(-wc(0) <= PW(mesh(4, i), mesh(4, i + 1), 0) + sum(min(0, PW(mesh(4, i), mesh(4, i + 1), k + 1)) for k in range(6)) for i in range(nmesh(4)))
assert 0 < nmesh(5) and mesh(5, 0) == 0 and mesh(5, nmesh(5)) == 0 and all(sp0(0) - iy(0) * (2 * (cB + bB) - sum(wc(j) for j in range(nw + 1))) <= POr(mesh(5, i), mesh(5, i + 1), 0) + sum(min(0, POr(mesh(5, i), mesh(5, i + 1), k + 1)) for k in range(6)) for i in range(nmesh(5)))
assert 0 < nmesh(6) and mesh(6, 0) == 0 and mesh(6, nmesh(6)) == 0 and all(-eps(nE) <= PPr(mesh(6, i), mesh(6, i + 1), 0) + sum(min(0, PPr(mesh(6, i), mesh(6, i + 1), k + 1)) for k in range(6)) for i in range(nmesh(6)))
assert all(0 < nmesh(12 + 2 * e) and mesh(12 + 2 * e, 0) == 0 and mesh(12 + 2 * e, nmesh(12 + 2 * e)) == 0 and all(-esl(e) <= PO(e, mesh(12 + 2 * e, i), mesh(12 + 2 * e, i + 1), 0) + sum(min(0, PO(e, mesh(12 + 2 * e, i), mesh(12 + 2 * e, i + 1), k + 1)) for k in range(6)) for i in range(nmesh(12 + 2 * e))) for e in range(nE))
assert all(0 < nmesh(13 + 2 * e) and mesh(13 + 2 * e, 0) == 0 and mesh(13 + 2 * e, nmesh(13 + 2 * e)) == 0 and all(-eps(e) <= PP(e, mesh(13 + 2 * e, i), mesh(13 + 2 * e, i + 1), 0) + sum(min(0, PP(e, mesh(13 + 2 * e, i), mesh(13 + 2 * e, i + 1), k + 1)) for k in range(6)) for i in range(nmesh(13 + 2 * e))) for e in range(nE))
assert sum(eps(e) for e in range(nE + 1)) < iy(0) and sum(esl(e) + sum(2 * bB * hiy(e, j) * hie(e, j) for j in range(nhi(e))) for e in range(nE)) + sp0(1) + sp0(2) + sp0(3) <= sp0(0)
@table(nE, 20)
def Rlw(e: Nat, j: Nat) -> Real:
    return rey(e, j) if j < nre(e) else 2 * (cB + bB) * loy(e, j - nre(e)) if j - nre(e) < nlo(e) else -(2 * bB * loy(e, j - nre(e) - nlo(e)))
@table(nE, 20)
def Rla(e: Nat, j: Nat) -> Real:
    return eb(e) if j < nre(e) else eb(e) if j - nre(e) < nlo(e) else cA(eb(e), lot(e, j - nre(e) - nlo(e)))
@table(nE, 20)
def Rlb(e: Nat, j: Nat) -> Real:
    return eb(e) if j < nre(e) else eb(e) if j - nre(e) < nlo(e) else cC(eb(e), lot(e, j - nre(e) - nlo(e)))
@table(nE, 20)
def Rlt(e: Nat, j: Nat) -> Real:
    return ret(e, j) if j < nre(e) else lot(e, j - nre(e)) if j - nre(e) < nlo(e) else cD(eb(e), lot(e, j - nre(e) - nlo(e)))
@table(nM, nbx, nE, 20)
def RmaK(m: Nat, i: Nat, e: Nat, j: Nat) -> Real:
    return pK(Rla(e, j), eZ(e), ba(m, i), bZ(m, i))
@table(nM, nbx, nE, 20)
def RmaZ(m: Nat, i: Nat, e: Nat, j: Nat) -> Real:
    return pZ(Rla(e, j), eZ(e), ba(m, i), bZ(m, i))
@table(nM, nbx, nE, 20)
def RmaE(m: Nat, i: Nat, e: Nat, j: Nat) -> Real:
    return Rla(e, j) + ba(m, i)
@table(nM, nbx, nE, 20)
def RmbK(m: Nat, i: Nat, e: Nat, j: Nat) -> Real:
    return pK(Rlb(e, j), eZ(e), ba(m, i), bZ(m, i))
@table(nM, nbx, nE, 20)
def RmbZ(m: Nat, i: Nat, e: Nat, j: Nat) -> Real:
    return pZ(Rlb(e, j), eZ(e), ba(m, i), bZ(m, i))
@table(nM, nbx, nE, 20)
def RmbE(m: Nat, i: Nat, e: Nat, j: Nat) -> Real:
    return Rlb(e, j) + ba(m, i)
@table(nM, nbx, nbx)
def Rm0(m: Nat, i: Nat, l: Nat) -> Real:
    return (sum(Rlw(e, j) * (RmaK(m, i, e, j) * RmaK(m, l, e, j) * ov(m, Rlt(e, j), RmaE(m, i, e, j), RmaZ(m, i, e, j), RmaE(m, l, e, j), RmaZ(m, l, e, j)) if j < nre(e) + nlo(e) else (RmaK(m, i, e, j) * RmbK(m, l, e, j) * ov(m, Rlt(e, j), RmaE(m, i, e, j), RmaZ(m, i, e, j), RmbE(m, l, e, j), RmbZ(m, l, e, j)) + RmbK(m, i, e, j) * RmaK(m, l, e, j) * ov(m, Rlt(e, j), RmbE(m, i, e, j), RmbZ(m, i, e, j), RmaE(m, l, e, j), RmaZ(m, l, e, j))) / 2) for e in range(nE) for j in range(nre(e) + (nlo(e) + nlo(e))))) if i < nb(m) and l <= i else 0
@table(nM, nbx, nbx)
def Rm1(m: Nat, i: Nat, l: Nat) -> Real:
    return sum(Rm0(m, max(i, j), min(i, j)) * bC(m, l, j) for j in range(l + 1)) if i < nb(m) and l < nb(m) else 0
@table(nM, nbx, nbx)
def Rm(m: Nat, k: Nat, l: Nat) -> Real:
    return sum(bC(m, k, i) * Rm1(m, i, l) for i in range(k + 1)) if k < nb(m) and l < nb(m) else 0
Rmhs = sum(Rlw(e, j) * Rlw(f, k) * hs4(eZ(e), Rla(e, j), Rlb(e, j), Rlt(e, j), eZ(f), Rla(f, k), Rlb(f, k), Rlt(f, k)) for e in range(nE) for j in range(nre(e) + (nlo(e) + nlo(e))) for f in range(nE) for k in range(nre(f) + (nlo(f) + nlo(f))))
def fly(e: Nat, j: Nat) -> Real:
    return loy(e, j) if j < nlo(e) else him(e, j - nlo(e))
def flt(e: Nat, j: Nat) -> Real:
    return lot(e, j) if j < nlo(e) else hit(e, j - nlo(e))
@table(nM, nbx, nE)
def FlaK(m: Nat, i: Nat, e: Nat) -> Real:
    return pK(eb(e), eZ(e), ba(m, i), bZ(m, i))
@table(nM, nbx, nE)
def FlaZ(m: Nat, i: Nat, e: Nat) -> Real:
    return pZ(eb(e), eZ(e), ba(m, i), bZ(m, i))
@table(nM, nbx, nE)
def FlaE(m: Nat, i: Nat, e: Nat) -> Real:
    return eb(e) + ba(m, i)
@table(nM, nbx, nbx)
def Fl0(m: Nat, i: Nat, l: Nat) -> Real:
    return (sum(fly(e, j) * (FlaK(m, i, e) * FlaK(m, l, e) * ov(m, flt(e, j), FlaE(m, i, e), FlaZ(m, i, e), FlaE(m, l, e), FlaZ(m, l, e))) for e in range(nE) for j in range(nlo(e) + nmi(e)))) if i < nb(m) and l <= i else 0
@table(nM, nbx, nbx)
def Fl1(m: Nat, i: Nat, l: Nat) -> Real:
    return sum(Fl0(m, max(i, j), min(i, j)) * bC(m, l, j) for j in range(l + 1)) if i < nb(m) and l < nb(m) else 0
@table(nM, nbx, nbx)
def Fl(m: Nat, k: Nat, l: Nat) -> Real:
    return sum(bC(m, k, i) * Fl1(m, i, l) for i in range(k + 1)) if k < nb(m) and l < nb(m) else 0
Flhs = sum(fly(e, j) * fly(f, k) * hs4(eZ(e), eb(e), eb(e), flt(e, j), eZ(f), eb(f), eb(f), flt(f, k)) for e in range(nE) for j in range(nlo(e) + nmi(e)) for f in range(nE) for k in range(nlo(f) + nmi(f)))
@table(nE, 12)
def hiq(e: Nat, j: Nat) -> Real:
    return hib(e, j) / hin(e, j) - hib(e, j + 1) / hin(e, j + 1)
@table(nM, nbx, nE)
def QmaK(m: Nat, i: Nat, e: Nat) -> Real:
    return pK(eb(e), eZ(e), ba(m, i), bZ(m, i))
@table(nM, nbx, nE)
def QmaZ(m: Nat, i: Nat, e: Nat) -> Real:
    return pZ(eb(e), eZ(e), ba(m, i), bZ(m, i))
@table(nM, nbx, nE)
def QmaE(m: Nat, i: Nat, e: Nat) -> Real:
    return eb(e) + ba(m, i)
@table(nM, nbx, nbx)
def Qm0(m: Nat, i: Nat, l: Nat) -> Real:
    return (sum(hiq(e, j) * (QmaK(m, i, e) * QmaK(m, l, e) * ov(m, hit(e, j), QmaE(m, i, e), QmaZ(m, i, e), QmaE(m, l, e), QmaZ(m, l, e))) for e in range(nE) for j in range(nhi(e)))) if i < nb(m) and l <= i else 0
@table(nM, nbx, nbx)
def Qm1(m: Nat, i: Nat, l: Nat) -> Real:
    return sum(Qm0(m, max(i, j), min(i, j)) * bC(m, l, j) for j in range(l + 1)) if i < nb(m) and l < nb(m) else 0
@table(nM, nbx, nbx)
def Qm(m: Nat, k: Nat, l: Nat) -> Real:
    return sum(bC(m, k, i) * Qm1(m, i, l) for i in range(k + 1)) if k < nb(m) and l < nb(m) else 0
@table(nM, nbx, nbx)
def Fi0(m: Nat, i: Nat, l: Nat) -> Real:
    return (sum(iy(j) * ov(m, it(j), ba(m, i), bZ(m, i), ba(m, l), bZ(m, l)) for j in range(nI + 1))) if i < nb(m) and l <= i else 0
@table(nM, nbx, nbx)
def Fi1(m: Nat, i: Nat, l: Nat) -> Real:
    return sum(Fi0(m, max(i, j), min(i, j)) * bC(m, l, j) for j in range(l + 1)) if i < nb(m) and l < nb(m) else 0
@table(nM, nbx, nbx)
def Fi(m: Nat, k: Nat, l: Nat) -> Real:
    return sum(bC(m, k, i) * Fi1(m, i, l) for i in range(k + 1)) if k < nb(m) and l < nb(m) else 0
@table(nM, nbx, nbx)
def Fj0(m: Nat, i: Nat, l: Nat) -> Real:
    return (sum(iy(j // (nI + 1)) * iy(j % (nI + 1)) * ov(m, it(j // (nI + 1)) + it(j % (nI + 1)), ba(m, i), bZ(m, i), ba(m, l), bZ(m, l)) for j in range((nI + 1) * (nI + 1)))) if i < nb(m) and l <= i else 0
@table(nM, nbx, nbx)
def Fj1(m: Nat, i: Nat, l: Nat) -> Real:
    return sum(Fj0(m, max(i, j), min(i, j)) * bC(m, l, j) for j in range(l + 1)) if i < nb(m) and l < nb(m) else 0
@table(nM, nbx, nbx)
def Fj(m: Nat, k: Nat, l: Nat) -> Real:
    return sum(bC(m, k, i) * Fj1(m, i, l) for i in range(k + 1)) if k < nb(m) and l < nb(m) else 0
assert show(Rmhs + sum(-Rm(mc(c), k, l)**2 for c in range(nC) for k in range(nb(mc(c))) for l in range(nb(mc(c))))) <= sp0(1) * sp0(1)
assert show(Flhs + sum(-Fl(mc(c), k, l)**2 for c in range(nC) for k in range(nb(mc(c))) for l in range(nb(mc(c))))) <= sp0(4) * sp0(2)
@table(nM, nbx, nbx)
def Qt(m: Nat, k: Nat, l: Nat) -> Real:
    return Qm(m, k, l) + (sp0(4) if k == l else 0) + 1 / sp0(3) * (Fj(m, k, l) - sum(Fi(m, i, k) * Fi(m, i, l) for i in range(nb(m))))
@table(nM, nbx, nbx)
def Yt(m: Nat, k: Nat, j: Nat) -> Real:
    return 2 * (sum(Sm(m, l, k) * Fl(m, l, j) for l in range(nb(m))) + Fi(m, k, j)) + sum(Qt(m, k, l) * Nm(m, l, j) for l in range(nb(m)))
assert all(psd(nb(m), lambda i, j: Rm(m, i, j) + (sp0(3) if i == j else 0) - sum(Nm(m, k, i) * Yt(m, k, j) for k in range(nb(m)))) for m in range(nM))
assert all(nmi(e) <= nhi(e) and hib(e, nhi(e)) == 0 and all(0 <= hib(e, j) and (j == 0 or hit(e, j) <= hit(e, j - 1)) for j in range(nhi(e))) for e in range(nE))

mu = dR(5)
thN = dR(6)
cN = dR(7)
thM = dR(8)
nZ = dN(17)
def zet(s: Nat, m: Nat, j: Nat, k: Nat) -> Real: ...
def Xi(s: Nat, m: Nat, d: Nat, p: Nat) -> Real: ...
def Lam(s: Nat, m: Nat, k: Nat, j: Nat) -> Real: ...
def Nuu(s: Nat, m: Nat, p: Nat, j: Nat) -> Real: ...
tT = tB + tP
cT = cB - tT * kap()
t0 = 1 - tT - 200 * thN
s0 = -mu - cB - 25 * cN - t0 * kap()
thT = bxp(1) + (1 + eta) * gaT(1)
assert 0 < thM and 0 <= show(s0 + thT * kap() - bxp(0) - (1 + eta) * (gaT(0) + gaT(2))) and 0 <= show(t0 - thT - bxp(2) - thM - show(sum(hTh(mc(c)) for c in range(nC))))
def nz(m: Nat) -> Nat:
    return nb(m) + n0(m)
@table(nbx + n0x, nbx + n0x)
def Ea(k: Nat, j: Nat) -> Real:
    return real(1) if k == j else 0
def Eu(m: Nat, p: Nat, j: Nat) -> Real:
    return Ea(nb(m) + p, j)
@table(nM, nbx, nbx + n0x)
def Ap(m: Nat, k: Nat, j: Nat) -> Real:
    return (Ea(k, j) - sum(Sm(m, k, p) * Eu(m, p, j) for p in range(n0(m)))) if k < nb(m) and j < nz(m) else 0
@table(nM, nbx, nbx + n0x)
def NE(m: Nat, k: Nat, j: Nat) -> Real:
    return (Nm(m, k, j) if j < nb(m) else 0) if k < nb(m) and j < nz(m) else 0
@table(nM, n0x, nbx + n0x)
def PE(m: Nat, k: Nat, j: Nat) -> Real:
    return (sum(Pm(m, k, p) * Eu(m, p, j) for p in range(n0(m)))) if k < n0(m) and j < nz(m) else 0
@table(nM, nbx, nbx + n0x)
def KE(m: Nat, k: Nat, j: Nat) -> Real:
    return (sum(Kl(m, k, p) * Ap(m, p, j) for p in range(nb(m)))) if k < nb(m) and j < nz(m) else 0
@table(2, nM, nbx, nbx + n0x)
def YA(s: Nat, m: Nat, k: Nat, j: Nat) -> Real:
    return (2 * Lam(s, m, k, j) - (1 + eta) * KE(m, k, j)) if k < nb(m) and j < nz(m) else 0
@table(2, nM, ndx, nbx + n0x)
def XE(s: Nat, m: Nat, k: Nat, j: Nat) -> Real:
    return (sum(Xi(s, m, k, p) * Eu(m, p, j) for p in range(n0(m)))) if k < nd(m) and j < nz(m) else 0
@table(5, n0x, n0x)
def Vm0(m: Nat, i: Nat, l: Nat) -> Real:
    return (sum(Vv(k) * (pK(Va(k), VZ(k), ba(m, i), bZ(m, i)) * ov(m, 0, Va(k) + ba(m, i), pZ(Va(k), VZ(k), ba(m, i), bZ(m, i)), ba(m, l), bZ(m, l))) for k in range(nV))) if i < n0(m) and l <= i else 0
@table(5, n0x, n0x)
def Vm1(m: Nat, i: Nat, l: Nat) -> Real:
    return sum(Vm0(m, max(i, j), min(i, j)) * bC(m, l, j) for j in range(l + 1)) if i < n0(m) and l < n0(m) else 0
@table(5, n0x, n0x)
def Vm(m: Nat, k: Nat, l: Nat) -> Real:
    return sum(bC(m, k, i) * Vm1(m, i, l) for i in range(k + 1)) if k < n0(m) and l < n0(m) else 0
@table(2, nM, n0x, nbx + n0x)
def YU(s: Nat, m: Nat, k: Nat, j: Nat) -> Real:
    return (t0 * PE(m, k, j) + s0 * (Ea(k, j) + Ap(m, k, j)) - sum(Vm(m, k, p) * Eu(m, p, j) for p in range(n0(m))) - (1 + 1 / eta) * sum(Km(s, m, k, p) * Eu(m, p, j) for p in range(n0(m)))) if k < n0(m) and j < nz(m) else 0
@table(2, nM, ndx, nbx + n0x)
def YX(s: Nat, m: Nat, k: Nat, j: Nat) -> Real:
    return (2 / eta * sum(Bxo(s, m, k, p) * Eu(m, p, j) for p in range(n0(m))) - 1 / (2 * pi * eta) * sum(Tx(s, m, k, p) * XE(s, m, p, j) for p in range(nd(m)))) if k < nd(m) and j < nz(m) else 0
@table(2, 2, nFx, nbx)
def fS(s: Nat, m: Nat, j: Nat, k: Nat) -> Real:
    return sum(Sm(m, k, p) * fC(s, m, j, p) for p in range(n0(m)))
@table(2, nM, nFx, nbx + n0x)
def FA(s: Nat, m: Nat, k: Nat, j: Nat) -> Real:
    return (sum(fC(s, m, k, p) * Ea(p, j) for p in range(n0(m)))) if k < nF(s, m) and j < nz(m) else 0
@table(2, nM, nFx, nbx + n0x)
def FB(s: Nat, m: Nat, k: Nat, j: Nat) -> Real:
    return (tT * sum(fC(s, m, k, p) * PE(m, p, j) for p in range(n0(m))) + cT * FA(s, m, k, j) - sum(fS(s, m, k, p) * NE(m, p, j) for p in range(nb(m)))) if k < nF(s, m) and j < nz(m) else 0
@table(2, nM, nZ, nbx + n0x)
def ZE(s: Nat, m: Nat, k: Nat, j: Nat) -> Real:
    return (zet(s, m, k, j) if j < nb(m) else 0) if k < nZ and j < nz(m) else 0
def XH(s: Nat, m: Nat, k: Nat, j: Nat) -> Real:
    return Eu(m, k, j) if k < n0(m) else XE(s, m, (k - n0(m)) % nd(m), j) if (k - n0(m)) // nd(m) == s else 0
@table(2, nM, nCo(0), nbx + n0x)
def XX(s: Nat, m: Nat, k: Nat, j: Nat) -> Real:
    return (XH(s, m, k, j) if k < nH(m) else Lam(s, m, k - nH(m), j) if k - nH(m) < nb(m) else Nuu(s, m, k - nH(m) - nb(m), j)) if k < nCo(m) and j < nz(m) else 0
@table(2, nM, nCo(0), nbx + n0x)
def GX(s: Nat, m: Nat, k: Nat, j: Nat) -> Real:
    return (sum(RG(m, k, p) * XX(s, m, p, j) for p in range(nCo(m)))) if k < nCo(m) and j < nz(m) else 0
@table(5, nH(0))
def hQ(m: Nat, k: Nat) -> Real:
    return hW(m) / hlam(m, k)
def Fin0(s: Nat, m: Nat, i: Nat, j: Nat) -> Real:
    return sum(Ea(k, i) * NE(m, k, j) for k in range(nb(m))) + sum(Eu(m, k, i) * YU(s, m, k, j) for k in range(n0(m))) + sum(XE(s, m, k, i) * YX(s, m, k, j) for k in range(nd(m))) + 2 * sum(FA(s, m, k, i) * FB(s, m, k, j) for k in range(nF(s, m))) + sum(ZE(s, m, k, i) * ZE(s, m, k, j) for k in range(nZ)) + sum(Ap(m, k, i) * YA(s, m, k, j) for k in range(nb(m))) - 2 * kap() * sum(Ap(m, k, i) * Nuu(s, m, k, j) for k in range(n0(m))) - 1 / thM * sum(XX(s, m, k, i) * GX(s, m, k, j) for k in range(nCo(m))) - sum(XX(s, m, k, i) * (hQ(m, k) * XX(s, m, k, j)) for k in range(nH(m)))
assert all(psd(nz(i // 2), lambda a, b: Fin0(i % 2, i // 2, a, b)) for i in range(2 * nM))

def nuZ(a: Nat) -> Real:
    return real(9) if a == 0 else real(1) if a == 1 else real(3) if a == 2 else real(12)
def nuR(a: Nat) -> Real:
    return -4.49 if a == 0 else -2.31 if a == 1 else 7.03 if a == 2 else 1.802
Enuc = 9 / 2.18 + 27 / 11.52 + 108 / 6.292 + 3 / 9.34 + 12 / 4.112 + 36 / 5.228
assert nF(2, 0) == 9 and nF(3, 0) == 8 and nF(2, 1) == 2 and nF(3, 1) == 2 and all(0 < gsW(s + 2, m, i, i) for s in range(2) for m in range(2) for i in range(nF(s + 2, m)))
def rhp(m: Nat, p: Nat, q: Nat) -> Real:
    return (m + 1) * (den(2, m, p, q) + den(3, m, p, q))
@table(2, n0x, n0x)
def rho(m: Nat, p: Nat, q: Nat) -> Real:
    return (2 * rhp(m, p, q) if q < p else rhp(m, p, q) if p == q else 0) * pK(ba(m, q), bZ(m, q), ba(m, p), bZ(m, p))
def Jat(m: Nat, a: Real, A: Real, o: Nat, b: Real, B: Real) -> Real:
    return (ty0(0, a, m) * ty0(0, b, o) * In(0, 1 / a + 1 / b, A - B) - (0 if m + o == 0 else (ty0(0, a, m) * ty1(b, o) + ty1(a, m) * ty0(0, b, o)) * In(1, 1 / a + 1 / b, A - B)) + (0 if m * o == 0 else ty1(a, m) * ty1(b, o) * In(2, 1 / a + 1 / b, A - B))) / (a * sqrt(a) * (b * sqrt(b)))
@table(n0x, n0x)
def Jnm(p: Nat, q: Nat) -> Real:
    return 1 / ((ba(0, q) + ba(0, p)) * sqrt(ba(0, q) + ba(0, p)))
def Jpq(m: Nat, o: Nat, p: Nat, q: Nat, r: Nat, s: Nat) -> Real:
    return Jnm(p, q) * Jnm(r, s) * eru(0, 0, pix(0, 0, p, q), pix(0, 0, r, s)) if m == 0 and o == 0 else Jat(m, ba(m, q) + ba(m, p), qZ(m, m, p, q), o, ba(o, s) + ba(o, r), qZ(o, o, r, s))
def Jmo(m: Nat, o: Nat) -> Real:
    return sum(0 if rho(m, p, q) == 0 else rho(m, p, q) * sum(0 if rho(o, r, s) == 0 else rho(o, r, s) * Jpq(m, o, p, q, r, s) for r in range(n0(o)) for s in range(n0(o))) for p in range(n0(m)) for q in range(n0(m)))
def Vat(m: Nat, a: Real, d: Real) -> Real:
    return 2 * pi / a * (boys(0, a * d**2) if m == 0 else (boys(0, a * d**2) - boys(1, a * d**2)) / a)
def Eone(s: Nat, m: Nat) -> Real:
    return sum(den(s, m, p, q) * (ovt(m, 0, ba(m, p), bZ(m, p), 2, ba(m, q), bZ(m, q), 0) - Km0(s, m, max(p, q), min(p, q)) / 2) for p in range(n0(m)) for q in range(n0(m)))
Eup = sum(Eone(2, mc(c)) for c in range(3)) + sum(Eone(3, mc(c)) for c in range(3)) + (Enuc + (Jmo(0, 0) + 2 * Jmo(0, 1) + Jmo(1, 1)) / 2 - sum(nuZ(a) * sum(rho(m, p, q) * Vat(m, ba(m, q) + ba(m, p), qZ(m, m, p, q) - nuR(a)) for m in range(2) for p in range(n0(m)) for q in range(n0(m))) for a in range(4)))

def nnu(a: Nat) -> Nat: ...
def nuc(a: Nat, k: Nat) -> Real: ...
def nua(a: Nat, k: Nat) -> Real: ...
def PN(a: Nat, r: Real, R: Real, k: Nat) -> Real:
    return qm_below_poles(thN, -1, 6, r, R, k) + sum(pg(nuc(a, j), nua(a, j), r, R, k) for j in range(nnu(a)))
assert 0 < thN and all(all(0 < nua(a, j) for j in range(nnu(a))) and 0 < nmesh(7 + a) and mesh(7 + a, 0) == 0 and mesh(7 + a, nmesh(7 + a)) == 0 and all(-cN <= PN(a, mesh(7 + a, i), mesh(7 + a, i + 1), 0) + sum(min(0, PN(a, mesh(7 + a, i), mesh(7 + a, i + 1), k + 1)) for k in range(6)) for i in range(nmesh(7 + a))) for a in range(4))
def Jcount(a: Nat) -> Nat:
    return nnu(a) if a < 4 else nV
def Jc(a: Nat, k: Nat) -> Real:
    return nuZ(a) * nuc(a, k) if a < 4 else -Vv(k)
def Je(a: Nat, k: Nat) -> Real:
    return nua(a, k) if a < 4 else Va(k)
def JZ(a: Nat, k: Nat) -> Real:
    return nuR(a) if a < 4 else VZ(k)
EJ = sum(Jc(a, k) * sum(ovt(0, 0, Je(a, k), JZ(a, k), 2, Je(b, l), JZ(b, l), 0) * Jc(b, l) for l in range(Jcount(b))) for a in range(5) for b in range(5) for k in range(Jcount(a)))
@table(2, 2, nFx, nbx)
def fN(s: Nat, m: Nat, j: Nat, k: Nat) -> Real:
    return sum(Nm(m, k, l) * fS(s, m, j, l) for l in range(nb(m)))
def fSf(s: Nat, m: Nat, i: Nat, j: Nat) -> Real:
    return sum(fC(s, m, i, k) * fS(s, m, j, k) for k in range(n0(m)))
def fAf(s: Nat, m: Nat, i: Nat, j: Nat) -> Real:
    return tT * sum(fC(s, m, i, k) * sum(Pm(m, k, l) * fC(s, m, j, l) for l in range(n0(m))) for k in range(n0(m))) + cT * fSf(s, m, i, j) - sum(fS(s, m, i, k) * fN(s, m, j, k) for k in range(nb(m)))
def Eref(s: Nat) -> Real:
    return sum(sum(fC(s, mc(c), j, k) * sum(Km(s, mc(c), k, l) * fC(s, mc(c), j, l) for l in range(n0(mc(c)))) for k in range(n0(mc(c)))) / 2 - sum(fSf(s, mc(c), i, j) * fAf(s, mc(c), i, j) for i in range(nF(s, mc(c)))) for c in range(3) for j in range(nF(s, mc(c)))) - sum(zet(s, mc(c), j, k) * zet(s, mc(c), j, k) for c in range(nC) for j in range(nZ) for k in range(nb(mc(c))))
Elow = Enuc - 1 / (2 * pi) * EJ / 2 + 25 * mu + Eref(0) + Eref(1)

assert -309.3676 <= show(Elow)
assert show(Eup) < -307.0734
```

## Proof

Comments that start with `-->` or `/->` are Lean's own output: what is new in the first goal and its hypotheses before the next tactic, apart from very long entries. In them, … is a subterm that hasn't changed since that goal or hypothesis was last shown.

```lean
-- Left out here: 1028 repetitive declarations (Config, unit, unitOf, …, ip).
section
noncomputable section
namespace HF
open QM Real Finset
def kf (K : Space × Space → ℝ) (f g : Fn) : ℝ := ∫ p : Space × Space, K p * (f p.1 * g p.2)
def Tf (f g : Fn) : ℝ := form₁ (fun _ => 0) f g
def Df (f g : Fn) : ℝ := kf (fun p => ‖p.1 - p.2‖⁻¹) f g
def pf (V f g : Fn) : ℝ := ∫ x, V x * (f x * g x)
def lc (n : ℕ) (c : ℕ → ℝ) (u : ℕ → Fn) : Fn := fun x => ∑ i ∈ range n, c i * u i x

structure Bil (D : Fn → Prop) (Q : Fn → Fn → ℝ) : Prop where
  zero : D fun _ => 0
  cl : ∀ (t : ℝ) f g, D f → D g → D fun x => t * f x + g x
  symm : ∀ f g, Q f g = Q g f
  lin : ∀ (t : ℝ) f g h, D f → D g → D h → Q (fun x => t * f x + g x) h = t * Q f h + Q g h

variable {D : Fn → Prop} {Q P : Fn → Fn → ℝ} {f g h : Fn} {ι : Type*} {K : Space × Space → ℝ} {n m : ℕ}
namespace Bil
theorem dadd (B : Bil D Q) (hf : D f) (hg : D g) : D fun x => f x + g x := by simpa using B.cl 1 f g hf hg
theorem dsum (B : Bil D Q) {s : Finset ι} {u : ι → Fn} (hu : ∀ i ∈ s, D (u i)) : D fun x => ∑ i ∈ s, u i x := by
  classical
  induction s using Finset.induction_on with
  --> hu : ∀ i ∈ ∅, D (u i)  ⊢ D fun x => ∑ i ∈ ∅, u i x
  | empty => simpa using B.zero
  --> a : ι;  ha : a ∉ s;  ih : (∀ i ∈ s, D (u i)) → D fun x => ∑ i ∈ s, u i x
  --> hu : ∀ i ∈ insert a s, D (u i)  ⊢ D fun x => ∑ i ∈ insert a s, u i x
  | insert a s ha ih => simpa [sum_insert ha] using B.dadd (hu a (by simp)) (ih fun i hi => hu i (by simp [hi]))
theorem addl (B : Bil D Q) (hf : D f) (hg : D g) (hh : D h) : Q (fun x => f x + g x) h = Q f h + Q g h := by
  simpa using B.lin 1 f g h hf hg hh
theorem zerol (B : Bil D Q) (hh : D h) : Q (fun _ => 0) h = 0 := by
  simpa using B.addl B.zero B.zero hh
theorem mull (B : Bil D Q) (hf : D f) (hh : D h) (t : ℝ) : Q (fun x => t * f x) h = t * Q f h := by
  simpa [B.zerol hh] using B.lin t f _ h hf B.zero hh
theorem mulr (B : Bil D Q) (hf : D f) (hh : D h) (t : ℝ) : Q h (fun x => t * f x) = t * Q h f := by
  rw [B.symm, B.mull hf hh, B.symm]
theorem mul2 (B : Bil D Q) (hf : D f) (hh : D h) (t s : ℝ) : Q (fun x => t * f x) (fun x => s * h x) = t * s * Q f h := by
  rw [B.mull hf (by simpa using B.cl s h _ hh B.zero), B.mulr hh hf, mul_assoc]
theorem addr (B : Bil D Q) (hf : D f) (hg : D g) (hh : D h) : Q h (fun x => f x + g x) = Q h f + Q h g := by
  simp only [B.symm h, B.addl hf hg hh]
theorem suml (B : Bil D Q) {s : Finset ι} {u : ι → Fn} (hu : ∀ i ∈ s, D (u i)) (hh : D h) :
    Q (fun x => ∑ i ∈ s, u i x) h = ∑ i ∈ s, Q (u i) h := by
  classical
  induction s using Finset.induction_on with
  --> hu : ∀ i ∈ ∅, D (u i)  ⊢ Q (fun x => ∑ i ∈ ∅, u i x) h = ∑ i ∈ ∅, Q (u i) h
  | empty => simpa using B.zerol hh
  | insert a s ha ih =>
    --> a : ι;  ha : a ∉ s;  ih : (∀ i ∈ s, D (u i)) → Q (fun x => ∑ i ∈ s, u i x) h = ∑ i ∈ s, Q (u i) h
    --> hu : ∀ i ∈ insert a s, D (u i)
    --> ⊢ Q (fun x => ∑ i ∈ insert a s, u i x) h = ∑ i ∈ insert a s, Q (u i) h
    have : ∀ i ∈ s, D (u i) := fun i hi => hu i (by simp [hi])
    simp only [sum_insert ha]
    --> ⊢ Q (fun x => u a x + ∑ i ∈ s, u i x) h = Q (u a) h + ∑ i ∈ s, Q (u i) h
    rw [B.addl (hu a (by simp)) (B.dsum this) hh, ih this]
theorem sumr (B : Bil D Q) {s : Finset ι} {u : ι → Fn} (hu : ∀ i ∈ s, D (u i)) (hh : D h) :
    Q h (fun x => ∑ i ∈ s, u i x) = ∑ i ∈ s, Q h (u i) := by
  simp only [B.symm h, B.suml hu hh]
variable {u w : ℕ → Fn}
theorem dlc (B : Bil D Q) (hu : ∀ i < n, D (u i)) (c) : D (lc n c u) :=
  B.dsum fun i hi => by simpa using B.cl (c i) _ _ (hu i (mem_range.1 hi)) B.zero
theorem lcl (B : Bil D Q) (hu : ∀ i < n, D (u i)) (hh : D h) (c) : Q (lc n c u) h = ∑ i ∈ range n, c i * Q (u i) h := by
  refine (B.suml (u := fun i x => c i * u i x) (fun i hi => by simpa using B.cl (c i) _ _ (hu i (mem_range.1 hi)) B.zero) hh).trans ?_
  --> ⊢ ∑ i ∈ range n, Q (fun x => c i * u i x) h = ∑ i ∈ range n, c i * Q (u i) h
  exact sum_congr rfl fun i hi => B.mull (hu i (mem_range.1 hi)) hh _
theorem lcr (B : Bil D Q) (hu : ∀ i < n, D (u i)) (hh : D h) (c) : Q h (lc n c u) = ∑ i ∈ range n, Q h (u i) * c i := by
  simp only [B.symm h, B.lcl hu hh, mul_comm]
theorem lc2 (B : Bil D Q) (hu : ∀ i < n, D (u i)) (hw : ∀ i < m, D (w i)) {M : ℕ → ℕ → ℝ}
    (hM : ∀ i < n, ∀ j < m, Q (u i) (w j) = M i j) (c d) :
    Q (lc n c u) (lc m d w) = ∑ i ∈ range n, c i * ∑ j ∈ range m, M i j * d j := by
  rw [B.lcl hu (B.dlc hw d)]
  --> ⊢ ∑ i ∈ range n, c i * Q (u i) (lc m d w) = ∑ i ∈ range n, c i * ∑ j ∈ range m, M i j * d j
  refine sum_congr rfl fun i hi => ?_
  --> i : ℕ;  hi : i ∈ range n  ⊢ c i * Q (u i) (lc m d w) = c i * ∑ j ∈ range m, M i j * d j
  rw [B.lcr hw (hu i (mem_range.1 hi)), sum_congr rfl fun j hj => by rw [hM i (mem_range.1 hi) j (mem_range.1 hj)]]
theorem sq (B : Bil D Q) (hf : D f) (hg : D g) (t : ℝ) :
    Q (fun x => t * f x + g x) (fun x => t * f x + g x) = t ^ 2 * Q f f + 2 * t * Q f g + Q g g := by
  rw [B.lin t f g _ hf hg (B.cl t f g hf hg), B.symm f, B.symm g, B.lin t f g f hf hg hf, B.lin t f g g hf hg hg, B.symm g f]; /-> ⊢ t * (t * Q f f + Q f g) + (t * Q f g + Q g g) = t ^ 2 * Q f f + 2 * t * Q f g + Q g g -/ ring
theorem sq1 (B : Bil D Q) (hf : D f) (hg : D g) :
    Q (fun x => f x + g x) (fun x => f x + g x) = Q f f + 2 * Q f g + Q g g := by
  simpa using B.sq hf hg 1
theorem young (B : Bil D Q) (pos : ∀ f, D f → 0 ≤ Q f f) (hf : D f) (hg : D g) {t : ℝ} (ht : 0 < t) :
    2 * |Q f g| ≤ Q f f / t + t * Q g g := by
  have h (s : ℝ) := pos _ (B.cl s g f hg hf)
  --> h : ∀ (s : ℝ), 0 ≤ Q (fun x => s * g x + f x) fun x => s * g x + f x
  simp only [B.sq hg hf, B.symm g f] at h
  --> h : ∀ (s : ℝ), 0 ≤ s ^ 2 * Q g g + 2 * s * Q f g + Q f f
  rw [div_add' _ _ _ ht.ne', le_div_iff₀ ht]
  --> ⊢ 2 * |Q f g| * t ≤ Q f f + t * Q g g * t
  rcases abs_cases (Q f g) with ⟨e, -⟩ | ⟨e, -⟩ <;> rw [e] <;> nlinarith [h t, h (-t)]
theorem trial (B : Bil Rapid Q) : Bil Trial Q :=
  ⟨by fun_prop, fun t f g hf hg => by fun_prop, B.symm, fun t f g h hf hg hh => B.lin t f g h hf.rapid hg.rapid hh.rapid⟩
theorem plus (B : Bil D Q) (C : Bil D P) (k : ℝ) : Bil D fun f g => Q f g + k * P f g :=
  ⟨B.zero, B.cl, fun f g => by rw [B.symm, C.symm], fun t f g h hf hg hh => by
    --> ⊢ Q (fun x => t * f x + g x) h + k * P (fun x => t * f x + g x) h = t * (Q f h + k * P f h) + (Q g h + k * P g h)
    rw [B.lin t f g h hf hg hh, C.lin t f g h hf hg hh]; /-> ⊢ t * Q f h + Q g h + k * (t * P f h + P g h) = t * (Q f h + k * P f h) + (Q g h + k * P g h) -/ ring⟩
theorem posKernel (B : Bil D Q) (pos : ∀ f, D f → 0 ≤ Q f f) {e : ι → Fn} (he : ∀ i, D (e i)) :
    PosKernel fun i j => Q (e i) (e j) := by
  refine ⟨fun _ _ => B.symm _ _, fun n c x => ?_⟩
  --> n : ℕ;  c : Fin n → ℝ;  x : Fin n → ι  ⊢ 0 ≤ ∑ i, ∑ j, c i * Q (e (x i)) (e (x j)) * c j
  have h : ∀ i ∈ (univ : Finset (Fin n)), D fun y => c i * e (x i) y := fun i _ => by simpa using B.cl (c i) _ _ (he (x i)) B.zero
  refine (pos _ (B.dsum h)).trans_eq ?_
  --> ⊢ (Q (fun x_1 => ∑ i, c i * e (x i) x_1) fun x_1 => ∑ i, c i * e (x i) x_1) = …
  rw [B.suml h (B.dsum h)]
  --> ⊢ (∑ i, Q (fun y => c i * e (x i) y) fun x_1 => ∑ i, c i * e (x i) x_1) = …
  refine sum_congr rfl fun i hi => ?_
  --> i : Fin n;  hi : i ∈ univ
  --> ⊢ (Q (fun y => c i * e (x i) y) fun x_1 => ∑ i, c i * e (x i) x_1) = ∑ j, c i * Q (e (x i)) (e (x j)) * c j
  rw [B.sumr h (h i hi)]
  --> ⊢ (∑ i_1, Q (fun y => c i * e (x i) y) fun y => c i_1 * e (x i_1) y) = ∑ j, c i * Q (e (x i)) (e (x j)) * c j
  refine sum_congr rfl fun j _ => ?_
  --> j : Fin n;  x✝ : j ∈ univ
  --> ⊢ (Q (fun y => c i * e (x i) y) fun y => c j * e (x j) y) = c i * Q (e (x i)) (e (x j)) * c j
  rw [B.mul2 (he _) (he _)]; /-> ⊢ c i * c j * Q (e (x i)) (e (x j)) = c i * Q (e (x i)) (e (x j)) * c j -/ ring
theorem proj (B : Bil D Q) (pos : ∀ f, D f → 0 ≤ Q f f) (hu : ∀ i < n, D (u i)) (hf : D f) :
    ∃ c, ∀ i < n, Q (u i) (lc n c u) = Q (u i) f := by
  induction n generalizing f with
  --> hu : ∀ i < 0, D (u i)  ⊢ ∃ c, ∀ i < 0, Q (u i) (lc 0 c u) = Q (u i) f
  | zero => simp
  | succ n ih =>
    --> ih : ∀ {f : Space → ℝ}, (∀ i < n, D (u i)) → D f → ∃ c, ∀ i < n, Q (u i) (lc n c u) = Q (u i) f
    --> hu : ∀ i < n + 1, D (u i)  ⊢ ∃ c, ∀ i < n + 1, Q (u i) (lc (n + 1) c u) = Q (u i) f
    have hu' : ∀ i < n, D (u i) := fun i hi => hu i (by omega)
    have hn := hu n (by omega)
    --> hn : D (u n)
    obtain ⟨c, hc⟩ := ih hu' hf
    --> c : ℕ → ℝ;  hc : ∀ i < n, Q (u i) (lc n c u) = Q (u i) f
    obtain ⟨d, hd⟩ := ih hu' hn
    --> d : ℕ → ℝ;  hd : ∀ i < n, Q (u i) (lc n d u) = Q (u i) (u n)
    have dc := B.dlc hu' c
    --> dc : D (lc n c u)
    have dd := B.dlc hu' d
    --> dd : D (lc n d u)
    have dr := B.cl (-1) _ _ dd hn
    --> dr : D fun x => -1 * lc n d u x + u n x
    have ds := B.cl (-1) _ _ dc hf
    --> ds : D fun x => -1 * lc n c u x + f x
    set r : Fn := fun x => -1 * lc n d u x + u n x
    set s : Fn := fun x => -1 * lc n c u x + f x
    have hr (v) (hv : D v) : Q v r = Q v (u n) - Q v (lc n d u) := by
      simp only [B.symm v]; rw [B.lin _ _ _ _ dd hn hv]; /-> ⊢ -1 * Q (lc n d u) v + Q (u n) v = Q (u n) v - Q (lc n d u) v -/ ring
    have hs (v) (hv : D v) : Q v s = Q v f - Q v (lc n c u) := by
      simp only [B.symm v]; rw [B.lin _ _ _ _ dc hf hv]; /-> ⊢ -1 * Q (lc n c u) v + Q f v = Q f v - Q (lc n c u) v -/ ring
    have e1 : Q r r = Q (u n) r := by
      rw [B.lin _ _ _ _ dd hn dr, B.lcl hu' dr, sum_eq_zero fun i hi => by
        --> i : ℕ;  hi : i ∈ range n  ⊢ d i * Q (u i) r = 0
        simp [hr _ (hu' i (mem_range.1 hi)), hd i (mem_range.1 hi)]]; /-> ⊢ -1 * 0 + Q (u n) r = Q (u n) r -/ simp
    have e2 : Q r s = Q (u n) s := by
      rw [B.lin _ _ _ _ dd hn ds, B.lcl hu' ds, sum_eq_zero fun i hi => by
        --> i : ℕ;  hi : i ∈ range n  ⊢ d i * Q (u i) s = 0
        simp [hs _ (hu' i (mem_range.1 hi)), hc i (mem_range.1 hi)]]; /-> ⊢ -1 * 0 + Q (u n) s = Q (u n) s -/ simp
    obtain ⟨t, ht⟩ : ∃ t, t * Q r r = Q r s := by
      by_cases h0 : Q r r = 0
      --> h0 : Q r r = 0
      · have := discrim_le_zero (a := Q r r) (b := 2 * Q r s) (c := Q s s) fun t => by
          --> t : ℝ  ⊢ 0 ≤ Q r r * (t * t) + 2 * Q r s * t + Q s s
          have := pos _ (B.cl t r s dr ds); rw [B.sq dr ds] at this; /-> this : 0 ≤ t ^ 2 * Q r r + 2 * t * Q r s + Q s s -/ linarith
        --> this : discrim (Q r r) (2 * Q r s) (Q s s) ≤ 0
        simp [discrim, h0] at this
        --> this : Q r s = 0
        exact ⟨0, by simp [this]⟩
      --> h0 : ¬Q r r = 0
      · exact ⟨_, div_mul_cancel₀ _ h0⟩
    refine ⟨fun i => if i < n then c i - t * d i else t, fun i hi => ?_⟩
    --> i : ℕ;  hi : i < n + 1
    --> ⊢ Q (u i) (lc (n + 1) (fun i => if i < n then c i - t * d i else t) u) = Q (u i) f
    have : lc (n + 1) (fun i => if i < n then c i - t * d i else t) u = fun x => t * r x + lc n c u x := by
      ext x
      --> x : Space  ⊢ lc (n + 1) (fun i => if i < n then c i - t * d i else t) u x = t * r x + lc n c u x
      simp only [lc, r, sum_range_succ]
      --> ⊢ ∑ x_1 ∈ range n, (if x_1 < n then c x_1 - t * d x_1 else t) * u x_1 x + (if n < n then c n - t * d n else t) * u n x = t * (-1 * ∑ i ∈ range n, d i * u i x + u n x) + ∑ i ∈ range n, c i * u i x
      rw [sum_congr rfl fun i hi => by rw [if_pos (mem_range.1 hi)]]
      --> ⊢ ∑ i ∈ range n, (c i - t * d i) * u i x + … = …
      simp [sub_mul, mul_assoc, ← mul_sum]; /-> ⊢ ∑ x_1 ∈ range n, c x_1 * u x_1 x - t * ∑ i ∈ range n, d i * u i x + t * u n x = t * (-∑ i ∈ range n, d i * u i x + u n x) + ∑ i ∈ range n, c i * u i x -/ ring
    rw [this, B.symm, B.lin _ _ _ _ dr dc (hu i hi), B.symm r, B.symm (lc _ _ _)]
    --> ⊢ t * Q (u i) r + Q (u i) (lc n c u) = Q (u i) f
    rcases Nat.lt_succ_iff_lt_or_eq.1 hi with h | rfl
    --> h : i < n
    · simp [hr _ (hu i hi), hd i h, hc i h]
    --> ih : ∀ {f : Space → ℝ}, (∀ i_1 < i, D (u i_1)) → D f → ∃ c, ∀ i_1 < i, Q (u i_1) (lc i c u) = Q (u i_1) f
    --> hu : ∀ i_1 < i + 1, D (u i_1);  hu' : ∀ i_1 < i, D (u i_1);  hn : D (u i)
    --> hc : ∀ i_1 < i, Q (u i_1) (lc i c u) = Q (u i_1) f
    --> hd : ∀ i_1 < i, Q (u i_1) (lc i d u) = Q (u i_1) (u i);  dc : D (lc i c u);  dd : D (lc i d u)
    --> hr : ∀ (v : Space → ℝ), D v → Q v r = Q v (u i) - Q v (lc i d u)
    --> hs : ∀ (v : Space → ℝ), D v → Q v s = Q v f - Q v (lc i c u);  e1 : Q r r = Q (u i) r
    --> e2 : Q r s = Q (u i) s;  hi : i < i + 1
    --> this : lc (i + 1) (fun i_1 => if i_1 < i then c i_1 - t * d i_1 else t) u = fun x => t * r x + lc i c u x
    --> ⊢ t * Q (u i) r + Q (u i) (lc i c u) = Q (u i) f
    · rw [← e1, ht, e2, hs _ hn]; /-> ⊢ Q (u i) f - Q (u i) (lc i c u) + Q (u i) (lc i c u) = Q (u i) f -/ ring
end Bil

theorem mkBil (s : ∀ f g, Q f g = Q g f)
    (l : ∀ (t : ℝ) (f g h : Fn), Rapid f → Rapid g → Rapid h → Q (fun x => t * f x + g x) h = t * Q f h + Q g h) : Bil Rapid Q :=
  ⟨.zero, fun t _ _ hf hg => (hf.const_mul t).add hg, s, l⟩

/-- `F` is integrable with integral `q`. -/
def Rep {X : Type*} [MeasureSpace X] (F : X → ℝ) (q : ℝ) : Prop := Integrable F ∧ ∫ x, F x = q
namespace Rep
variable {X : Type*} [MeasureSpace X] {F G : X → ℝ} {a b : ℝ}
theorem of (h : Integrable F) : Rep F (∫ x, F x) := ⟨h, rfl⟩
theorem add (h : Rep F a) (k : Rep G b) : Rep (fun x => F x + G x) (a + b) := ⟨h.1.add k.1, by rw [integral_add h.1 k.1, h.2, k.2]⟩
theorem sub (h : Rep F a) (k : Rep G b) : Rep (fun x => F x - G x) (a - b) := ⟨h.1.sub k.1, by rw [integral_sub h.1 k.1, h.2, k.2]⟩
theorem mul (h : Rep F a) (c : ℝ) : Rep (fun x => c * F x) (c * a) := ⟨h.1.const_mul c, by rw [integral_const_mul, h.2]⟩
theorem sum {s : Finset ι} {F : ι → X → ℝ} {a : ι → ℝ} (h : ∀ i ∈ s, Rep (F i) (a i)) :
    Rep (fun x => ∑ i ∈ s, F i x) (∑ i ∈ s, a i) :=
  ⟨integrable_finsetSum _ fun i hi => (h i hi).1, by
    rw [integral_finsetSum _ fun i hi => (h i hi).1]; exact sum_congr rfl fun i hi => (h i hi).2⟩
theorem sumr {F : ℕ → X → ℝ} {a : ℕ → ℝ} (h : ∀ i < n, Rep (F i) (a i)) :
    Rep (fun x => ∑ i ∈ range n, F i x) (∑ i ∈ range n, a i) := sum fun i hi => h i (mem_range.1 hi)
theorem lea (h : Rep F a) (k : Rep G b) (l : ∀ᵐ x, F x ≤ G x) : a ≤ b := h.2 ▸ k.2 ▸ integral_mono_ae h.1 k.1 l
theorem le (h : Rep F a) (k : Rep G b) (l : ∀ x, F x ≤ G x) : a ≤ b := h.lea k (.of_forall l)
theorem eq (h : Rep F a) (k : Rep G b) (l : ∀ x, F x = G x) : a = b := by rw [← h.2, ← k.2, funext l]
theorem congr (h : Rep F a) (l : ∀ x, G x = F x) : Rep G a := by rwa [funext l]
theorem val (h : Rep F a) (l : ∀ x, G x = F x) : ∫ x, G x = a := (h.congr l).2
theorem nonneg (h : Rep F a) (l : ∀ x, 0 ≤ F x) : 0 ≤ a := h.2 ▸ integral_nonneg l
end Rep

theorem rip (hf : Rapid f) (hg : Rapid g) : Rep (fun x => f x * g x) (ip f g) := .of (hf.mul_slow hg.slow).integrable
theorem rpf {V : Fn} (hV : Weight V) (hf : Rapid f) (hg : Rapid g) : Rep (fun x => V x * (f x * g x)) (pf V f g) :=
  .of (hV.mul_rapid (hf.mul_slow hg.slow)).integrable
theorem rkf (hK : Weight K) (hf : Rapid f) (hg : Rapid g) : Rep (fun p : Space × Space => K p * (f p.1 * g p.2)) (kf K f g) :=
  .of (hK.mul_rapid (hf.tensor hg)).integrable
theorem rtens {a b : ℝ} (hf : Rep f a) (hg : Rep g b) : Rep (fun p : Space × Space => f p.1 * g p.2) (a * b) :=
  ⟨hf.1.mul_prod hg.1, by rw [← hf.2, ← hg.2]; exact integral_prod_mul f g⟩
theorem kf_swap (K) (f g : Fn) : kf K f g = kf (fun p => K p.swap) g f := by
  unfold kf
  --> ⊢ ∫ (p : Space × Space), K p * (f p.1 * g p.2) = ∫ (p : Space × Space), (fun p => K p.swap) p * (g p.1 * f p.2)
  rw [Measure.volume_eq_prod, ← integral_prod_swap]
  --> ⊢ ∫ (z : Space × Space), K z.swap * (f z.swap.1 * g z.swap.2) ∂volume.prod volume = ∫ (p : Space × Space), … ∂volume.prod volume
  simp [mul_comm]
theorem bip : Bil Rapid ip := mkBil (fun f g => by simp [ip, mul_comm]) fun t f g h hf hg hh =>
  (((rip hf hh).mul t).add (rip hg hh)).val fun x => by ring
theorem bpf {V : Fn} (hV : Weight V) : Bil Rapid (pf V) := mkBil (fun f g => by simp [pf, mul_comm]) fun t f g h hf hg hh =>
  (((rpf hV hf hh).mul t).add (rpf hV hg hh)).val fun x => by ring
theorem wD : Weight fun p : Space × Space => ‖p.1 - p.2‖⁻¹ := Weight.inv_norm Onto.fst_sub_snd
theorem bD : Bil Rapid Df := mkBil (fun f g => by rw [Df, kf_swap]; simp [Df, norm_sub_rev]) fun t f g h hf hg hh =>
  (((rkf wD hf hh).mul t).add (rkf wD hg hh)).val fun x => by ring
theorem bT : Bil Trial Tf := ⟨bip.trial.zero, bip.trial.cl, fun _ _ => form₁_comm, fun t f g h hf hg hh => by
  --> ⊢ Tf (fun x => t * f x + g x) h = t * Tf f h + Tf g h
  unfold Tf; /-> ⊢ form₁ (fun x => 0) (fun x => t * f x + g x) h = t * form₁ (fun x => 0) f h + form₁ (fun x => 0) g h -/ rw [form₁_add (.const 0) (hf.const_mul t) hg hh, form₁_const_mul]⟩
theorem ip_nonneg (f : Fn) : 0 ≤ ip f f := integral_nonneg fun _ => mul_self_nonneg _
theorem Tf_self (f : Fn) : Tf f f = (∫ x, gradSq f x) / 2 := by
  simp [Tf, form₁, gradSq, ← integral_div, sum_div, sq]
theorem Tf_nonneg (f : Fn) : 0 ≤ Tf f f := by rw [Tf_self]; unfold gradSq; positivity
theorem Df_eq (hf : Rapid f) (hg : Rapid g) : Df f g = ∫ x, ∫ y, f x * g y / ‖x - y‖ := by
  rw [← integral_prod _ (Electrostatics.integrable hf hg)]; simp only [Df, kf, div_eq_inv_mul]; /-> ⊢ ∫ (p : Space × Space), ‖p.1 - p.2‖⁻¹ * (f p.1 * g p.2) = ∫ (z : Space × Space), ‖z.1 - z.2‖⁻¹ * (f z.1 * g z.2) ∂volume.prod volume -/ rfl
theorem Df_nonneg (hf : Rapid f) : 0 ≤ Df f f := by
  rw [Df_eq hf hf]; /-> ⊢ 0 ≤ ∫ (x : Space) (y : Space), f x * f y / ‖x - y‖ -/ exact coulomb_self_nonneg hf.integrable (Electrostatics.integrable hf hf)
theorem hardyT (hf : Trial f) (R : Space) : pf (fun x => 1 / ‖x - R‖ ^ 2) f f ≤ 8 * Tf f f := by
  obtain ⟨F, hF⟩ := hf.exists_approximates
  have := le_of_tendsto_of_tendsto' (hF.value.sq.integral_mul (V := fun x => 1 / ‖x - R‖ ^ 2) (by fun_prop))
    (hF.gradSq.integral.const_mul 4) fun n => hardy (hF.test n) R
  simp only [Tf_self, pf, ← sq]; linarith
theorem nsq (x : Space) : ‖x‖ ^ 2 = x 0 ^ 2 + x 1 ^ 2 + x 2 ^ 2 := by
  simp [EuclideanSpace.norm_sq_eq, Fin.sum_univ_three]
theorem inn (x y : Space) : inner ℝ x y = x 0 * y 0 + x 1 * y 1 + x 2 * y 2 := by
  simp [PiLp.inner_apply, Fin.sum_univ_three, mul_comm]
theorem sumc {a b : ℕ → ℝ} (h : ∀ i < n, a i = b i) : ∑ i ∈ range n, a i = ∑ i ∈ range n, b i :=
  sum_congr rfl fun i hi => h i (mem_range.1 hi)
theorem suml {a b : ℕ → ℝ} (h : ∀ i < n, a i ≤ b i) : ∑ i ∈ range n, a i ≤ ∑ i ∈ range n, b i :=
  sum_le_sum fun i hi => h i (mem_range.1 hi)
theorem rng {p : ℕ → Prop} (h : ∀ i < n, p i) : ∀ i ∈ range n, p i := fun i hi => h i (mem_range.1 hi)
theorem quad_eq (n : ℕ) (M : ℕ → ℕ → ℝ) (x : ℕ → ℝ) : quad n M x = ∑ i ∈ range n, x i * ∑ j ∈ range n, M i j * x j := by
  simp only [quad, mul_sum, mul_assoc]
end HF
end
end

-- Module Four
section
noncomputable section
namespace HF
open QM Real Finset Filter Topology
variable {f g : Fn} {t : ℝ}
theorem srm (h : Slow f) (k : Rapid g) : Rapid fun x => f x * g x := k.slow_mul h
theorem ttm (h : Tempered f) (k : Trial g) : Trial fun x => f x * g x := by fun_prop
def fc (f : Fn) (p : Space) : ℝ := ∫ x, cos (2 * inner ℝ p x) * f x
def fs (f : Fn) (p : Space) : ℝ := ∫ x, sin (2 * inner ℝ p x) * f x
def sp (f g : Fn) (p : Space) : ℝ := (fc f p * fc g p + fs f p * fs g p) / π ^ 3
def HG (t : ℝ) (f g : Fn) : ℝ := ∫ p : Space, exp (-t * ‖p‖ ^ 2) * sp f g p
def hk (t : ℝ) (z : Space) : ℝ := exp (-t⁻¹ * ‖z‖ ^ 2) / √(π * t) ^ 3
theorem rfc (hf : Rapid f) (p : Space) : Rep (fun x => cos (2 * inner ℝ p x) * f x) (fc f p) :=
  .of (Rapid.integrable (srm (Tempered.slow (by fun_prop)) hf))
theorem rfs (hf : Rapid f) (p : Space) : Rep (fun x => sin (2 * inner ℝ p x) * f x) (fs f p) :=
  .of (Rapid.integrable (srm (Tempered.slow (by fun_prop)) hf))
theorem bsp (p : Space) : Bil Rapid fun f g => sp f g p := mkBil (fun f g => by simp [sp, mul_comm]) fun t f g h hf hg hh => by
  --> ⊢ sp (fun x => t * f x + g x) h p = t * sp f h p + sp g h p
  have a : fc (fun x => t * f x + g x) p = _ := (((rfc hf p).mul t).add (rfc hg p)).val fun x => by ring
  --> a : fc (fun x => t * f x + g x) p = t * fc f p + fc g p
  have b : fs (fun x => t * f x + g x) p = _ := (((rfs hf p).mul t).add (rfs hg p)).val fun x => by ring
  --> b : fs (fun x => t * f x + g x) p = t * fs f p + fs g p
  simp only [sp, a, b]; /-> ⊢ ((t * fc f p + fc g p) * fc h p + (t * fs f p + fs g p) * fs h p) / π ^ 3 = t * ((fc f p * fc h p + fs f p * fs h p) / π ^ 3) + (fc g p * fc h p + fs g p * fs h p) / π ^ 3 -/ ring
theorem sp_nonneg (f : Fn) (p) : 0 ≤ sp f f p := by simp only [sp, ← sq]; /-> ⊢ 0 ≤ (fc f p ^ 2 + fs f p ^ 2) / π ^ 3 -/ positivity
theorem rsp (hf : Rapid f) (hg : Rapid g) (p : Space) :
    Rep (fun q : Space × Space => cos (2 * inner ℝ p (q.1 - q.2)) * ((π ^ 3)⁻¹ * (f q.1 * g q.2))) (sp f g p) := by
  rw [sp, div_eq_inv_mul]
  --> ⊢ Rep … ((π ^ 3)⁻¹ * (fc f p * fc g p + fs f p * fs g p))
  refine (((rtens (rfc hf p) (rfc hg p)).add (rtens (rfs hf p) (rfs hg p))).mul _).congr fun q => ?_
  --> q : Space × Space
  --> ⊢ … = (π ^ 3)⁻¹ * (cos (2 * inner ℝ p q.1) * f q.1 * (cos (2 * inner ℝ p q.2) * g q.2) + sin (2 * inner ℝ p q.1) * f q.1 * (sin (2 * inner ℝ p q.2) * g q.2))
  rw [inner_sub_right, mul_sub, cos_sub]; /-> ⊢ (cos (2 * inner ℝ p q.1) * cos (2 * inner ℝ p q.2) + sin (2 * inner ℝ p q.1) * sin (2 * inner ℝ p q.2)) * ((π ^ 3)⁻¹ * (f q.1 * g q.2)) = … -/ ring
theorem sp_slow (hf : Rapid f) (hg : Rapid g) : Slow (sp f g) := by
  have I := ((hf.tensor hg).const_mul (π ^ 3)⁻¹).integrable
  --> I : Integrable (fun x => (π ^ 3)⁻¹ * (f x.1 * g x.2)) volume
  have b (p : Space) (q : Space × Space) : ‖cos (2 * inner ℝ p (q.1 - q.2)) * ((π ^ 3)⁻¹ * (f q.1 * g q.2))‖ ≤ ‖(π ^ 3)⁻¹ * (f q.1 * g q.2)‖ := by
    rw [norm_mul]; /-> ⊢ ‖cos (2 * inner ℝ p (q.1 - q.2))‖ * ‖(π ^ 3)⁻¹ * (f q.1 * g q.2)‖ ≤ ‖(π ^ 3)⁻¹ * (f q.1 * g q.2)‖ -/ exact mul_le_of_le_one_left (norm_nonneg _) (abs_cos_le_one _)
  rw [← funext fun p => (rsp hf hg p).2]
  --> ⊢ Slow fun p => ∫ (x : Space × Space), (fun q => cos (2 * inner ℝ p (q.1 - q.2)) * ((π ^ 3)⁻¹ * (f q.1 * g q.2))) x
  exact .of_bounded (continuous_of_dominated (fun p => (rsp hf hg p).1.1) (fun p => .of_forall (b p)) I.norm (.of_forall fun q => by fun_prop)).measurable
    _ fun p => norm_integral_le_of_norm_le I.norm (.of_forall (b p))
theorem gauss_trial (ht : 0 < t) : Trial fun p : Space => exp (-t * ‖p‖ ^ 2) := Trial.gaussian Proper.id ht
theorem rpow32 {x : ℝ} (h : 0 ≤ x) : x ^ (3 / 2 : ℝ) = √x ^ 3 := by
  rw [sqrt_eq_rpow, ← rpow_natCast, ← rpow_mul h]; norm_num
theorem gauss_cexp (ht : 0 < t) (z : Space) :
    ∫ p : Space, Complex.exp (-t * ‖p‖ ^ 2 + 2 * Complex.I * inner ℝ z p) = (π ^ 3 * hk t z : ℝ) := by
  rw [GaussianFourier.integral_cexp_neg_mul_sq_norm_add (by simpa using ht)]
  --> ⊢ (↑π / ↑t) ^ (↑(Module.finrank ℝ Space) / 2) * Complex.exp ((2 * Complex.I) ^ 2 * ↑‖z‖ ^ 2 / (4 * ↑t)) = ↑(π ^ 3 * hk t z)
  have : π ^ 3 * hk t z = (π / t) ^ (3 / 2 : ℝ) * exp (-t⁻¹ * ‖z‖ ^ 2) := by
    rw [rpow32 (by positivity), hk, sqrt_div pi_pos.le, sqrt_mul pi_pos.le]
    --> ⊢ π ^ 3 * (rexp (-t⁻¹ * ‖z‖ ^ 2) / (√π * √t) ^ 3) = (√π / √t) ^ 3 * rexp (-t⁻¹ * ‖z‖ ^ 2)
    nth_rw 1 [← sq_sqrt pi_pos.le]; /-> ⊢ (√π ^ 2) ^ 3 * (rexp (-t⁻¹ * ‖z‖ ^ 2) / (√π * √t) ^ 3) = (√π / √t) ^ 3 * rexp (-t⁻¹ * ‖z‖ ^ 2) -/ field_simp
  rw [this, Complex.ofReal_mul, Complex.ofReal_cpow (by positivity)]
  --> ⊢ … = ↑(π / t) ^ ↑(3 / 2) * ↑(rexp (-t⁻¹ * ‖z‖ ^ 2))
  simp [mul_pow]; left; congr 1; field_simp; /-> ⊢ -(2 ^ 2 * ↑‖z‖ ^ 2 / ↑t) = -(↑‖z‖ ^ 2 * 4 / ↑t) -/ ring
theorem gauss_cos (ht : 0 < t) (z : Space) : ∫ p : Space, exp (-t * ‖p‖ ^ 2) * cos (2 * inner ℝ p z) = π ^ 3 * hk t z := by
  have := integral_re (GaussianFourier.integrable_cexp_neg_mul_sq_norm_add (b := t) (by simpa using ht) (2 * Complex.I) z)
  --> this : ∫ (x : Space), RCLike.re (Complex.exp (-↑t * ↑‖x‖ ^ 2 + 2 * Complex.I * ↑(inner ℝ z x))) = RCLike.re (∫ (x : Space), Complex.exp (-↑t * ↑‖x‖ ^ 2 + 2 * Complex.I * ↑(inner ℝ z x)))
  rw [gauss_cexp ht] at this
  --> this : … = RCLike.re ↑(π ^ 3 * hk t z)
  refine Eq.trans ?_ this
  --> ⊢ … = ∫ (x : Space), RCLike.re (Complex.exp (-↑t * ↑‖x‖ ^ 2 + 2 * Complex.I * ↑(inner ℝ z x)))
  simp [Complex.exp_re, ← Complex.ofReal_pow, real_inner_comm]
theorem HG_eq (ht : 0 < t) (hf : Rapid f) (hg : Rapid g) : HG t f g = kf (fun q => hk t (q.1 - q.2)) f g := by
  simp only [HG, ← fun p => (rsp hf hg p).2, ← integral_const_mul]
  --> ⊢ ∫ (p : Space) (a : Space × Space), rexp (-t * ‖p‖ ^ 2) * (cos (2 * inner ℝ p (a.1 - a.2)) * ((π ^ 3)⁻¹ * (f a.1 * g a.2))) = kf (fun q => hk t (q.1 - q.2)) f g
  rw [integral_integral_swap]
  --> ⊢ ∫ (y : Space × Space) (x : Space), rexp (-t * ‖x‖ ^ 2) * (cos (2 * inner ℝ x (y.1 - y.2)) * ((π ^ 3)⁻¹ * (f y.1 * g y.2))) = kf (fun q => hk t (q.1 - q.2)) f g
  · refine integral_congr_ae (.of_forall fun q => ?_)
    --> q : Space × Space
    --> ⊢ (fun y => ∫ (x : Space), …) q = (fun p => (fun q => hk t (q.1 - q.2)) p * (f p.1 * g p.2)) q
    simp only [← mul_assoc (rexp _), integral_mul_const, gauss_cos ht]; /-> ⊢ π ^ 3 * hk t (q.1 - q.2) * ((π ^ 3)⁻¹ * (f q.1 * g q.2)) = hk t (q.1 - q.2) * (f q.1 * g q.2) -/ field_simp
  --> ⊢ Integrable (Function.uncurry fun p a => …) (volume.prod volume)
  · refine (((gauss_trial ht).integrable.mul_prod ((hf.tensor hg).const_mul (π ^ 3)⁻¹).integrable).mul_bdd
      (g := fun z => cos (2 * inner ℝ z.1 (z.2.1 - z.2.2))) (Continuous.aestronglyMeasurable (by fun_prop)) (.of_forall fun _ => abs_cos_le_one _)).congr (.of_forall fun z => ?_)
    --> z : Space × Space × Space
    --> ⊢ (fun x => rexp (-t * ‖x.1‖ ^ 2) * ((π ^ 3)⁻¹ * (f x.2.1 * g x.2.2)) * cos (2 * inner ℝ x.1 (x.2.1 - x.2.2))) z = Function.uncurry (fun p a => …) z
    simp only [Function.uncurry]; /-> ⊢ rexp (-t * ‖z.1‖ ^ 2) * ((π ^ 3)⁻¹ * (f z.2.1 * g z.2.2)) * cos (2 * inner ℝ z.1 (z.2.1 - z.2.2)) = rexp (-t * ‖z.1‖ ^ 2) * (cos (2 * inner ℝ z.1 (z.2.1 - z.2.2)) * ((π ^ 3)⁻¹ * (f z.2.1 * g z.2.2))) -/ ring
theorem hk_trial (ht : 0 < t) : Trial (hk t) := (gauss_trial (inv_pos.2 ht)).div_const _
theorem hk_nonneg (t z) : 0 ≤ hk t z := by unfold hk; /-> ⊢ 0 ≤ rexp (-t⁻¹ * ‖z‖ ^ 2) / √(π * t) ^ 3 -/ positivity
theorem hk_slow (ht : 0 < t) : Slow fun q : Space × Space => hk t (q.1 - q.2) :=
  ((Tempered.gaussian (A := fun q : Space × Space => q.1 - q.2) (by fun_prop) (inv_pos.2 ht).le).div_const _).slow
theorem gauss_int (ht : 0 < t) : ∫ z : Space, exp (-t * ‖z‖ ^ 2) = √(π / t) ^ 3 := by
  rw [GaussianFourier.integral_rexp_neg_mul_sq_norm ht, ← rpow32 (by positivity)]; simp
theorem HG_lim (hf : Rapid f) : Tendsto (fun t => HG t f f) (𝓝[>] 0) (𝓝 (ip f f)) := by
  let F := hf.memLp.toLp f
  let a (z : Space) : ℝ := inner ℝ F (DomAddAct.mk z +ᵥ F)
  have : Fact ((2 : ENNReal) ≠ ⊤) := ⟨by simp⟩
  have ca : Continuous a := continuous_const.inner (DomAddAct.continuous_mk.vadd continuous_const)
  have ea (z) : a z = ∫ y, f (z + y) * f y := by
    simp only [a, F, DomAddAct.mk_vadd_toLp, L2.inner_def]
    --> ⊢ ∫ (a : Space), inner ℝ (↑↑(MemLp.toLp f ⋯) a) (↑↑(MemLp.toLp (fun x => f (z +ᵥ x)) ⋯) a) = ∫ (y : Space), f (z + y) * f y
    refine integral_congr_ae ?_
    --> ⊢ (fun a => …) =ᵐ[volume] fun y => f (z + y) * f y
    filter_upwards [hf.memLp.coeFn_toLp, (hf.memLp.comp_measurePreserving (measurePreserving_vadd z volume)).coeFn_toLp] with y h1 h2
    --> y : Space;  h1 : ↑↑(MemLp.toLp f ⋯) y = f y
    --> h2 : ↑↑(MemLp.toLp (f ∘ fun x => z +ᵥ x) ⋯) y = (f ∘ fun x => z +ᵥ x) y
    --> ⊢ inner ℝ (↑↑(MemLp.toLp f ⋯) y) (↑↑(MemLp.toLp (fun x => f (z +ᵥ x)) ⋯) y) = f (z + y) * f y
    exact congr($h2 * $h1)
  have ba (z) : ‖a z‖ ≤ ‖F‖ * ‖F‖ := (norm_inner_le_norm _ _).trans (by simp)
  have e (t) (ht : 0 < t) : ∫ z, hk 1 z * a (√t • z) = HG t f f := by
    have m := measurePreserving_add_prod (volume : Measure Space) (volume : Measure Space)
    --> m : MeasurePreserving (fun z => (z.1 + z.2, z.2)) (volume.prod volume) (volume.prod volume)
    have I := (rkf (hk_slow ht).weight hf hf).1
    --> I : Integrable (fun p => hk t (p.1 - p.2) * (f p.1 * f p.2)) volume
    rw [HG_eq ht hf hf, kf, Measure.volume_eq_prod, ← m.map_eq, integral_map m.measurable.aemeasurable (by rw [m.map_eq]; /-> ⊢ AEStronglyMeasurable (fun p => hk t (p.1 - p.2) * (f p.1 * f p.2)) (volume.prod volume) -/ exact I.1),
      integral_prod _ (by exact m.integrable_comp_of_integrable I)]
    --> ⊢ ∫ (z : Space), hk 1 z * a (√t • z) = ∫ (x : Space) (y : Space), hk t (((x, y).1 + (x, y).2, (x, y).2).1 - ((x, y).1 + (x, y).2, (x, y).2).2) * (f ((x, y).1 + (x, y).2, (x, y).2).1 * f ((x, y).1 + (x, y).2, (x, y).2).2)
    simp only [add_sub_cancel_right, integral_const_mul, ← ea]
    --> ⊢ ∫ (z : Space), hk 1 z * a (√t • z) = ∫ (x : Space), hk t x * a x
    have := Measure.integral_comp_smul_of_nonneg volume (fun z => hk t z * a z) √t (hR := sqrt_nonneg t)
    --> this : ∫ (x : Space), hk t (√t • x) * a (√t • x) = (√t ^ Module.finrank ℝ Space)⁻¹ • ∫ (x : Space), hk t x * a x
    rw [finrank_euclideanSpace_fin, smul_eq_mul, eq_inv_mul_iff_mul_eq₀ (by positivity)] at this
    --> this : √t ^ 3 * ∫ (x : Space), hk t (√t • x) * a (√t • x) = ∫ (x : Space), hk t x * a x
    rw [← this, ← integral_const_mul]
    --> ⊢ ∫ (z : Space), hk 1 z * a (√t • z) = ∫ (a_1 : Space), √t ^ 3 * (hk t (√t • a_1) * a (√t • a_1))
    congr 1; ext z
    --> z : Space  ⊢ hk 1 z * a (√t • z) = √t ^ 3 * (hk t (√t • z) * a (√t • z))
    simp only [hk, norm_smul, mul_pow, norm_eq_abs, sq_abs, sq_sqrt ht.le, sqrt_mul pi_pos.le, sqrt_one]
    --> ⊢ rexp (-1⁻¹ * ‖z‖ ^ 2) / (√π ^ 3 * 1 ^ 3) * a (√t • z) = √t ^ 3 * (rexp (-t⁻¹ * (t * ‖z‖ ^ 2)) / (√π ^ 3 * √t ^ 3) * a (√t • z))
    field_simp
  have c : Continuous fun t : ℝ => ∫ z, hk 1 z * a (√t • z) := by
    have := (hk_trial one_pos).continuous
    --> this : Continuous (hk 1)
    exact continuous_of_dominated (fun t => Continuous.aestronglyMeasurable (by fun_prop))
      (fun t => .of_forall fun z => by rw [norm_mul]; /-> t : ℝ;  z : Space  ⊢ ‖hk 1 z‖ * ‖a (√t • z)‖ ≤ ‖hk 1 z‖ * ?m.563 -/ exact mul_le_mul_of_nonneg_left (ba _) (norm_nonneg _))
      ((hk_trial one_pos).integrable.norm.mul_const _) (.of_forall fun z => by fun_prop)
  refine ((c.tendsto' 0 _ ?_).mono_left nhdsWithin_le_nhds).congr' (eventually_nhdsWithin_of_forall e)
  --> ⊢ ∫ (z : Space), hk 1 z * a (√0 • z) = ip f f
  simp only [sqrt_zero, zero_smul, integral_mul_const, hk, integral_div, inv_one, gauss_int one_pos, ea, zero_add, ip]
  --> ⊢ √(π / 1) ^ 3 / √(π * 1) ^ 3 * ∫ (y : Space), f y * f y = ∫ (y : Space), f y * f y
  field_simp
theorem polar {D : Fn → Prop} {Q : Fn → Fn → ℝ} (B : Bil D Q) (hD : ∀ f, D f → Rapid f) {w : Fn}
    (h : ∀ f, D f → Rep (fun p => w p * sp f f p) (Q f f)) (hf : D f) (hg : D g) : Rep (fun p => w p * sp f g p) (Q f g) := by
  convert (((h _ (B.dadd hf hg)).sub (h f hf)).sub (h g hg)).mul (1 / 2) using 2 with p
  --> p : Space
  --> ⊢ w p * sp f g p = 1 / 2 * (w p * sp (fun x => f x + g x) (fun x => f x + g x) p - w p * sp f f p - w p * sp g g p)
  · rw [(bsp p).sq1 (hD _ hf) (hD _ hg)]; /-> ⊢ w p * sp f g p = 1 / 2 * (w p * (sp f f p + 2 * sp f g p + sp g g p) - w p * sp f f p - w p * sp g g p) -/ ring
  --> ⊢ Q f g = 1 / 2 * ((Q (fun x => f x + g x) fun x => f x + g x) - Q f f - Q g g)
  · rw [B.sq1 hf hg]; /-> ⊢ Q f g = 1 / 2 * (Q f f + 2 * Q f g + Q g g - Q f f - Q g g) -/ ring
theorem Fip (hf : Rapid f) (hg : Rapid g) : Rep (fun p => sp f g p) (ip f g) := by
  refine (polar bip (fun _ h => h) (w := fun _ => 1) (fun f hf => ?_) hf hg).congr (by simp)
  --> hf✝ : Rapid f✝  ⊢ Rep (fun p => 1 * sp f f p) (ip f f)
  simp only [one_mul]
  --> ⊢ Rep (fun p => sp f f p) (ip f f)
  have t0 : Tendsto (fun n : ℕ => 1 / ((n : ℝ) + 1)) atTop (𝓝 0) := tendsto_one_div_add_atTop_nhds_zero_nat
  have l := (HG_lim hf).comp (tendsto_nhdsWithin_iff.2 ⟨t0, .of_forall fun n => Set.mem_Ioi.2 (by positivity)⟩)
  --> l : Tendsto ((fun t => HG t f f) ∘ fun n => 1 / (↑n + 1)) atTop (𝓝 (ip f f))
  let G (n : ℕ) (p : Space) := exp (-(1 / ((n : ℝ) + 1)) * ‖p‖ ^ 2) * sp f f p
  have I (n) : Integrable (G n) := ((gauss_trial (by positivity)).rapid.mul_slow (sp_slow hf hf)).integrable
  have nn (n p) : 0 ≤ G n p := mul_nonneg (exp_nonneg _) (sp_nonneg _ _)
  have pt (p) : Tendsto (G · p) atTop (𝓝 (sp f f p)) := by
    simpa [G] using (t0.neg.mul_const (‖p‖ ^ 2)).rexp.mul_const (sp f f p)
  have J : Integrable (sp f f) := by
    refine ⟨(sp_slow hf hf).aestronglyMeasurable, ?_⟩
    --> ⊢ HasFiniteIntegral (sp f f) volume
    simp only [HasFiniteIntegral, ← fun p => (pt p).enorm.liminf_eq]
    --> ⊢ ∫⁻ (a : Space), liminf (fun x => ‖G x a‖ₑ) atTop < ⊤
    refine (lintegral_liminf_le' fun n => (I n).1.enorm).trans_lt (lt_top_iff_ne_top.2 ?_)
    --> ⊢ liminf (fun i => ∫⁻ (a : Space), ‖G i a‖ₑ) atTop ≠ ⊤
    have this (n) : ∫⁻ p, ‖G n p‖ₑ = ENNReal.ofReal (∫ p, G n p) := by
      rw [← ofReal_integral_norm_eq_lintegral_enorm (I n)]; /-> ⊢ ENNReal.ofReal (∫ (x : Space), ‖G n x‖) = ENNReal.ofReal (∫ (p : Space), G n p) -/ simp only [norm_of_nonneg (nn _ _)]
    simp only [this]
    --> ⊢ liminf (fun i => ENNReal.ofReal (∫ (p : Space), G i p)) atTop ≠ ⊤
    exact (ENNReal.tendsto_ofReal l).liminf_eq.trans_ne (by simp)
  refine ⟨J, tendsto_nhds_unique (tendsto_integral_of_dominated_convergence _ (fun n => (I n).1) J (fun n => .of_forall fun p => ?_) (.of_forall pt)) l⟩
  --> n : ℕ;  p : Space  ⊢ ‖G n p‖ ≤ sp f f p
  rw [norm_of_nonneg (nn _ _)]
  --> ⊢ G n p ≤ sp f f p
  exact mul_le_of_le_one_left (sp_nonneg _ _) (exp_le_one_iff.2 (by rw [neg_mul, neg_nonpos]; /-> ⊢ 0 ≤ 1 / (↑n + 1) * ‖p‖ ^ 2 -/ positivity))
theorem exp_le1 (ht : 0 ≤ t) (r : ℝ) : exp (-t * r ^ 2) ≤ 1 := exp_le_one_iff.2 (by rw [neg_mul, neg_nonpos]; positivity)
theorem FHG (ht : 0 ≤ t) (hf : Rapid f) (hg : Rapid g) : Rep (fun p => exp (-t * ‖p‖ ^ 2) * sp f g p) (HG t f g) :=
  .of ((Fip hf hg).1.bdd_mul (c := 1) (Continuous.aestronglyMeasurable (by fun_prop)) (.of_forall fun p => by
    --> ⊢ ‖rexp (-t * ‖p‖ ^ 2)‖ ≤ 1
    rw [norm_of_nonneg (exp_nonneg _)]; /-> ⊢ rexp (-t * ‖p‖ ^ 2) ≤ 1 -/ exact exp_le1 ht _))
theorem HG_zero (hf : Rapid f) (hg : Rapid g) : HG 0 f g = ip f g := (Fip hf hg).val (by simp)
theorem HG_symm (t f g) : HG t f g = HG t g f := by simp only [HG, fun p => (bsp p).symm f g]
theorem bHG (ht : 0 ≤ t) : Bil Rapid (HG t) := mkBil (HG_symm t) fun s f g h hf hg hh =>
  (((FHG ht hf hh).mul s).add (FHG ht hg hh)).val fun p => by rw [(bsp p).lin s f g h hf hg hh]; /-> ⊢ rexp (-t * ‖p‖ ^ 2) * (s * sp f h p + sp g h p) = s * (rexp (-t * ‖p‖ ^ 2) * sp f h p) + rexp (-t * ‖p‖ ^ 2) * sp g h p -/ ring
theorem HG_nonneg (t f) : 0 ≤ HG t f f := integral_nonneg fun _ => mul_nonneg (exp_nonneg _) (sp_nonneg _ _)
theorem HG_le (ht : 0 ≤ t) (hf : Rapid f) : HG t f f ≤ ip f f :=
  (FHG ht hf hf).le (Fip hf hf) fun _ => mul_le_of_le_one_left (sp_nonneg _ _) (exp_le1 ht _)
theorem FT (hf : Trial f) (hg : Trial g) : Rep (fun p => 2 * ‖p‖ ^ 2 * sp f g p) (Tf f g) := by
  refine polar bT (fun _ h => h.rapid) (fun f hf => ?_) hf hg
  --> hf✝ : Trial f✝  ⊢ Rep (fun p => 2 * ‖p‖ ^ 2 * sp f f p) (Tf f f)
  have R (k) := Rapid.pd hf (unit k)
  --> R : ∀ (k : Fin 3), Rapid (pd (unit k) f)
  have : Tf f f = ∑ k, 1 / 2 * ip (pd (unit k) f) (pd (unit k) f) :=
    (Rep.sum fun k _ => (rip (R k) (R k)).mul _).val (by simp [div_eq_inv_mul])
  rw [this]
  --> ⊢ Rep (fun p => 2 * ‖p‖ ^ 2 * sp f f p) (∑ k, 1 / 2 * ip (pd (unit k) f) (pd (unit k) f))
  refine (Rep.sum fun k _ => (Fip (R k) (R k)).mul _).congr fun p => ?_
  --> p : Space  ⊢ 2 * ‖p‖ ^ 2 * sp f f p = ∑ i, 1 / 2 * sp (pd (unit i) f) (pd (unit i) f) p
  have d (k) (x : Space) : HasDerivAt (fun t : ℝ => 2 * inner ℝ p (x + t • unit k)) (2 * p k) 0 := by
    simpa [inner_add_right, inner_smul_right, unit, EuclideanSpace.inner_single_right] using
      (((hasDerivAt_id (0 : ℝ)).mul_const (p k)).const_add (inner ℝ p x)).const_mul 2
  have di (x : Space) : DifferentiableAt ℝ (fun x : Space => 2 * inner ℝ p x) x := ((innerSL ℝ p).differentiableAt).const_mul 2
  have a (k) : fc (pd (unit k) f) p = 2 * p k * fs f p := by
    rw [fc, by_parts (by fun_prop) hf, ← integral_neg]
    --> ⊢ ∫ (a : Space), -(pd (unit k) (fun x => cos (2 * inner ℝ p x)) a * f a) = 2 * p.ofLp k * fs f p
    refine ((rfs hf.rapid p).mul _).val fun x => ?_
    --> x : Space
    --> ⊢ -(pd (unit k) (fun x => cos (2 * inner ℝ p x)) x * f x) = 2 * p.ofLp k * (sin (2 * inner ℝ p x) * f x)
    rw [pd_of_line (di x).cos (d k x).cos]; simp; /-> ⊢ sin (2 * inner ℝ p x) * (2 * p.ofLp k) * f x = 2 * p.ofLp k * (sin (2 * inner ℝ p x) * f x) -/ ring
  have b (k) : fs (pd (unit k) f) p = -2 * p k * fc f p := by
    rw [fs, by_parts (by fun_prop) hf, ← integral_neg]
    --> ⊢ ∫ (a : Space), -(pd (unit k) (fun x => sin (2 * inner ℝ p x)) a * f a) = -2 * p.ofLp k * fc f p
    refine ((rfc hf.rapid p).mul _).val fun x => ?_
    --> x : Space
    --> ⊢ -(pd (unit k) (fun x => sin (2 * inner ℝ p x)) x * f x) = -2 * p.ofLp k * (cos (2 * inner ℝ p x) * f x)
    rw [pd_of_line (di x).sin (d k x).sin]; simp; /-> ⊢ cos (2 * inner ℝ p x) * (2 * p.ofLp k) * f x = 2 * p.ofLp k * (cos (2 * inner ℝ p x) * f x) -/ ring
  simp only [sp, a, b, nsq, Fin.sum_univ_three]; ring
theorem hk_coul {z : Space} (hz : z ≠ 0) : ∫ t in Set.Ioi 0, π * hk t z = ‖z‖⁻¹ := by
  rw [← integral_comp_rpow_Ioi _ (p := -2) (by norm_num), ← one_div, coulomb_eq_integral (norm_nonneg z), ← integral_const_mul]
  --> ⊢ ∫ (x : ℝ) in Set.Ioi 0, (|(-2)| * x ^ (-2 - 1)) • (π * hk (x ^ (-2)) z) = ∫ (a : ℝ) in Set.Ioi 0, 2 / √π * rexp (-a ^ 2 * ‖z‖ ^ 2)
  refine setIntegral_congr_fun measurableSet_Ioi fun s (hs : 0 < s) => ?_
  --> s : ℝ;  hs : 0 < s
  --> ⊢ (|(-2)| * s ^ (-2 - 1)) • (π * hk (s ^ (-2)) z) = 2 / √π * rexp (-s ^ 2 * ‖z‖ ^ 2)
  have e1 : s ^ (-2 : ℝ) = (s ^ 2)⁻¹ := by rw [rpow_neg hs.le]; /-> ⊢ (s ^ 2)⁻¹ = (s ^ 2)⁻¹ -/ simp
  have e2 : s ^ (-2 - 1 : ℝ) = (s ^ 3)⁻¹ := by rw [rpow_sub_one hs.ne', e1]; /-> ⊢ (s ^ 2)⁻¹ / s = (s ^ 3)⁻¹ -/ field_simp
  simp only [e1, e2, hk, inv_inv, sqrt_mul pi_pos.le, sqrt_inv, sqrt_sq hs.le, smul_eq_mul, abs_neg, abs_two]
  --> ⊢ 2 * (s ^ 3)⁻¹ * (π * (rexp (-s ^ 2 * ‖z‖ ^ 2) / (√π * s⁻¹) ^ 3)) = 2 / √π * rexp (-s ^ 2 * ‖z‖ ^ 2)
  field_simp; /-> ⊢ π = √π ^ 2 -/ exact (sq_sqrt pi_pos.le).symm
theorem apart : ∀ᵐ p : Space × Space, p.1 - p.2 ≠ 0 :=
  (Measure.ae_prod_iff_ae_ae (by measurability)).2
    (.of_forall fun x => (volume.ae_ne x).mono fun _ hy => sub_ne_zero.2 hy.symm)
theorem D_heat (hf : Rapid f) (hg : Rapid g) :
    IntegrableOn (fun t => π * HG t f g) (Set.Ioi 0) ∧ ∫ t in Set.Ioi 0, π * HG t f g = Df f g := by
  have mf := hf.measurable; have mg := hg.measurable
  --> mf : Measurable f;  mg : Measurable g
  have I : Integrable (Function.uncurry fun (q : Space × Space) (t : ℝ) => π * hk t (q.1 - q.2) * (f q.1 * g q.2)) (volume.prod (volume.restrict (Set.Ioi 0))) := by
    rw [integrable_prod_iff (Measurable.aestronglyMeasurable (by unfold hk Function.uncurry; /-> ⊢ Measurable fun a => (fun q t => π * (rexp (-t⁻¹ * ‖q.1 - q.2‖ ^ 2) / √(π * t) ^ 3) * (f q.1 * g q.2)) a.1 a.2 -/ fun_prop))]
    --> ⊢ (∀ᵐ (x : Space × Space), Integrable (fun y => Function.uncurry (fun q t => …) (x, y)) (volume.restrict (Set.Ioi 0))) ∧ Integrable (fun x => ∫ (y : ℝ) in Set.Ioi 0, ‖Function.uncurry (fun q t => π * hk t (q.1 - q.2) * (f q.1 * g q.2)) (x, y)‖) volume
    refine ⟨apart.mono fun q hq => ?_, (rkf wD hf hg).1.norm.congr (apart.mono fun q hq => ?_)⟩
    --> q : Space × Space;  hq : q.1 - q.2 ≠ 0
    --> ⊢ Integrable (fun y => Function.uncurry … (q, y)) (volume.restrict (Set.Ioi 0))
    · exact (Integrable.of_integral_ne_zero (f := fun t => π * hk t (q.1 - q.2)) (by rw [hk_coul hq]; simpa using hq)).mul_const (f q.1 * g q.2)
    --> q : Space × Space;  hq : q.1 - q.2 ≠ 0  ⊢ (fun a => ‖‖a.1 - a.2‖⁻¹ * (f a.1 * g a.2)‖) q = … q
    · simp only [Function.uncurry, norm_mul _ (f _ * g _), integral_mul_const, norm_of_nonneg (mul_nonneg pi_pos.le (hk_nonneg _ _)), hk_coul hq, norm_inv, norm_norm]
  have e : Set.EqOn (fun t => ∫ q : Space × Space, π * hk t (q.1 - q.2) * (f q.1 * g q.2)) (fun t => π * HG t f g) (Set.Ioi 0) := fun t ht => by
    --> t : ℝ;  ht : t ∈ Set.Ioi 0
    --> ⊢ (fun t => ∫ (q : Space × Space), π * hk t (q.1 - q.2) * (f q.1 * g q.2)) t = (fun t => π * HG t f g) t
    simp only [HG_eq ht hf hg, kf, mul_assoc, integral_const_mul]
  refine ⟨IntegrableOn.congr_fun I.integral_prod_right e measurableSet_Ioi, ?_⟩
  --> ⊢ ∫ (t : ℝ) in Set.Ioi 0, π * HG t f g = Df f g
  rw [← setIntegral_congr_fun measurableSet_Ioi e, ← integral_integral_swap I]
  --> ⊢ ∫ (x : Space × Space), ∫ (y : ℝ) in Set.Ioi 0, π * hk y (x.1 - x.2) * (f x.1 * g x.2) = Df f g
  exact integral_congr_ae (apart.mono fun q hq => by simp only [integral_mul_const, hk_coul hq])
theorem FD (hf : Rapid f) (hg : Rapid g) : Rep (fun p => π / ‖p‖ ^ 2 * sp f g p) (Df f g) := by
  refine polar bD (fun _ h => h) (fun f hf => ?_) hf hg
  --> hf✝ : Rapid f✝  ⊢ Rep (fun p => π / ‖p‖ ^ 2 * sp f f p) (Df f f)
  have ms := (sp_slow hf hf).measurable
  --> ms : Measurable (sp f f)
  have I : Integrable (Function.uncurry fun (t : ℝ) (p : Space) => π * (exp (-t * ‖p‖ ^ 2) * sp f f p)) ((volume.restrict (Set.Ioi 0)).prod volume) := by
    rw [integrable_prod_iff (Measurable.aestronglyMeasurable (by unfold Function.uncurry; /-> ⊢ Measurable fun a => (fun t p => π * (rexp (-t * ‖p‖ ^ 2) * sp f f p)) a.1 a.2 -/ fun_prop))]
    --> ⊢ (∀ᵐ (x : ℝ) ∂volume.restrict (Set.Ioi 0), Integrable (fun y => Function.uncurry (fun t p => …) (x, y)) volume) ∧ Integrable (fun x => ∫ (y : Space), ‖Function.uncurry (fun t p => π * (rexp (-t * ‖p‖ ^ 2) * sp f f p)) (x, y)‖) (volume.restrict (Set.Ioi 0))
    refine ⟨(ae_restrict_mem measurableSet_Ioi).mono fun t (ht : 0 < t) => ((FHG ht.le hf hf).mul π).1, (D_heat hf hf).1.congr (.of_forall fun t => ?_)⟩
    --> t : ℝ  ⊢ (fun t => π * HG t f f) t = … t
    simp only [Function.uncurry, norm_of_nonneg (mul_nonneg pi_pos.le (mul_nonneg (exp_nonneg _) (sp_nonneg _ _))), integral_const_mul, HG]
  have e : ∀ᵐ p : Space, ∫ t in Set.Ioi 0, π * (exp (-t * ‖p‖ ^ 2) * sp f f p) = π / ‖p‖ ^ 2 * sp f f p := (volume.ae_ne 0).mono fun p hp => by
    --> p : Space;  hp : p ≠ 0
    --> ⊢ ∫ (t : ℝ) in Set.Ioi 0, π * (rexp (-t * ‖p‖ ^ 2) * sp f f p) = π / ‖p‖ ^ 2 * sp f f p
    simp only [integral_const_mul, integral_mul_const, show ∀ t : ℝ, -t * ‖p‖ ^ 2 = -‖p‖ ^ 2 * t from fun t => by ring]
    --> ⊢ π * ((∫ (a : ℝ) in Set.Ioi 0, rexp (-‖p‖ ^ 2 * a)) * sp f f p) = π / ‖p‖ ^ 2 * sp f f p
    rw [integral_exp_mul_Ioi (by simp; positivity)]; simp; /-> ⊢ π * ((‖p‖ ^ 2)⁻¹ * sp f f p) = π / ‖p‖ ^ 2 * sp f f p -/ ring
  refine ⟨I.integral_prod_right.congr e, ?_⟩
  --> ⊢ ∫ (x : Space), (fun p => π / ‖p‖ ^ 2 * sp f f p) x = Df f f
  rw [← integral_congr_ae e, ← integral_integral_swap I, ← (D_heat hf hf).2]
  --> ⊢ ∫ (x : ℝ) in Set.Ioi 0, ∫ (y : Space), π * (rexp (-x * ‖y‖ ^ 2) * sp f f y) = ∫ (t : ℝ) in Set.Ioi 0, π * HG t f f
  simp only [integral_const_mul, HG]

theorem J_lower {V : Fn} (hV : Trial V) (hf : Rapid f) : 2 * ip V f ≤ Df f f + 1 / (2 * π) * Tf V V := by
  refine ((Fip hV.rapid hf).mul 2).lea ((FD hf hf).add ((FT hV hV).mul _)) ((volume.ae_ne 0).mono fun p hp => ?_)
  --> p : Space;  hp : p ≠ 0
  --> ⊢ 2 * sp V f p ≤ π / ‖p‖ ^ 2 * sp f f p + 1 / (2 * π) * (2 * ‖p‖ ^ 2 * sp V V p)
  have := (bsp p).young (fun f _ => sp_nonneg f p) hV.rapid hf (t := π / ‖p‖ ^ 2) (by positivity)
  --> this : 2 * |sp V f p| ≤ sp V V p / (π / ‖p‖ ^ 2) + π / ‖p‖ ^ 2 * sp f f p
  grw [le_abs_self (sp V f p), this]; apply le_of_eq; field_simp; /-> ⊢ sp V V p * ‖p‖ ^ 4 + π ^ 2 * sp f f p = π ^ 2 * sp f f p + sp V V p * ‖p‖ ^ 4 -/ ring
theorem DF_ineq {V : Fn} (hV : Trial V) (hf : Rapid f) (hg : Rapid g) {η : ℝ} (hη : 0 < η) :
    Df (fun x => f x + g x) (fun x => f x + g x) ≤ (1 + η) * Df g g + 2 * ip V g +
      ((1 + 1 / η) * Df f f - 2 / η * ip V f + 1 / (2 * π * η) * Tf V V) := by
  have R := hV.rapid
  --> R : Rapid V
  refine (FD (hf.add hg) (hf.add hg)).lea ((((FD hg hg).mul _).add ((Fip R hg).mul _)).add
    ((((FD hf hf).mul _).sub ((Fip R hf).mul _)).add ((FT hV hV).mul _))) ((volume.ae_ne 0).mono fun p hp => ?_)
  --> p : Space;  hp : p ≠ 0
  --> ⊢ π / ‖p‖ ^ 2 * sp (fun x => f x + g x) (fun x => f x + g x) p ≤ (1 + η) * (π / ‖p‖ ^ 2 * sp g g p) + 2 * sp V g p + ((1 + 1 / η) * (π / ‖p‖ ^ 2 * sp f f p) - 2 / η * sp V f p + 1 / (2 * π * η) * (2 * ‖p‖ ^ 2 * sp V V p))
  have B := bsp p
  --> B : Bil Rapid fun f g => sp f g p
  have : 0 < ‖p‖ := by positivity
  have h := sp_nonneg (fun x => -η * g x + (-(‖p‖ ^ 2 / π) * V x + f x)) p
  --> h : 0 ≤ sp (fun x => -η * g x + (-(‖p‖ ^ 2 / π) * V x + f x)) (fun x => -η * g x + (-(‖p‖ ^ 2 / π) * V x + f x)) p
  rw [B.sq hg (B.cl _ _ _ R hf), B.sq R hf, B.symm g (fun x => _ + _), B.lin _ _ _ _ R hf hg] at h
  --> h : 0 ≤ (-η) ^ 2 * sp g g p + 2 * -η * (-(‖p‖ ^ 2 / π) * sp V g p + sp f g p) + ((-(‖p‖ ^ 2 / π)) ^ 2 * sp V V p + 2 * -(‖p‖ ^ 2 / π) * sp V f p + sp f f p)
  rw [B.sq1 hf hg, ← sub_nonneg]
  --> ⊢ 0 ≤ … - π / ‖p‖ ^ 2 * (sp f f p + 2 * sp f g p + sp g g p)
  refine (mul_nonneg (by positivity : 0 ≤ π / ‖p‖ ^ 2 / η) h).trans_eq ?_
  --> ⊢ π / ‖p‖ ^ 2 / η * ((-η) ^ 2 * sp g g p + 2 * -η * (-(‖p‖ ^ 2 / π) * sp V g p + sp f g p) + ((-(‖p‖ ^ 2 / π)) ^ 2 * sp V V p + 2 * -(‖p‖ ^ 2 / π) * sp V f p + sp f f p)) = …
  field_simp; /-> ⊢ π * η * (π * η * sp g g p + -(2 * (-(‖p‖ ^ 2 * sp V g p) + π * sp f g p))) + (‖p‖ ^ 2 * (‖p‖ ^ 2 * sp V V p + -(π * 2 * sp V f p)) + π ^ 2 * sp f f p) = π * η * (π * sp g g p * (1 + η) + ‖p‖ ^ 2 * 2 * sp V g p) + (π * (π * sp f f p * (η + 1) - ‖p‖ ^ 2 * 2 * sp V f p) + ‖p‖ ^ 4 * sp V V p) - π ^ 2 * η * … -/ ring

/-- A sum of heat forms. -/
def GB (n : ℕ) (c t : ℕ → ℝ) (f g : Fn) : ℝ := ∑ j ∈ range n, c j * HG (t j) f g
theorem FGB {n c} {t : ℕ → ℝ} (ht : ∀ j < n, 0 ≤ t j) (hf : Rapid f) (hg : Rapid g) :
    Rep (fun p => (∑ j ∈ range n, c j * exp (-t j * ‖p‖ ^ 2)) * sp f g p) (GB n c t f g) :=
  (Rep.sumr fun j hj => (FHG (ht j hj) hf hg).mul (c j)).congr (by simp [sum_mul, mul_assoc])
theorem bGB {n c} {t : ℕ → ℝ} (ht : ∀ j < n, 0 ≤ t j) : Bil Rapid (GB n c t) :=
  mkBil (fun f g => by simp only [GB, HG_symm _ f g]) fun s f g h hf hg hh =>
    (FGB ht ((hf.const_mul s).add hg) hh).eq (((FGB ht hf hh).mul s).add (FGB ht hg hh)) fun p => by
      --> ⊢ (∑ j ∈ range n, c j * rexp (-t j * ‖p‖ ^ 2)) * sp (fun x => s * f x + g x) h p = s * ((∑ j ∈ range n, c j * rexp (-t j * ‖p‖ ^ 2)) * sp f h p) + (∑ j ∈ range n, c j * rexp (-t j * ‖p‖ ^ 2)) * sp g h p
      rw [(bsp p).lin s f g h hf hg hh]; /-> ⊢ … * (s * sp f h p + sp g h p) = … -/ ring
def Pf (κ : ℝ) (f g : Fn) : ℝ := Tf f g + κ * ip f g
theorem bP (κ : ℝ) : Bil Trial (Pf κ) := bT.plus bip.trial κ
theorem Pf_nonneg {κ : ℝ} (h : 0 ≤ κ) (f) : 0 ≤ Pf κ f f := add_nonneg (Tf_nonneg f) (mul_nonneg h (ip_nonneg f))
structure Inv (κ : ℝ) (n : ℕ) (c t : ℕ → ℝ) : Prop where
  k : 0 < κ
  t0 : ∀ j < n, 0 ≤ t j
  le : ∀ r > 0, 1 ≤ (2 * r ^ 2 + κ) * ∑ j ∈ range n, c j * exp (-t j * r ^ 2)
theorem Inv.dual {κ n c} {t : ℕ → ℝ} (h : Inv κ n c t) (hf : Rapid f) (hg : Trial g) {θ : ℝ} (hθ : 0 < θ) :
    2 * ip f g ≤ 1 / θ * GB n c t f f + θ * Pf κ g g := by
  have := h.k
  --> this : 0 < κ
  refine ((Fip hf hg.rapid).mul 2).lea (((FGB h.t0 hf hf).mul _).add (((FT hg hg).add ((Fip hg.rapid hg.rapid).mul κ)).mul θ))
    ((volume.ae_ne 0).mono fun p hp => ?_)
  --> p : Space;  hp : p ≠ 0
  --> ⊢ 2 * sp f g p ≤ 1 / θ * ((∑ j ∈ range n, c j * rexp (-t j * ‖p‖ ^ 2)) * sp f f p) + θ * (2 * ‖p‖ ^ 2 * sp g g p + κ * sp g g p)
  have y := (bsp p).young (fun f _ => sp_nonneg f p) hf hg.rapid (t := θ * (2 * ‖p‖ ^ 2 + κ)) (by positivity)
  --> y : 2 * |sp f g p| ≤ sp f f p / (θ * (2 * ‖p‖ ^ 2 + κ)) + θ * (2 * ‖p‖ ^ 2 + κ) * sp g g p
  have l := (div_le_iff₀' (by positivity)).2 (h.le ‖p‖ (by positivity))
  --> l : 1 / (2 * ‖p‖ ^ 2 + κ) ≤ ∑ j ∈ range n, c j * rexp (-t j * ‖p‖ ^ 2)
  have := sp_nonneg f p
  --> this : 0 ≤ sp f f p
  grw [le_abs_self (sp f g p), y, ← l]; apply le_of_eq; /-> ⊢ sp f f p / (θ * (2 * ‖p‖ ^ 2 + κ)) + θ * (2 * ‖p‖ ^ 2 + κ) * sp g g p = 1 / θ * (1 / (2 * ‖p‖ ^ 2 + κ) * sp f f p) + … -/ field_simp
theorem Inv.nonneg {κ n c} {t : ℕ → ℝ} (h : Inv κ n c t) (f) (hf : Rapid f) : 0 ≤ GB n c t f f := by
  have := h.dual hf bT.zero one_pos
  --> this : (2 * ip f fun x => 0) ≤ 1 / 1 * GB n c t f f + 1 * Pf κ (fun x => 0) fun x => 0
  rw [(bP κ).zerol bT.zero] at this
  --> this : (2 * ip f fun x => 0) ≤ 1 / 1 * GB n c t f f + 1 * 0
  simpa [ip] using this
end HF
end
end

-- Module Ax
section
noncomputable section
namespace HF
open QM Real Finset Filter Topology
open Complex (I)
open ComplexConjugate
open Numerics (ov ovp ovt cm pZ pK ty0 ty1 ty2 In)
variable {f g R R' : Fn} {t a b A B s : ℝ} {m n : ℕ}
def ze (x : Space) : ℂ := x 0 + x 1 * I
def r2 (x : Space) : ℝ := x 0 ^ 2 + x 1 ^ 2
def ax (A : ℝ) : Space := !₂[0, 0, A]
def ga (a A : ℝ) : Fn := fun x => exp (-a * ‖x - ax A‖ ^ 2)
def Fm (m : ℕ) (z : ℂ) (R : Fn) : Fn := fun x => (z * ze x ^ m).re * R x
theorem nax (x : Space) (A) : ‖x - ax A‖ ^ 2 = r2 x + (x 2 - A) ^ 2 := by simp [nsq, ax, r2]
theorem ze_conj (x) : ze x * conj (ze x) = r2 x := by apply Complex.ext <;> simp [ze, r2, sq]; ring
@[fun_prop] theorem temp_r2 : Tempered r2 := by unfold r2; fun_prop
theorem temp_harm (m : ℕ) (z : ℂ) : Tempered fun x => (z * ze x ^ m).re := by
  induction m generalizing z with
  --> ⊢ Tempered fun x => (z * ze x ^ 0).re
  | zero => simp only [pow_zero]; /-> ⊢ Tempered fun x => (z * 1).re -/ fun_prop
  | succ m ih =>
    --> ih : ∀ (z : ℂ), Tempered fun x => (z * ze x ^ m).re  ⊢ Tempered fun x => (z * ze x ^ (m + 1)).re
    convert ((ih z).mul (g := fun x : Space => x 0) (by fun_prop)).add ((ih (z * I)).mul (g := fun x : Space => x 1) (by fun_prop)) using 2 with x
    --> x : Space
    --> ⊢ (z * ze x ^ (m + 1)).re = (z * ze x ^ m).re * x.ofLp 0 + (z * I * ze x ^ m).re * x.ofLp 1
    rw [pow_succ]; generalize ze x ^ m = w; simp [ze]; /-> w : ℂ  ⊢ z.re * (w.re * x.ofLp 0 - w.im * x.ofLp 1) - z.im * (w.re * x.ofLp 1 + w.im * x.ofLp 0) = (z.re * w.re - z.im * w.im) * x.ofLp 0 + (-(z.im * w.re) - z.re * w.im) * x.ofLp 1 -/ ring
@[fun_prop] theorem trial_Fm (h : Trial R) (m z) : Trial (Fm m z R) := ttm (temp_harm m z) h
theorem temp_ga (h : 0 ≤ a) (A) : Tempered (ga a A) := Tempered.gaussian (by fun_prop) h
theorem ga_mul (h : 0 < a + b) (x) : ga a A x * ga b B x = pK a A b B * ga (a + b) (pZ a A b B) x := by
  simp only [ga, pK, pZ, ← exp_add, nax]; congr 1; field_simp; /-> ⊢ (-(a * (r2 x + (x.ofLp 2 - A) ^ 2)) + -(b * (r2 x + (x.ofLp 2 - B) ^ 2))) * (a + b) = -(a * b * (A - B) ^ 2) + -(r2 x * (a + b) ^ 2 + (x.ofLp 2 * (a + b) - (A * (a + b) + b * (B - A))) ^ 2) -/ ring
@[fun_prop] structure Rad (R : Fn) : Prop where
  tr : Trial R
  inv : ∀ x y, r2 x = r2 y → x 2 = y 2 → R x = R y
theorem Rad.ra (h : Rad R) : Rapid R := h.tr.rapid
theorem rad_ga (h : 0 < a) (A) : Rad (ga a A) := ⟨by unfold ga; fun_prop (disch := positivity), fun x y h k => by simp only [ga, nax, h, k]⟩
theorem Rad.mul (h : Rad R) (k : Rad R') : Rad fun x => R x * R' x :=
  ⟨h.tr.mul_tempered k.tr.tempered, fun x y a b => by rw [h.inv x y a b, k.inv x y a b]⟩
theorem Rad.add (h : Rad R) (k : Rad R') : Rad fun x => R x + R' x :=
  ⟨h.tr.add k.tr, fun x y a b => by rw [h.inv x y a b, k.inv x y a b]⟩
theorem Rad.cmul (h : Rad R) (c : ℝ) : Rad fun x => c * R x := ⟨h.tr.const_mul c, fun x y a b => by rw [h.inv x y a b]⟩
theorem Rad.r2 (h : Rad R) : Rad fun x => r2 x * R x := ⟨ttm temp_r2 h.tr, fun x y a b => by rw [h.inv x y a b, a]⟩
theorem Rad.zero : Rad fun _ => 0 := ⟨by fun_prop, by simp⟩

structure Mult (Q : Fn → Fn → ℝ) : Prop where
  bil : Bil Trial Q
  w : ∃ w : ℝ → ℝ, ∀ f g, Trial f → Trial g → ∫ p : Space, w ‖p‖ * sp f g p = Q f g
theorem mHG (h : 0 ≤ t) : Mult (HG t) := ⟨(bHG h).trial, fun r => exp (-t * r ^ 2), fun _ _ _ _ => rfl⟩
theorem mip : Mult ip := ⟨bip.trial, fun _ => 1, fun _ _ a b => (Fip a.rapid b.rapid).val (by simp)⟩
theorem mT : Mult Tf := ⟨bT, fun r => 2 * r ^ 2, fun _ _ a b => (FT a b).2⟩
theorem mD : Mult Df := ⟨bD.trial, fun r => π / r ^ 2, fun _ _ a b => (FD a.rapid b.rapid).2⟩
theorem mP (κ) : Mult (Pf κ) := ⟨bP κ, fun r => 2 * r ^ 2 + κ, fun _ _ a b => ((FT a b).add ((Fip a.rapid b.rapid).mul κ)).val fun _ => by ring⟩
theorem mGB {c} {t : ℕ → ℝ} (h : ∀ j < n, 0 ≤ t j) : Mult (GB n c t) :=
  ⟨(bGB h).trial, fun r => ∑ j ∈ range n, c j * exp (-t j * r ^ 2), fun _ _ a b => (FGB h a.rapid b.rapid).2⟩
def Bh (Q : Fn → Fn → ℝ) (m : ℕ) (R R' : Fn) : ℝ := Q (Fm m 1 R) (Fm m 1 R') + Q (Fm m I R) (Fm m I R')
variable {Q : Fn → Fn → ℝ}
theorem Mult.h (M : Mult Q) (m) : Bil Rad (Bh Q m) := ⟨.zero, fun t _ _ a b => (a.cmul t).add b,
  fun f g => congr($(M.bil.symm _ _) + $(M.bil.symm _ _)), fun t f g h a b c => by
    --> ⊢ Bh Q m (fun x => t * f x + g x) h = t * Bh Q m f h + Bh Q m g h
    have this (z) : Fm m z (fun x => t * f x + g x) = fun x => t * Fm m z f x + Fm m z g x := by ext x; simp only [Fm]; /-> x : Space  ⊢ (z * ze x ^ m).re * (t * f x + g x) = t * ((z * ze x ^ m).re * f x) + (z * ze x ^ m).re * g x -/ ring
    simp only [Bh, this, fun z => M.bil.lin t _ _ _ (trial_Fm a.tr m z) (trial_Fm b.tr m z) (trial_Fm c.tr m z)]; /-> ⊢ t * Q (Fm m 1 f) (Fm m 1 h) + Q (Fm m 1 g) (Fm m 1 h) + (t * Q (Fm m I f) (Fm m I h) + Q (Fm m I g) (Fm m I h)) = t * (Q (Fm m 1 f) (Fm m 1 h) + Q (Fm m I f) (Fm m I h)) + (Q (Fm m 1 g) (Fm m 1 h) + Q (Fm m I g) (Fm m I h)) -/ ring⟩
theorem Mult.iso (M : Mult Q) (U : Space ≃ₗᵢ[ℝ] Space) {f' g' : Fn} (hf : Trial f) (hg : Trial g) (hf' : Trial f') (hg' : Trial g')
    (e : ∀ x, f' x = f (U x)) (e' : ∀ x, g' x = g (U x)) : Q f' g' = Q f g := by
  obtain ⟨w, hw⟩ := M.w
  --> w : ℝ → ℝ;  hw : ∀ (f g : Space → ℝ), Trial f → Trial g → ∫ (p : Space), w ‖p‖ * sp f g p = Q f g
  have k (F : Fn) : ∫ x, F (U x) = ∫ x, F x := U.measurePreserving.integral_comp U.toHomeomorph.measurableEmbedding F
  have k' (c : ℝ → ℝ) (F : Fn) (p) : ∫ x, c (2 * inner ℝ (U p) x) * F x = ∫ x, c (2 * inner ℝ p x) * F (U x) := by
    rw [← k]; /-> ⊢ ∫ (x : Space), c (2 * inner ℝ (U p) (U x)) * F (U x) = ∫ (x : Space), c (2 * inner ℝ p x) * F (U x) -/ simp only [U.inner_map_map]
  rw [← hw _ _ hf hg, ← hw _ _ hf' hg']
  --> ⊢ ∫ (p : Space), w ‖p‖ * sp f' g' p = ∫ (p : Space), w ‖p‖ * sp f g p
  symm; rw [← k]; /-> ⊢ ∫ (x : Space), w ‖U x‖ * sp f g (U x) = ∫ (p : Space), w ‖p‖ * sp f' g' p -/ simp only [sp, fc, fs, k', e, e', U.norm_map]
def refl0 (θ : ℝ) : Space →ₗᵢ[ℝ] Space where
  toFun x := !₂[cos θ * x 0 + sin θ * x 1, sin θ * x 0 - cos θ * x 1, x 2]
  map_add' x y := by ext i; /-> i : Fin 3  ⊢ !₂[cos θ * (x + y).ofLp 0 + sin θ * (x + y).ofLp 1, sin θ * (x + y).ofLp 0 - cos θ * (x + y).ofLp 1, (x + y).ofLp 2].ofLp i = (!₂[cos θ * x.ofLp 0 + sin θ * x.ofLp 1, sin θ * x.ofLp 0 - cos θ * x.ofLp 1, x.ofLp 2] + !₂[cos θ * y.ofLp 0 + sin θ * y.ofLp 1, sin θ * y.ofLp 0 - cos θ * y.ofLp 1, y.ofLp 2]).ofLp i -/ fin_cases i <;> simp <;> ring
  map_smul' c x := by ext i; /-> i : Fin 3  ⊢ !₂[cos θ * (c • x).ofLp 0 + sin θ * (c • x).ofLp 1, sin θ * (c • x).ofLp 0 - cos θ * (c • x).ofLp 1, (c • x).ofLp 2].ofLp i = ((RingHom.id ℝ) c • !₂[cos θ * x.ofLp 0 + sin θ * x.ofLp 1, sin θ * x.ofLp 0 - cos θ * x.ofLp 1, x.ofLp 2]).ofLp i -/ fin_cases i <;> simp <;> ring
  norm_map' x := by
    --> ⊢ ‖{ toFun := fun x => !₂[cos θ * x.ofLp 0 + sin θ * x.ofLp 1, sin θ * x.ofLp 0 - cos θ * x.ofLp 1, x.ofLp 2], map_add' := ⋯, map_smul' := ⋯ } x‖ = ‖x‖
    rw [← sq_eq_sq₀ (norm_nonneg _) (norm_nonneg _), nsq, nsq]; simp
    --> ⊢ (cos θ * x.ofLp 0 + sin θ * x.ofLp 1) ^ 2 + (sin θ * x.ofLp 0 - cos θ * x.ofLp 1) ^ 2 = x.ofLp 0 ^ 2 + x.ofLp 1 ^ 2
    linear_combination (x 0 ^ 2 + x 1 ^ 2) * sin_sq_add_cos_sq θ
def zip (m : ℕ) (z w : ℂ) : ℝ := if m = 0 then z.re * w.re else (z.re * w.re + z.im * w.im) / 2
theorem Mult.law (M : Mult Q) (h : Rad R) (h' : Rad R') (m n : ℕ) (z w : ℂ) :
    Q (Fm m z R) (Fm n w R') = if m = n then zip m z w * Bh Q m R R' else 0 := by
  have T := trial_Fm h.tr m; have T' := trial_Fm h'.tr n
  --> T : ∀ (z : ℂ), Trial (Fm m z R);  T' : ∀ (z : ℂ), Trial (Fm n z R')
  have ex (m z R) : Fm m z R = fun x => z.re * Fm m 1 R x + z.im * Fm m I R x := by ext x; simp [Fm]; /-> x : Space  ⊢ (z.re * (ze x ^ m).re - z.im * (ze x ^ m).im) * R x = z.re * ((ze x ^ m).re * R x) + -(z.im * ((ze x ^ m).im * R x)) -/ ring
  have bi (z w) : Q (Fm m z R) (Fm n w R') = z.re * w.re * Q (Fm m 1 R) (Fm n 1 R') + z.re * w.im * Q (Fm m 1 R) (Fm n I R') +
      z.im * w.re * Q (Fm m I R) (Fm n 1 R') + z.im * w.im * Q (Fm m I R) (Fm n I R') := by
    rw [ex m z, M.bil.addl ((T _).const_mul _) ((T _).const_mul _) (T' _), ex n w]
    --> ⊢ ((Q (fun x => z.re * Fm m 1 R x) fun x => w.re * Fm n 1 R' x + w.im * Fm n I R' x) + Q (fun x => z.im * Fm m I R x) fun x => w.re * Fm n 1 R' x + w.im * Fm n I R' x) = …
    iterate 2 rw [M.bil.addr ((T' _).const_mul _) ((T' _).const_mul _) ((T _).const_mul _)]
    --> ⊢ ((Q (fun x => z.re * Fm m 1 R x) fun x => w.re * Fm n 1 R' x) + Q (fun x => z.re * Fm m 1 R x) fun x => w.im * Fm n I R' x) + ((Q (fun x => z.im * Fm m I R x) fun x => w.re * Fm n 1 R' x) + Q (fun x => z.im * Fm m I R x) fun x => w.im * Fm n I R' x) = …
    simp only [M.bil.mul2 (T _) (T' _)]; /-> ⊢ … + (… + …) = z.re * w.re * Q (Fm m 1 R) (Fm n 1 R') + z.re * w.im * Q (Fm m 1 R) (Fm n I R') + z.im * w.re * Q (Fm m I R) (Fm n 1 R') + z.im * w.im * Q (Fm m I R) (Fm n I R') -/ ring
  have ro (θ : ℝ) (z w : ℂ) := by
    have k (m : ℕ) (z) {R} (h : Rad R) (x) : Fm m (conj (z * Complex.exp ((m * θ : ℝ) * I))) R x = Fm m z R (refl0 θ x) := by
      have e : ze (refl0 θ x) = Complex.exp (θ * I) * conj (ze x) := by
        apply Complex.ext <;> simp [ze, refl0, -Complex.ofReal_cos, -Complex.ofReal_sin]; /-> ⊢ sin θ * x.ofLp 0 - cos θ * x.ofLp 1 = -(cos θ * x.ofLp 1) + sin θ * x.ofLp 0 -/ ring
      simp only [Fm, e]
      --> ⊢ ((starRingEnd ℂ) (z * Complex.exp (↑(↑m * θ) * I)) * ze x ^ m).re * R x = (z * (Complex.exp (↑θ * I) * (starRingEnd ℂ) (ze x)) ^ m).re * R ((refl0 θ) x)
      rw [h.inv (refl0 θ x) x (by simp [refl0, r2]; linear_combination (x 0 ^ 2 + x 1 ^ 2) * sin_sq_add_cos_sq θ) (by simp [refl0]),
        ← Complex.conj_re, map_mul, Complex.conj_conj, mul_pow, ← Complex.exp_nat_mul, map_pow]
      --> ⊢ (z * Complex.exp (↑(↑m * θ) * I) * (starRingEnd ℂ) (ze x) ^ m).re * R x = (z * (Complex.exp (↑m * (↑θ * I)) * (starRingEnd ℂ) (ze x) ^ m)).re * R x
      simp only [Complex.ofReal_mul, Complex.ofReal_natCast, mul_assoc]
    exact M.iso ((refl0 θ).toLinearIsometryEquiv rfl) (T z) (T' w) (T _) (T' _) (k m z h) (k n w h')
  --> ro : ∀ (θ : ℝ) (z w : ℂ), Q (Fm m ((starRingEnd ℂ) (z * Complex.exp (↑(↑m * θ) * I))) R) (Fm n ((starRingEnd ℂ) (w * Complex.exp (↑(↑n * θ) * I))) R') = Q (Fm m z R) (Fm n w R')
  have r1 := fun θ => (bi _ _).symm.trans (ro θ 1 1)
  have r2 := fun θ => (bi _ _).symm.trans (ro θ I I)
  have r3 := (bi _ _).symm.trans (ro 0 1 I)
  have r4 := (bi _ _).symm.trans (ro 0 I 1)
  have eb : m = n → Bh Q m R R' = Q (Fm m 1 R) (Fm n 1 R') + Q (Fm m I R) (Fm n I R') := by rintro rfl; rfl
  have b0 : m = 0 → Q (Fm m I R) (Fm n I R') = 0 := fun k => by
    --> k : m = 0  ⊢ Q (Fm m I R) (Fm n I R') = 0
    rw [show Fm m I R = fun _ => 0 by ext x; simp [Fm, k], M.bil.zerol (T' _)]
  rw [bi]
  --> ⊢ z.re * w.re * Q (Fm m 1 R) (Fm n 1 R') + z.re * w.im * Q (Fm m 1 R) (Fm n I R') + z.im * w.re * Q (Fm m I R) (Fm n 1 R') + z.im * w.im * Q (Fm m I R) (Fm n I R') = …
  clear bi ro
  generalize Q (Fm m 1 R) (Fm n 1 R') = a at *
  --> a : ℝ;  eb : m = n → Bh Q m R R' = a + Q (Fm m I R) (Fm n I R')  ⊢ z.re * w.re * a + … + … + … = …
  generalize Q (Fm m I R) (Fm n I R') = b at *
  --> b : ℝ;  b0 : m = 0 → b = 0;  eb : m = n → Bh Q m R R' = a + b  ⊢ … + z.im * w.im * b = …
  simp only [Complex.conj_re, Complex.conj_im, one_mul, Complex.I_mul_re, Complex.I_mul_im, Complex.exp_ofReal_mul_I_re, Complex.exp_ofReal_mul_I_im,
    mul_zero, cos_zero, sin_zero] at r1 r2 r3 r4
  --> r1 : ∀ (θ : ℝ), cos (↑m * θ) * cos (↑n * θ) * a + cos (↑m * θ) * -sin (↑n * θ) * Q (Fm m 1 R) (Fm n I R') + -sin (↑m * θ) * cos (↑n * θ) * Q (Fm m I R) (Fm n 1 R') + -sin (↑m * θ) * -sin (↑n * θ) * b = a
  --> r2 : ∀ (θ : ℝ), -sin (↑m * θ) * -sin (↑n * θ) * a + -sin (↑m * θ) * -cos (↑n * θ) * Q (Fm m 1 R) (Fm n I R') + -cos (↑m * θ) * -sin (↑n * θ) * Q (Fm m I R) (Fm n 1 R') + -cos (↑m * θ) * -cos (↑n * θ) * b = b
  --> r3 : -0 * a + -1 * Q (Fm m 1 R) (Fm n I R') + -0 * -0 * Q (Fm m I R) (Fm n 1 R') + -0 * -1 * b = Q (Fm m 1 R) (Fm n I R')
  --> r4 : -0 * 1 * a + -0 * -0 * Q (Fm m 1 R) (Fm n I R') + -1 * 1 * Q (Fm m I R) (Fm n 1 R') + -1 * -0 * b = Q (Fm m I R) (Fm n 1 R')
  rw [show Q (Fm m 1 R) (Fm n I R') = 0 by linarith, show Q (Fm m I R) (Fm n 1 R') = 0 by linarith] at r1 r2 ⊢
  --> r1 : ∀ (θ : ℝ), cos (↑m * θ) * cos (↑n * θ) * a + cos (↑m * θ) * -sin (↑n * θ) * 0 + -sin (↑m * θ) * cos (↑n * θ) * 0 + -sin (↑m * θ) * -sin (↑n * θ) * b = a
  --> r2 : ∀ (θ : ℝ), -sin (↑m * θ) * -sin (↑n * θ) * a + -sin (↑m * θ) * -cos (↑n * θ) * 0 + -cos (↑m * θ) * -sin (↑n * θ) * 0 + -cos (↑m * θ) * -cos (↑n * θ) * b = b
  --> ⊢ z.re * w.re * a + z.re * w.im * 0 + z.im * w.re * 0 + z.im * w.im * b = …
  have e1 (k : m + n ≠ 0) : a = b := by
    have : (m : ℝ) + n ≠ 0 := mod_cast k
    have : cos (m * (π / (m + n)) + n * (π / (m + n))) = -1 := by rw [← cos_pi]; congr 1; /-> ⊢ ↑m * (π / (↑m + ↑n)) + ↑n * (π / (↑m + ↑n)) = π -/ field_simp
    rw [cos_add] at this
    --> this : cos (↑m * (π / (↑m + ↑n))) * cos (↑n * (π / (↑m + ↑n))) - sin (↑m * (π / (↑m + ↑n))) * sin (↑n * (π / (↑m + ↑n))) = -1
    linear_combination (-r1 (π / (m + n)) + r2 (π / (m + n)) + (a - b) * this) / 2
  unfold zip
  --> ⊢ … = if m = n then (if m = 0 then z.re * w.re else (z.re * w.re + z.im * w.im) / 2) * Bh Q m R R' else 0
  split_ifs with k k0
  --> k : m = n;  k0 : m = 0
  --> ⊢ z.re * w.re * a + z.re * w.im * 0 + z.im * w.re * 0 + z.im * w.im * b = z.re * w.re * Bh Q m R R'
  · rw [eb k, b0 k0]; /-> ⊢ z.re * w.re * a + z.re * w.im * 0 + z.im * w.re * 0 + z.im * w.im * 0 = z.re * w.re * (a + 0) -/ ring
  --> k : m = n;  k0 : ¬m = 0  ⊢ … = (z.re * w.re + z.im * w.im) / 2 * Bh Q m R R'
  · rw [eb k, e1 (by omega)]; /-> ⊢ z.re * w.re * b + z.re * w.im * 0 + z.im * w.re * 0 + z.im * w.im * b = (z.re * w.re + z.im * w.im) / 2 * (b + b) -/ ring
  --> k : ¬m = n  ⊢ z.re * w.re * a + z.re * w.im * 0 + z.im * w.re * 0 + z.im * w.im * b = 0
  · have : (m : ℝ) - n ≠ 0 := sub_ne_zero.2 (mod_cast k)
    have : cos (m * (π / (m - n)) - n * (π / (m - n))) = -1 := by rw [← cos_pi]; congr 1; /-> ⊢ ↑m * (π / (↑m - ↑n)) - ↑n * (π / (↑m - ↑n)) = π -/ field_simp
    rw [cos_sub] at this
    --> this : cos (↑m * (π / (↑m - ↑n))) * cos (↑n * (π / (↑m - ↑n))) + sin (↑m * (π / (↑m - ↑n))) * sin (↑n * (π / (↑m - ↑n))) = -1
    have e2 : a + b = 0 := by linear_combination (-r1 (π / (m - n)) - r2 (π / (m - n)) + (a + b) * this) / 2
    have := e1 (by omega)
    --> this : a = b
    simp [show a = 0 by linarith, show b = 0 by linarith]

def Jf (s : ℝ) (p : Space) (a b n : ℕ) (x : Space) : ℂ :=
  ze x ^ a * conj (ze x) ^ b * (x 2 : ℂ) ^ n * Complex.exp (-s * ‖x‖ ^ 2 + 2 * I * inner ℝ p x)
def JJ (s p a b n) := ∫ x, Jf s p a b n x
def CR (F : Space → ℂ) (q : ℂ) : Prop := Integrable F ∧ ∫ x, F x = q
theorem CR.add {F G a b} (h : CR F a) (k : CR G b) : CR (fun x => F x + G x) (a + b) := ⟨h.1.add k.1, by rw [integral_add h.1 k.1, h.2, k.2]⟩
theorem CR.mul {F a} (h : CR F a) (c : ℂ) : CR (fun x => c * F x) (c * a) := ⟨h.1.const_mul c, by rw [integral_const_mul, h.2]⟩
theorem rJ (hs : 0 < s) (p a b n) : CR (Jf s p a b n) (JJ s p a b n) := by
  refine ⟨Integrable.mono' (g := fun x : Space => ‖x‖ ^ a * ‖x‖ ^ b * ‖x‖ ^ n * exp (-s * ‖x‖ ^ 2))
    (ttm (by fun_prop) (gauss_trial hs)).integrable (Continuous.aestronglyMeasurable (by unfold Jf ze; fun_prop)) (.of_forall fun x => ?_), rfl⟩
  --> x : Space  ⊢ ‖Jf s p a b n x‖ ≤ ‖x‖ ^ a * ‖x‖ ^ b * ‖x‖ ^ n * rexp (-s * ‖x‖ ^ 2)
  have h1 : ‖ze x‖ ≤ ‖x‖ := by
    rw [← sq_le_sq₀ (norm_nonneg _) (norm_nonneg _), nsq, Complex.sq_norm, ze, Complex.normSq_add_mul_I]; /-> ⊢ x.ofLp 0 ^ 2 + x.ofLp 1 ^ 2 ≤ x.ofLp 0 ^ 2 + x.ofLp 1 ^ 2 + x.ofLp 2 ^ 2 -/ nlinarith [sq_nonneg (x 2)]
  have h2 := PiLp.norm_apply_le x 2
  --> h2 : ‖x.ofLp 2‖ ≤ ‖x‖
  simp only [Jf, norm_mul, norm_pow, Complex.norm_conj, Complex.norm_real, Complex.norm_exp]
  --> ⊢ ‖ze x‖ ^ a * ‖ze x‖ ^ b * ‖x.ofLp 2‖ ^ n * rexp (-↑s * ↑‖x‖ ^ 2 + 2 * I * ↑(inner ℝ p x)).re ≤ …
  gcongr; /-> ⊢ (-↑s * ↑‖x‖ ^ 2 + 2 * I * ↑(inner ℝ p x)).re ≤ -s * ‖x‖ ^ 2 -/ simp [← Complex.ofReal_pow]
theorem Jstein (hs : 0 < s) (p v : Space) (a b n : ℕ) :
    a * ze v * JJ s p (a - 1) b n + b * conj (ze v) * JJ s p a (b - 1) n + n * v 2 * JJ s p a b (n - 1) +
    -s * conj (ze v) * JJ s p (a + 1) b n + -s * ze v * JJ s p a (b + 1) n + -2 * s * v 2 * JJ s p a b (n + 1) + 2 * I * inner ℝ p v * JJ s p a b n = 0 := by
  have r := rJ hs p
  --> r : ∀ (a b n : ℕ), CR (Jf s p a b n) (JJ s p a b n)
  have R := (((((((r (a - 1) b n).mul (a * ze v)).add ((r a (b - 1) n).mul (b * conj (ze v)))).add ((r a b (n - 1)).mul (n * v 2))).add
    ((r (a + 1) b n).mul (-s * conj (ze v)))).add ((r a (b + 1) n).mul (-s * ze v))).add ((r a b (n + 1)).mul (-2 * s * v 2))).add ((r a b n).mul (2 * I * inner ℝ p v))
  suffices ∀ G q, CR G q → (∀ x, HasLineDerivAt ℝ (Jf s p a b n) (G x) x v) → q = 0 by
    --> this : ∀ (G : Space → ℂ) (q : ℂ), CR G q → (∀ (x : Space), HasLineDerivAt ℝ (Jf s p a b n) (G x) x v) → q = 0
    refine this _ _ R fun x => ?_
    --> x : Space
    --> ⊢ HasLineDerivAt ℝ (Jf s p a b n) (↑a * ze v * Jf s p (a - 1) b n x + ↑b * (starRingEnd ℂ) (ze v) * Jf s p a (b - 1) n x + ↑n * ↑(v.ofLp 2) * Jf s p a b (n - 1) x + -↑s * (starRingEnd ℂ) (ze v) * Jf s p (a + 1) b n x + -↑s * ze v * Jf s p a (b + 1) n x + -2 * ↑s * ↑(v.ofLp 2) * Jf s p a b (n + 1) x + 2 * I * ↑(inner ℝ p v) * Jf s p a b n x) x v
    have l (c d : ℂ) : HasDerivAt (fun t : ℂ => c + t * d) d ((0 : ℝ) : ℂ) := by simpa using ((hasDerivAt_id _).mul_const d).const_add c
    have := (((((l (ze x) (ze v)).fun_pow a).fun_mul ((l (conj (ze x)) (conj (ze v))).fun_pow b)).fun_mul ((l (x 2) (v 2)).fun_pow n)).fun_mul
      (((((l (ze x) (ze v)).fun_mul (l (conj (ze x)) (conj (ze v)))).fun_add ((l (x 2) (v 2)).fun_pow 2)).const_mul (-s : ℂ)).fun_add
        ((l (inner ℝ p x) (inner ℝ p v)).const_mul (2 * I))).cexp).comp_ofReal
    have e (y : Space) : (‖y‖ : ℂ) ^ 2 = ze y * conj (ze y) + (y 2 : ℂ) ^ 2 := by rw [ze_conj]; norm_cast; /-> ⊢ ‖y‖ ^ 2 = r2 y + y.ofLp 2 ^ 2 -/ exact nsq y
    have z (t : ℝ) : ze (x + t • v) = ze x + t * ze v := by simp [ze]; /-> ⊢ ↑(x.ofLp 0) + ↑t * ↑(v.ofLp 0) + (↑(x.ofLp 1) + ↑t * ↑(v.ofLp 1)) * I = ↑(x.ofLp 0) + ↑(x.ofLp 1) * I + ↑t * (↑(v.ofLp 0) + ↑(v.ofLp 1) * I) -/ ring
    unfold HasLineDerivAt
    --> ⊢ HasDerivAt (fun t => Jf s p a b n (x + t • v)) … 0
    refine (this.congr_deriv ?_).congr_of_eventuallyEq (.of_forall fun t => ?_)
    · simp only [Jf, e, Complex.ofReal_zero, zero_mul, add_zero]; push_cast; ring
    --> t : ℝ
    --> ⊢ (fun t => Jf s p a b n (x + t • v)) t = (fun y => (ze x + ↑y * ze v) ^ a * ((starRingEnd ℂ) (ze x) + ↑y * (starRingEnd ℂ) (ze v)) ^ b * (↑(x.ofLp 2) + ↑y * ↑(v.ofLp 2)) ^ n * Complex.exp (-↑s * ((ze x + ↑y * ze v) * ((starRingEnd ℂ) (ze x) + ↑y * (starRingEnd ℂ) (ze v)) + (↑(x.ofLp 2) + ↑y * ↑(v.ofLp 2)) ^ 2) + 2 * I * (↑(inner ℝ p x) + ↑y * ↑(inner ℝ p v)))) t
    · simp [Jf, e, z, inner_add_right, inner_smul_right]
  intro G q h d
  --> G : Space → ℂ;  q : ℂ;  h : CR G q;  d : ∀ (x : Space), HasLineDerivAt ℝ (Jf s p a b n) (G x) x v
  have := integral_bilinear_hasLineDerivAt_right_eq_neg_left_of_integrable (μ := volume) (f := fun _ : Space => (1 : ℂ)) (f' := fun _ => 0)
    (g := Jf s p a b n) (g' := G) (v := v) (B := ContinuousLinearMap.mul ℝ ℂ) (by simp) (by simpa using h.1) (by simpa using (r a b n).1)
    (by intros; exact hasDerivAt_const _ _) (by intros; /-> a✝ : x✝ ∈ tsupport fun x => 1  ⊢ HasLineDerivAt ℝ (Jf s p a b n) (G x✝) x✝ v -/ exact d _)
  --> this : ∫ (x : Space), ((ContinuousLinearMap.mul ℝ ℂ) 1) (G x) = -∫ (x : Space), ((ContinuousLinearMap.mul ℝ ℂ) 0) (Jf s p a b n x)
  simpa [h.2] using this
theorem Ja (hs : 0 < s) (p a b n) : JJ s p (a + 1) b n = (b * JJ s p a (b - 1) n + I * ze p * JJ s p a b n) / s := by
  have h := Jstein hs p (unit 0) a b n; have k := Jstein hs p (unit 1) a b n
  --> h : ↑a * ze (unit 0) * JJ s p (a - 1) b n + ↑b * (starRingEnd ℂ) (ze (unit 0)) * JJ s p a (b - 1) n + ↑n * ↑((unit 0).ofLp 2) * JJ s p a b (n - 1) + -↑s * (starRingEnd ℂ) (ze (unit 0)) * JJ s p (a + 1) b n + -↑s * ze (unit 0) * JJ s p a (b + 1) n + -2 * ↑s * ↑((unit 0).ofLp 2) * JJ s p a b (n + 1) + 2 * I * ↑(inner ℝ p (unit 0)) * JJ s p a b n = 0
  --> k : ↑a * ze (unit 1) * JJ s p (a - 1) b n + ↑b * (starRingEnd ℂ) (ze (unit 1)) * JJ s p a (b - 1) n + ↑n * ↑((unit 1).ofLp 2) * JJ s p a b (n - 1) + -↑s * (starRingEnd ℂ) (ze (unit 1)) * JJ s p (a + 1) b n + -↑s * ze (unit 1) * JJ s p a (b + 1) n + -2 * ↑s * ↑((unit 1).ofLp 2) * JJ s p a b (n + 1) + 2 * I * ↑(inner ℝ p (unit 1)) * JJ s p a b n = 0
  simp [ze, unit, inn] at h k
  --> h : ↑a * JJ s p (a - 1) b n + ↑b * JJ s p a (b - 1) n + -(↑s * JJ s p (a + 1) b n) + -(↑s * JJ s p a (b + 1) n) + 2 * I * ↑(p.ofLp 0) * JJ s p a b n = 0
  --> k : ↑a * I * JJ s p (a - 1) b n + -(↑b * I * JJ s p a (b - 1) n) + ↑s * I * JJ s p (a + 1) b n + -(↑s * I * JJ s p a (b + 1) n) + 2 * I * ↑(p.ofLp 1) * JJ s p a b n = 0
  rw [eq_div_iff (mod_cast hs.ne'), ze]; /-> ⊢ JJ s p (a + 1) b n * ↑s = ↑b * JJ s p a (b - 1) n + I * (↑(p.ofLp 0) + ↑(p.ofLp 1) * I) * JJ s p a b n -/ grind [Complex.I_sq]
theorem Jb (hs : 0 < s) (p a b n) : JJ s p a (b + 1) n = (a * JJ s p (a - 1) b n + I * conj (ze p) * JJ s p a b n) / s := by
  have h := Jstein hs p (unit 0) a b n; have k := Jstein hs p (unit 1) a b n
  --> h : ↑a * ze (unit 0) * JJ s p (a - 1) b n + ↑b * (starRingEnd ℂ) (ze (unit 0)) * JJ s p a (b - 1) n + ↑n * ↑((unit 0).ofLp 2) * JJ s p a b (n - 1) + -↑s * (starRingEnd ℂ) (ze (unit 0)) * JJ s p (a + 1) b n + -↑s * ze (unit 0) * JJ s p a (b + 1) n + -2 * ↑s * ↑((unit 0).ofLp 2) * JJ s p a b (n + 1) + 2 * I * ↑(inner ℝ p (unit 0)) * JJ s p a b n = 0
  --> k : ↑a * ze (unit 1) * JJ s p (a - 1) b n + ↑b * (starRingEnd ℂ) (ze (unit 1)) * JJ s p a (b - 1) n + ↑n * ↑((unit 1).ofLp 2) * JJ s p a b (n - 1) + -↑s * (starRingEnd ℂ) (ze (unit 1)) * JJ s p (a + 1) b n + -↑s * ze (unit 1) * JJ s p a (b + 1) n + -2 * ↑s * ↑((unit 1).ofLp 2) * JJ s p a b (n + 1) + 2 * I * ↑(inner ℝ p (unit 1)) * JJ s p a b n = 0
  simp [ze, unit, inn] at h k
  --> h : ↑a * JJ s p (a - 1) b n + ↑b * JJ s p a (b - 1) n + -(↑s * JJ s p (a + 1) b n) + -(↑s * JJ s p a (b + 1) n) + 2 * I * ↑(p.ofLp 0) * JJ s p a b n = 0
  --> k : ↑a * I * JJ s p (a - 1) b n + -(↑b * I * JJ s p a (b - 1) n) + ↑s * I * JJ s p (a + 1) b n + -(↑s * I * JJ s p a (b + 1) n) + 2 * I * ↑(p.ofLp 1) * JJ s p a b n = 0
  rw [eq_div_iff (mod_cast hs.ne')]; simp [ze]; /-> ⊢ JJ s p a (b + 1) n * ↑s = ↑a * JJ s p (a - 1) b n + I * (↑(p.ofLp 0) + -(↑(p.ofLp 1) * I)) * JJ s p a b n -/ grind [Complex.I_sq]
theorem Jn (hs : 0 < s) (p a b n) : JJ s p a b (n + 1) = (n / 2 * JJ s p a b (n - 1) + I * p 2 * JJ s p a b n) / s := by
  have h := Jstein hs p (unit 2) a b n
  --> h : ↑a * ze (unit 2) * JJ s p (a - 1) b n + ↑b * (starRingEnd ℂ) (ze (unit 2)) * JJ s p a (b - 1) n + ↑n * ↑((unit 2).ofLp 2) * JJ s p a b (n - 1) + -↑s * (starRingEnd ℂ) (ze (unit 2)) * JJ s p (a + 1) b n + -↑s * ze (unit 2) * JJ s p a (b + 1) n + -2 * ↑s * ↑((unit 2).ofLp 2) * JJ s p a b (n + 1) + 2 * I * ↑(inner ℝ p (unit 2)) * JJ s p a b n = 0
  simp [ze, unit, inn] at h
  --> h : ↑n * JJ s p a b (n - 1) + -(2 * ↑s * JJ s p a b (n + 1)) + 2 * I * ↑(p.ofLp 2) * JJ s p a b n = 0
  rw [eq_div_iff (mod_cast hs.ne')]; /-> ⊢ JJ s p a b (n + 1) * ↑s = ↑n / 2 * JJ s p a b (n - 1) + I * ↑(p.ofLp 2) * JJ s p a b n -/ linear_combination -h / 2
theorem J0 (hs : 0 < s) (p) : JJ s p 0 0 0 = (π ^ 3 * hk s p : ℝ) := by rw [← gauss_cexp hs]; /-> ⊢ JJ s p 0 0 0 = ∫ (p_1 : Space), Complex.exp (-↑s * ↑‖p_1‖ ^ 2 + 2 * I * ↑(inner ℝ p p_1)) -/ simp [JJ, Jf]

def atm (m : ℕ) (a A c0 c1 c2 : ℝ) : Fn := fun x => (c0 + c1 * (a ^ 2 * r2 x - (m + 1) * a) + c2 * (a ^ 2 * (x 2 - A) ^ 2 - a / 2)) * ga a A x
theorem rad_atm (h : 0 < a) (m A c0 c1 c2) : Rad (atm m a A c0 c1 c2) :=
  ⟨ttm (by fun_prop) (rad_ga h A).tr, fun x y h k => by simp only [atm, ga, nax, h, k]⟩
def ft (f : Fn) (p : Space) : ℂ := ∫ x, Complex.exp ((2 * inner ℝ p x : ℝ) * I) * f x
theorem sp_ft (hf : Rapid f) (hg : Rapid g) (p) : sp f g p = (ft f p * conj (ft g p)).re / π ^ 3 := by
  have k {f : Fn} (hf : Rapid f) : (ft f p).re = fc f p ∧ (ft f p).im = fs f p := by
    have i : Integrable fun x => Complex.exp ((2 * inner ℝ p x : ℝ) * I) * f x :=
      hf.integrable.ofReal.bdd_mul (Continuous.aestronglyMeasurable (by fun_prop)) (.of_forall fun _ => (Complex.norm_exp_ofReal_mul_I _).le)
    exact ⟨(integral_re i).symm.trans (by simp [fc, Complex.exp_re]), (integral_im i).symm.trans (by simp [fs, Complex.exp_im])⟩
  simp [sp, k hf, k hg]
theorem ft_atm (h : 0 < a) (m z A c0 c1 c2) (p : Space) : ft (Fm m z (atm m a A c0 c1 c2)) p =
    I ^ m * Complex.exp ((2 * p 2 * A : ℝ) * I) * ((z * ze p ^ m).re * (π ^ 3 * hk a p) / a ^ m * (c0 - c1 * r2 p - c2 * p 2 ^ 2) : ℝ) := by
  have r := rJ h p
  --> r : ∀ (a_1 b n : ℕ), CR (Jf a p a_1 b n) (JJ a p a_1 b n)
  have a0 : (a : ℂ) ≠ 0 := mod_cast h.ne'
  have R (i j) := (((r i j 0).mul (c0 - c1 * (m + 1) * a - c2 * a / 2)).add ((r (i + 1) (j + 1) 0).mul (c1 * a ^ 2))).add ((r i j (0 + 1 + 1)).mul (c2 * a ^ 2))
  --> R : ∀ (i j : ℕ), CR (fun x => (↑c0 - ↑c1 * (↑m + 1) * ↑a - ↑c2 * ↑a / 2) * Jf a p i j 0 x + ↑c1 * ↑a ^ 2 * Jf a p (i + 1) (j + 1) 0 x + ↑c2 * ↑a ^ 2 * Jf a p i j (0 + 1 + 1) x) ((↑c0 - ↑c1 * (↑m + 1) * ↑a - ↑c2 * ↑a / 2) * JJ a p i j 0 + ↑c1 * ↑a ^ 2 * JJ a p (i + 1) (j + 1) 0 + ↑c2 * ↑a ^ 2 * JJ a p i j (0 + 1 + 1))
  have j1 (m) : JJ a p m 0 0 = (I * ze p / a) ^ m * JJ a p 0 0 0 := by
    induction m with
    --> R : ∀ (i j : ℕ), CR (fun x => (↑c0 - ↑c1 * (↑m + 1) * ↑a - ↑c2 * ↑a / 2) * Jf a p i j 0 x + … + …) ((↑c0 - ↑c1 * (↑m + 1) * ↑a - ↑c2 * ↑a / 2) * JJ a p i j 0 + … + …)
    --> ⊢ JJ a p 0 0 0 = (I * ze p / ↑a) ^ 0 * JJ a p 0 0 0
    | zero => simp
    --> ih : JJ a p m 0 0 = (I * ze p / ↑a) ^ m * JJ a p 0 0 0
    --> ⊢ JJ a p (m + 1) 0 0 = (I * ze p / ↑a) ^ (m + 1) * JJ a p 0 0 0
    | succ m ih => rw [Ja h, ih]; simp; /-> ⊢ I * ze p * ((I * ze p / ↑a) ^ m * JJ a p 0 0 0) / ↑a = (I * ze p / ↑a) ^ (m + 1) * JJ a p 0 0 0 -/ ring
  have j2 (m) : JJ a p 0 m 0 = (I * conj (ze p) / a) ^ m * JJ a p 0 0 0 := by
    induction m with
    --> R : ∀ (i j : ℕ), CR (fun x => (↑c0 - ↑c1 * (↑m + 1) * ↑a - ↑c2 * ↑a / 2) * Jf a p i j 0 x + … + …) ((↑c0 - ↑c1 * (↑m + 1) * ↑a - ↑c2 * ↑a / 2) * JJ a p i j 0 + … + …)
    --> ⊢ JJ a p 0 0 0 = (I * (starRingEnd ℂ) (ze p) / ↑a) ^ 0 * JJ a p 0 0 0
    | zero => simp
    --> ih : JJ a p 0 m 0 = (I * (starRingEnd ℂ) (ze p) / ↑a) ^ m * JJ a p 0 0 0
    --> ⊢ JJ a p 0 (m + 1) 0 = (I * (starRingEnd ℂ) (ze p) / ↑a) ^ (m + 1) * JJ a p 0 0 0
    | succ m ih => rw [Jb h, ih]; simp; /-> ⊢ I * (starRingEnd ℂ) (ze p) * ((I * (starRingEnd ℂ) (ze p) / ↑a) ^ m * JJ a p 0 0 0) / ↑a = … -/ ring
  rw [ft, ← integral_add_right_eq_self _ (ax A)]
  --> ⊢ ∫ (x : Space), Complex.exp (↑(2 * inner ℝ p (x + ax A)) * I) * ↑(Fm m z (atm m a A c0 c1 c2) (x + ax A)) ∂volume = …
  refine Eq.trans ?_ (((((R m 0).mul (z / 2)).add ((R 0 m).mul (conj z / 2))).mul (Complex.exp ((2 * p 2 * A : ℝ) * I))).2.trans ?_)
  --> ⊢ … = ∫ (x : Space), (fun x => … * (z / 2 * ((↑c0 - ↑c1 * (↑m + 1) * ↑a - ↑c2 * ↑a / 2) * Jf a p m 0 0 x + ↑c1 * ↑a ^ 2 * Jf a p (m + 1) (0 + 1) 0 x + ↑c2 * ↑a ^ 2 * Jf a p m 0 (0 + 1 + 1) x) + (starRingEnd ℂ) z / 2 * ((↑c0 - ↑c1 * (↑m + 1) * ↑a - ↑c2 * ↑a / 2) * Jf a p 0 m 0 x + ↑c1 * ↑a ^ 2 * Jf a p (0 + 1) (m + 1) 0 x + ↑c2 * ↑a ^ 2 * Jf a p 0 m (0 + 1 + 1) x))) x
  · congr 1; ext x
    --> x : Space  ⊢ (long)
    have e1 : ze (x + ax A) = ze x := by simp [ze, ax]
    have e2 : r2 (x + ax A) = r2 x := by simp [r2, ax]
    have e3 : (x + ax A) 2 - A = x 2 := by simp [ax]
    have e4 : inner ℝ p (ax A) = p 2 * A := by simp [inn, ax]
    simp only [Fm, atm, ga, e1, e2, e3, add_sub_cancel_right, inner_add_right, e4, Jf]
    push_cast
    simp only [Complex.re_eq_add_conj, ← ze_conj, map_mul, map_pow, mul_add, add_mul, Complex.exp_add]
    ring_nf
  --> ⊢ … * (z / 2 * ((↑c0 - ↑c1 * (↑m + 1) * ↑a - ↑c2 * ↑a / 2) * JJ a p m 0 0 + ↑c1 * ↑a ^ 2 * JJ a p (m + 1) (0 + 1) 0 + ↑c2 * ↑a ^ 2 * JJ a p m 0 (0 + 1 + 1)) + (starRingEnd ℂ) z / 2 * ((↑c0 - ↑c1 * (↑m + 1) * ↑a - ↑c2 * ↑a / 2) * JJ a p 0 m 0 + ↑c1 * ↑a ^ 2 * JJ a p (0 + 1) (m + 1) 0 + ↑c2 * ↑a ^ 2 * JJ a p 0 m (0 + 1 + 1))) = I ^ m * Complex.exp (↑(2 * p.ofLp 2 * A) * I) * …
  · rw [Jb h p (m + 1), Ja h p 0 (m + 1), Jn h p m, Jn h p 0 m, Jn h p m, Jn h p 0 m]
    simp only [Nat.add_sub_cancel, Nat.zero_sub]
    rw [j1 (m + 1), j1 m, j2 (m + 1), j2 m, J0 h]
    push_cast
    simp only [Complex.re_eq_add_conj, ← ze_conj, map_mul, map_pow, div_pow, mul_pow]
    simp only [pow_succ _ m]
    field_simp
    --> ⊢ ↑(hk a p) * (2 * (↑c0 - ↑c1 * (↑m + 1) * ↑a) - ↑a * ↑c2 + 2 * ↑c1 * ((↑m + 1) * ↑a + I ^ 2 * (starRingEnd ℂ) (ze p) * ze p) + ↑c2 * (↑a + ↑(p.ofLp 2) * I * (0 + 2 * ↑(p.ofLp 2) * I))) * (z * ze p ^ m + (starRingEnd ℂ) z * (starRingEnd ℂ) (ze p) ^ m) = 2 * ↑(hk a p) * (z * ze p ^ m + (starRingEnd ℂ) z * (starRingEnd ℂ) (ze p) ^ m) * (↑c0 - ↑c1 * (starRingEnd ℂ) (ze p) * ze p - ↑(p.ofLp 2) ^ 2 * ↑c2)
    ring_nf; simp only [Complex.I_sq]; ring
theorem ov_eq (ht : 0 ≤ t) (ha : 0 < a) (hb : 0 < b) : ov m t a A b B =
    cm m * (exp (-(A - B) ^ 2 / (t + 1 / a + 1 / b)) / ((t + 1 / a + 1 / b) ^ (m + 1) * √(t + 1 / a + 1 / b))) / (a ^ (m + 1) * √a * (b ^ (m + 1) * √b)) := by
  have hS : 0 < t + 1 / a + 1 / b := by positivity
  simp only [ov, show a + b + a * b * t = a * b * (t + 1 / a + 1 / b) by field_simp; /-> ⊢ a + b + a * b * t = b * (a * t + 1) + a -/ ring]
  --> ⊢ cm m * rexp (-(a * b * (A - B) ^ 2 / (a * b * (t + 1 / a + 1 / b)))) / ((a * b * (t + 1 / a + 1 / b)) ^ (m + 1) * √(a * b * (t + 1 / a + 1 / b))) = …
  generalize t + 1 / a + 1 / b = S at *
  --> S : ℝ;  hS : 0 < S
  --> ⊢ cm m * rexp (-(a * b * (A - B) ^ 2 / (a * b * S))) / ((a * b * S) ^ (m + 1) * √(a * b * S)) = cm m * (rexp (-(A - B) ^ 2 / S) / (S ^ (m + 1) * √S)) / …
  rw [sqrt_mul (by positivity), sqrt_mul ha.le]; simp only [mul_pow]; /-> ⊢ … / (a ^ (m + 1) * b ^ (m + 1) * S ^ (m + 1) * (√a * √b * √S)) = … -/ field_simp
theorem sq3 {x : ℝ} (h : 0 ≤ x) : √x ^ 3 = x * √x := by rw [pow_succ, sq_sqrt h]
theorem HG_atm (ht : 0 ≤ t) (ha : 0 < a) (hb : 0 < b) (m A B c0 c1 c2 d0 d1 d2) :
    Bh (HG t) m (atm m a A c0 c1 c2) (atm m b B d0 d1 d2) = ov m t a A b B * ovp m (t + 1 / a + 1 / b) (A - B) c0 c1 c2 d0 d1 d2 := by
  have R1 (z) := (trial_Fm (rad_atm ha m A c0 c1 c2).tr m z).rapid
  --> R1 : ∀ (z : ℂ), Rapid (Fm m z (atm m a A c0 c1 c2))
  have R2 (z) := (trial_Fm (rad_atm hb m B d0 d1 d2).tr m z).rapid
  --> R2 : ∀ (z : ℂ), Rapid (Fm m z (atm m b B d0 d1 d2))
  rw [ov_eq ht ha hb]
  --> ⊢ … = cm m * (rexp (-(A - B) ^ 2 / (t + 1 / a + 1 / b)) / ((t + 1 / a + 1 / b) ^ (m + 1) * √(t + 1 / a + 1 / b))) / (a ^ (m + 1) * √a * (b ^ (m + 1) * √b)) * …
  obtain ⟨S, eS⟩ : ∃ S, t + 1 / a + 1 / b = S := ⟨_, rfl⟩
  obtain ⟨d, ed⟩ : ∃ d, A - B = d := ⟨_, rfl⟩
  have hS : 0 < S := by rw [← eS]; /-> ⊢ 0 < t + 1 / a + 1 / b -/ positivity
  have S0 : (S : ℂ) ≠ 0 := mod_cast hS.ne'
  let E (p : Space) := exp (-S * ‖p‖ ^ 2) * cos (2 * d * p 2)
  have mo (n : ℕ) (v : ℝ) (hv : JJ S (ax d) 0 0 n = v * JJ S (ax d) 0 0 0) (k : ℕ) :
      Rep (fun p => r2 p ^ k * p 2 ^ n * E p) (k.factorial / S ^ k * v * (π ^ 3 * hk S (ax d))) := by
    have j : JJ S (ax d) k k n = (k.factorial / S ^ k * v * (π ^ 3 * hk S (ax d)) : ℝ) := by
      induction k with
      --> ⊢ JJ S (ax d) 0 0 n = ↑(↑(Nat.factorial 0) / S ^ 0 * v * (π ^ 3 * hk S (ax d)))
      | zero => simp [hv, J0 hS]
      --> ih : JJ S (ax d) k k n = ↑(↑k.factorial / S ^ k * v * (π ^ 3 * hk S (ax d)))
      --> ⊢ JJ S (ax d) (k + 1) (k + 1) n = ↑(↑(k + 1).factorial / S ^ (k + 1) * v * (π ^ 3 * hk S (ax d)))
      | succ k ih => rw [Ja hS, Nat.add_sub_cancel, ih, show ze (ax d) = 0 by simp [ze, ax]]; push_cast [Nat.factorial_succ]; field_simp; /-> ⊢ ((↑k + 1) * ↑k.factorial * ↑v * ↑π ^ 3 * ↑(hk S (ax d)) + ↑S ^ k * I * 0 * JJ S (ax d) k (k + 1) n) * ↑S ^ (k + 1) = (↑k + 1) * ↑k.factorial * ↑S ^ k * ↑v * ↑π ^ 3 * ↑(hk S (ax d)) * ↑S -/ ring
    have i := (rJ hS (ax d) k k n).1
    --> i : Integrable (Jf S (ax d) k k n) volume
    refine Rep.congr ⟨i.re, (integral_re i).trans congr(Complex.re $j)⟩ fun p => ?_
    --> p : Space  ⊢ r2 p ^ k * p.ofLp 2 ^ n * E p = RCLike.re (Jf S (ax d) k k n p)
    simp only [Jf, ← mul_pow, ze_conj, ← Complex.ofReal_pow, ← Complex.ofReal_mul, RCLike.re_to_complex, Complex.re_ofReal_mul, Complex.exp_re]
    --> ⊢ r2 p ^ k * p.ofLp 2 ^ n * E p = r2 p ^ k * p.ofLp 2 ^ n * (rexp (-↑S * ↑(‖p‖ ^ 2) + 2 * I * ↑(inner ℝ (ax d) p)).re * cos (-↑S * ↑(‖p‖ ^ 2) + 2 * I * ↑(inner ℝ (ax d) p)).im)
    simp [E, inn, ax, ← Complex.ofReal_pow, mul_assoc]
  have d2' : ax d 2 = d := by simp [ax]
  have m0 := mo 0 1 (by simp)
  --> m0 : ∀ (k : ℕ), Rep (fun p => r2 p ^ k * p.ofLp 2 ^ 0 * E p) (↑k.factorial / S ^ k * 1 * (π ^ 3 * hk S (ax d)))
  have m2 := mo 2 ((1 / 2 - d ^ 2 / S) / S) (by simp [Jn hS, d2']; field_simp; ring_nf; simp; /-> ⊢ JJ S (ax d) 0 0 0 * ↑S + -(JJ S (ax d) 0 0 0 * ↑d ^ 2 * 2) = JJ S (ax d) 0 0 0 * ↑S - JJ S (ax d) 0 0 0 * ↑d ^ 2 * 2 -/ ring)
  --> m2 : ∀ (k : ℕ), Rep (fun p => r2 p ^ k * p.ofLp 2 ^ 2 * E p) (↑k.factorial / S ^ k * ((1 / 2 - d ^ 2 / S) / S) * (π ^ 3 * hk S (ax d)))
  have m4 := mo 4 ((3 / 4 - 3 * (d ^ 2 / S) + (d ^ 2 / S) ^ 2) / S ^ 2) (by simp [Jn hS, d2']; field_simp; ring_nf; /-> ⊢ JJ S (ax d) 0 0 0 * ↑S * I ^ 2 * ↑d ^ 2 * 48 + JJ S (ax d) 0 0 0 * ↑S ^ 2 * 12 + JJ S (ax d) 0 0 0 * I ^ 4 * ↑d ^ 4 * 16 = -(JJ S (ax d) 0 0 0 * ↑S * ↑d ^ 2 * 48) + JJ S (ax d) 0 0 0 * ↑S ^ 2 * 12 + JJ S (ax d) 0 0 0 * ↑d ^ 4 * 16 -/ simp <;> ring)
  --> m4 : ∀ (k : ℕ), Rep (fun p => r2 p ^ k * p.ofLp 2 ^ 4 * E p) (↑k.factorial / S ^ k * ((3 / 4 - 3 * (d ^ 2 / S) + (d ^ 2 / S) ^ 2) / S ^ 2) * (π ^ 3 * hk S (ax d)))
  have R := (((((((m0 m).mul (c0 * d0)).sub ((m0 (m + 1)).mul (c0 * d1 + c1 * d0))).sub ((m2 m).mul (c0 * d2 + c2 * d0))).add
    ((m0 (m + 1 + 1)).mul (c1 * d1))).add ((m2 (m + 1)).mul (c1 * d2 + c2 * d1))).add ((m4 m).mul (c2 * d2))).mul (1 / (a ^ (m + 1) * √a * (b ^ (m + 1) * √b)))
  have p3 : π ^ 3 = (√π ^ 3) ^ 2 := by rw [← pow_mul, pow_mul', sq_sqrt pi_pos.le]
  refine (((FHG ht (R1 1) (R2 1)).add (FHG ht (R1 I) (R2 I))).eq R fun p => ?_).trans ?_
  --> p : Space  ⊢ (long)
  · have c (u v α β : ℝ) : (I ^ m * Complex.exp (α * I) * u * conj (I ^ m * Complex.exp (β * I) * v)).re = u * v * cos (α - β) := by
      have : I ^ m * conj (I ^ m) = 1 := by rw [map_pow, ← mul_pow]; /-> ⊢ (I * (starRingEnd ℂ) I) ^ m = 1 -/ simp
      trans (Complex.exp (α * I) * u * conj (Complex.exp (β * I) * v)).re
      --> ⊢ … = (Complex.exp (↑α * I) * ↑u * (starRingEnd ℂ) (Complex.exp (↑β * I) * ↑v)).re
      · congr 1; simp only [map_mul]; /-> ⊢ I ^ m * Complex.exp (↑α * I) * ↑u * ((starRingEnd ℂ) (I ^ m) * (starRingEnd ℂ) (Complex.exp (↑β * I)) * (starRingEnd ℂ) ↑v) = Complex.exp (↑α * I) * ↑u * ((starRingEnd ℂ) (Complex.exp (↑β * I)) * (starRingEnd ℂ) ↑v) -/ linear_combination (Complex.exp (α * I) * u * (conj (Complex.exp (β * I)) * conj (v : ℂ))) * this
      --> ⊢ (Complex.exp (↑α * I) * ↑u * (starRingEnd ℂ) (Complex.exp (↑β * I) * ↑v)).re = u * v * cos (α - β)
      · simp [cos_sub]; /-> ⊢ cos α * u * (cos β * v) + sin α * u * (sin β * v) = u * v * (cos α * cos β + sin α * sin β) -/ ring
    have n : r2 p ^ m = (1 * ze p ^ m).re ^ 2 + (I * ze p ^ m).re ^ 2 := by
      rw [r2, ← Complex.normSq_add_mul_I, ← map_pow, Complex.normSq_apply]; /-> ⊢ ((↑(p.ofLp 0) + ↑(p.ofLp 1) * I) ^ m).re * ((↑(p.ofLp 0) + ↑(p.ofLp 1) * I) ^ m).re + ((↑(p.ofLp 0) + ↑(p.ofLp 1) * I) ^ m).im * ((↑(p.ofLp 0) + ↑(p.ofLp 1) * I) ^ m).im = … -/ simp [ze, sq]
    have e : E p = exp (-t * ‖p‖ ^ 2) * exp (-a⁻¹ * ‖p‖ ^ 2) * exp (-b⁻¹ * ‖p‖ ^ 2) * cos (2 * p 2 * A - 2 * p 2 * B) := by
      simp only [E, ← exp_add, ← eS, ← ed]; /-> ⊢ rexp (-(t + 1 / a + 1 / b) * ‖p‖ ^ 2) * cos (2 * (A - B) * p.ofLp 2) = rexp (-t * ‖p‖ ^ 2 + -a⁻¹ * ‖p‖ ^ 2 + -b⁻¹ * ‖p‖ ^ 2) * … -/ ring_nf
    simp only [sp_ft (R1 _) (R2 _), ft_atm ha, ft_atm hb, c, e, hk, pow_succ _ m, pow_succ _ (m + 1), n, sqrt_mul pi_pos.le, mul_pow, sq3 ha.le, sq3 hb.le, p3]
    generalize (1 * ze p ^ m).re = u; generalize (I * ze p ^ m).re = v
    --> u v : ℝ  ⊢ (long)
    generalize rexp (-t * _) = e1; generalize rexp (-a⁻¹ * _) = e2; generalize rexp (-b⁻¹ * _) = e3; generalize cos _ = e4
    --> e1 e2 e3 e4 : ℝ  ⊢ (long)
    field_simp; /-> ⊢ e1 * e2 * (c0 - c1 * r2 p - c2 * p.ofLp 2 ^ 2) * e3 * (d0 - r2 p * d1 - p.ofLp 2 ^ 2 * d2) * e4 * (u ^ 2 + v ^ 2) = e1 * e2 * e3 * e4 * (u ^ 2 + v ^ 2) * (c0 * d0 - r2 p * (c0 * d1 + c1 * d0) - p.ofLp 2 ^ 2 * (c0 * d2 + c2 * d0) + c1 * r2 p ^ 2 * d1 + r2 p * p.ofLp 2 ^ 2 * (c1 * d2 + c2 * d1) + c2 * p.ofLp 2 ^ 4 * d2) -/ ring
  · simp only [eS, ed, ovp, cm, hk, p3, sqrt_mul pi_pos.le, mul_pow, sq3 hS.le, Nat.factorial_succ, pow_succ _ m, pow_succ _ (m + 1),
      show -S⁻¹ * ‖ax d‖ ^ 2 = -d ^ 2 / S by simp [nsq, ax]; /-> ⊢ -(S⁻¹ * d ^ 2) = -d ^ 2 / S -/ ring]
    generalize rexp _ = e
    --> e : ℝ  ⊢ (long)
    push_cast; field_simp; ring

def att (m : ℕ) (a A : ℝ) (k : ℕ) : Fn := atm m a A (ty0 m a k) (ty1 a k) (ty2 k)
theorem rad_att (h : 0 < a) (m A k) : Rad (att m a A k) := rad_atm h _ _ _ _ _
theorem att0 (m a A) : att m a A 0 = ga a A := by ext x; /-> x : Space  ⊢ att m a A 0 x = ga a A x -/ simp [att, atm, ty0, ty1, ty2]
theorem att1 (h : 0 < a) (m A) : att m a A 1 = fun x => r2 x * ga a A x := by
  ext x; simp [att, atm, ty0, ty1, ty2]; left; field_simp; /-> x : Space  ⊢ ↑m + 1 + (a * r2 x - (↑m + 1)) = a * r2 x -/ ring
theorem HG_att (ht : 0 ≤ t) (ha : 0 < a) (hb : 0 < b) (m A B k l) : Bh (HG t) m (att m a A k) (att m b B l) = ovt m t a A k b B l := by
  rw [att, att, HG_atm ht ha hb, ovt]
  --> ⊢ ov m t a A b B * ovp m (t + 1 / a + 1 / b) (A - B) (ty0 m a k) (ty1 a k) (ty2 k) (ty0 m b l) (ty1 b l) (ty2 l) = if k = 0 ∧ l = 0 then ov m t a A b B else ov m t a A b B * ovp m (t + 1 / a + 1 / b) (A - B) (ty0 m a k) (ty1 a k) (ty2 k) (ty0 m b l) (ty1 b l) (ty2 l)
  split_ifs with h
  --> h : k = 0 ∧ l = 0  ⊢ … = ov m t a A b B
  · simp [h, ovp, ty0, ty1, ty2]
  --> h : ¬(k = 0 ∧ l = 0)
  --> ⊢ ov m t a A b B * ovp m (t + 1 / a + 1 / b) (A - B) (ty0 m a k) (ty1 a k) (ty2 k) (ty0 m b l) (ty1 b l) (ty2 l) = ov m t a A b B * ovp m (t + 1 / a + 1 / b) (A - B) (ty0 m a k) (ty1 a k) (ty2 k) (ty0 m b l) (ty1 b l) (ty2 l)
  · rfl
theorem HG_ga (ht : 0 ≤ t) (ha : 0 < a) (hb : 0 < b) (m A B) : Bh (HG t) m (ga a A) (ga b B) = ov m t a A b B := by
  simpa [att0, ovt] using HG_att ht ha hb m A B 0 0
theorem Bh_ip (h : Rad R) (h' : Rad R') (m) : Bh ip m R R' = Bh (HG 0) m R R' := by
  simp only [Bh, HG_zero (trial_Fm h.tr _ _).rapid (trial_Fm h'.tr _ _).rapid]
theorem ip_att (ha : 0 < a) (hb : 0 < b) (m A B k l) : Bh ip m (att m a A k) (att m b B l) = ovt m 0 a A k b B l := by
  rw [Bh_ip (rad_att ha _ _ _) (rad_att hb _ _ _), HG_att le_rfl ha hb]
theorem ip_ga (ha : 0 < a) (hb : 0 < b) (m A B) : Bh ip m (ga a A) (ga b B) = ov m 0 a A b B := by
  simpa [att0, ovt] using ip_att ha hb m A B 0 0
theorem T_att (ha : 0 < a) (hg : Trial g) (m z A) : Tf (Fm m z (ga a A)) g = ip (Fm m z (att m a A 2)) g := by
  have T (k) := trial_Fm (rad_att ha m A k).tr m z
  --> T : ∀ (k : ℕ), Trial (Fm m z (att m a A k))
  rw [← att0 m]
  --> ⊢ Tf (Fm m z (att m a A 0)) g = ip (Fm m z (att m a A 2)) g
  refine (FT (T 0) hg).eq (Fip (T 2).rapid hg.rapid) fun p => ?_
  --> p : Space  ⊢ 2 * ‖p‖ ^ 2 * sp (Fm m z (att m a A 0)) g p = sp (Fm m z (att m a A 2)) g p
  rw [sp_ft (T 0).rapid hg.rapid, sp_ft (T 2).rapid hg.rapid, ← mul_div_assoc, ← Complex.re_ofReal_mul]
  --> ⊢ (↑(2 * ‖p‖ ^ 2) * (ft (Fm m z (att m a A 0)) p * (starRingEnd ℂ) (ft g p))).re / π ^ 3 = (ft (Fm m z (att m a A 2)) p * (starRingEnd ℂ) (ft g p)).re / π ^ 3
  congr 2
  --> ⊢ ↑(2 * ‖p‖ ^ 2) * … = ft (Fm m z (att m a A 2)) p * (starRingEnd ℂ) (ft g p)
  simp only [att, ft_atm ha, nsq, r2]; generalize (z * ze p ^ m).re = u
  --> u : ℝ  ⊢ (long)
  simp [ty0, ty1, ty2]; /-> ⊢ 2 * (↑(p.ofLp 0) ^ 2 + ↑(p.ofLp 1) ^ 2 + ↑(p.ofLp 2) ^ 2) * (I ^ m * Complex.exp (2 * ↑(p.ofLp 2) * ↑A * I) * (↑u * (↑π ^ 3 * ↑(hk a p)) / ↑a ^ m) * (starRingEnd ℂ) (ft g p)) = I ^ m * Complex.exp (2 * ↑(p.ofLp 2) * ↑A * I) * (↑u * (↑π ^ 3 * ↑(hk a p)) / ↑a ^ m * (2 * (↑(p.ofLp 0) ^ 2 + ↑(p.ofLp 1) ^ 2) + 2 * ↑(p.ofLp 2) ^ 2)) * (starRingEnd ℂ) (ft g p) -/ ring
theorem T_ga (ha : 0 < a) (hb : 0 < b) (m A B) : Bh Tf m (ga a A) (ga b B) = ovt m 0 a A 2 b B 0 := by
  rw [← ip_att ha hb, att0]; /-> ⊢ Bh Tf m (ga a A) (ga b B) = Bh ip m (att m a A 2) (ga b B) -/ simp only [Bh, T_att ha (trial_Fm (rad_ga hb B).tr _ _)]

theorem fboys_eq (n x) : Numerics.fboys n x = Numerics.boys n x := by
  unfold Numerics.fboys
  --> ⊢ (if x < if n < 2 then 1e-10 else 3e-3 then Numerics.boys n x else if n = 0 then Numerics.erfq √x else Numerics.bup n x (rexp (-x)) (Numerics.erfq √x)) = Numerics.boys n x
  have : (0 : ℝ) < if n < 2 then 0.0000000001 else 0.003 := by split_ifs <;> norm_num
  generalize (if n < 2 then (0.0000000001 : ℝ) else 0.003) = y at *
  --> y : ℝ;  this : 0 < y  ⊢ (if x < y then Numerics.boys n x else …) = Numerics.boys n x
  by_cases h : x < y
  --> h : x < y
  · simp [h]
  --> h : ¬x < y
  have hx : 0 < x := by linarith
  have e : Numerics.erfq √x = Numerics.boys 0 x := by
    have := (softCoulomb_eq_erf 1 (sqrt_pos.2 hx).ne').symm.trans (softCoulomb_eq_boys _ _)
    --> this : Numerics.erf (1 * √x) / √x = 2 * 1 / √π * Numerics.boys 0 (1 ^ 2 * √x ^ 2)
    simp only [one_mul, one_pow, sq_sqrt hx.le] at this
    --> this : Numerics.erf √x / √x = 2 * 1 / √π * Numerics.boys 0 x
    rw [Numerics.erfq, mul_div_assoc, this, Numerics.hsp]; /-> ⊢ √π / 2 * (2 * 1 / √π * Numerics.boys 0 x) = Numerics.boys 0 x -/ field_simp
  have this (n) : Numerics.bup n x (exp (-x)) (Numerics.boys 0 x) = Numerics.boys n x := by
    induction n with
    --> ⊢ Numerics.bup 0 x (rexp (-x)) (Numerics.boys 0 x) = Numerics.boys 0 x
    | zero => rw [Numerics.bup]; /-> ⊢ (if 0 = 0 then Numerics.boys 0 x else ((2 * ↑0 - 1) * Numerics.bup (0 - 1) x (rexp (-x)) (Numerics.boys 0 x) - rexp (-x)) / (2 * x)) = Numerics.boys 0 x -/ simp
    --> ih : Numerics.bup n x (rexp (-x)) (Numerics.boys 0 x) = Numerics.boys n x
    --> ⊢ Numerics.bup (n + 1) x (rexp (-x)) (Numerics.boys 0 x) = Numerics.boys (n + 1) x
    | succ n ih => rw [Numerics.bup]; simp [ih]; field_simp; /-> ⊢ (2 * (↑n + 1) - 1) * Numerics.boys n x - rexp (-x) = 2 * x * Numerics.boys (n + 1) x -/ linear_combination boys_succ n x
  rw [if_neg h, e, this]; /-> ⊢ (if n = 0 then Numerics.boys 0 x else Numerics.boys n x) = Numerics.boys n x -/ split_ifs with k <;> simp [k]
theorem In_int {S : ℝ} (hS : 0 < S) (k : ℕ) (d : ℝ) :
    IntegrableOn (fun t => π * cm k * (exp (-d ^ 2 / (t + S)) / ((t + S) ^ (k + 1) * √(t + S)))) (Set.Ioi 0) ∧
    ∫ t in Set.Ioi 0, π * cm k * (exp (-d ^ 2 / (t + S)) / ((t + S) ^ (k + 1) * √(t + S))) = In k S d := by
  let G (u : ℝ) := ∫ w in (0 : ℝ)..u, w ^ (2 * k) * exp (-d ^ 2 * w ^ 2)
  have dG (u) : HasDerivAt G (u ^ (2 * k) * exp (-d ^ 2 * u ^ 2)) u :=
    (Continuous.integral_hasStrictDerivAt (f := fun w : ℝ => w ^ (2 * k) * exp (-d ^ 2 * w ^ 2)) (by fun_prop) 0 u).hasDerivAt
  have D : ∀ t ∈ Set.Ici (0 : ℝ), HasDerivAt (fun t => -2 * π * cm k * G (√(t + S))⁻¹) (π * cm k * (exp (-d ^ 2 / (t + S)) / ((t + S) ^ (k + 1) * √(t + S)))) t := by
    intro t (ht : 0 ≤ t)
    --> t : ℝ;  ht : 0 ≤ t
    have p : 0 < t + S := by positivity
    refine (((dG _).comp t ((((hasDerivAt_id' t).add_const S).sqrt p.ne').fun_inv (by positivity))).const_mul _).congr_deriv ?_
    --> ⊢ -2 * π * cm k * ((√(t + S))⁻¹ ^ (2 * k) * rexp (-d ^ 2 * (√(t + S))⁻¹ ^ 2) * (-(1 / (2 * √(t + S))) / √(t + S) ^ 2)) = π * cm k * …
    simp only [pow_mul, inv_pow, sq_sqrt p.le, pow_succ _ k]; /-> ⊢ -2 * π * cm k * (((t + S) ^ k)⁻¹ * rexp (-d ^ 2 * (t + S)⁻¹) * (-(1 / (2 * √(t + S))) / (t + S))) = π * cm k * (rexp (-d ^ 2 / (t + S)) / ((t + S) ^ k * (t + S) * √(t + S))) -/ field_simp
  have L := ((dG 0).continuousAt.tendsto.comp (tendsto_sqrt_atTop.comp (tendsto_atTop_add_const_right _ S tendsto_id)).inv_tendsto_atTop).const_mul (-2 * π * cm k)
  --> L : Tendsto (fun x => -2 * π * cm k * (G ∘ ((fun x => √x) ∘ fun x => id x + S)⁻¹) x) atTop (𝓝 (-2 * π * cm k * G 0))
  have P : ∀ t ∈ Set.Ioi (0 : ℝ), 0 ≤ π * cm k * (exp (-d ^ 2 / (t + S)) / ((t + S) ^ (k + 1) * √(t + S))) := fun t (ht : 0 < t) => by unfold cm; /-> t : ℝ;  ht : 0 < t  ⊢ 0 ≤ π * (√π ^ 3 * ↑k.factorial) * (rexp (-d ^ 2 / (t + S)) / ((t + S) ^ (k + 1) * √(t + S))) -/ positivity
  refine ⟨integrableOn_Ioi_deriv_of_nonneg' D P L, (integral_Ioi_of_hasDerivAt_of_nonneg' D P L).trans ?_⟩
  --> ⊢ -2 * π * cm k * G 0 - -2 * π * cm k * G (√(0 + S))⁻¹ = In k S d
  have : G (√S)⁻¹ = (√S)⁻¹ * ((S ^ k)⁻¹ * Numerics.boys k (d ^ 2 / S)) := by
    have := intervalIntegral.mul_integral_comp_mul_left (a := 0) (b := 1) (f := fun w : ℝ => w ^ (2 * k) * exp (-d ^ 2 * w ^ 2)) (c := (√S)⁻¹)
    --> this : (√S)⁻¹ * ∫ (x : ℝ) in 0..1, ((√S)⁻¹ * x) ^ (2 * k) * rexp (-d ^ 2 * ((√S)⁻¹ * x) ^ 2) = ∫ (x : ℝ) in (√S)⁻¹ * 0..(√S)⁻¹ * 1, x ^ (2 * k) * rexp (-d ^ 2 * x ^ 2)
    rw [mul_zero, mul_one] at this
    --> this : … = ∫ (x : ℝ) in 0..(√S)⁻¹, x ^ (2 * k) * rexp (-d ^ 2 * x ^ 2)
    refine this.symm.trans ?_
    --> ⊢ (√S)⁻¹ * ∫ (x : ℝ) in 0..1, ((√S)⁻¹ * x) ^ (2 * k) * rexp (-d ^ 2 * ((√S)⁻¹ * x) ^ 2) = …
    rw [Numerics.boys, ← intervalIntegral.integral_const_mul (S ^ k)⁻¹]
    --> ⊢ … = (√S)⁻¹ * ∫ (x : ℝ) in 0..1, (S ^ k)⁻¹ * (x ^ (2 * k) * rexp (-(d ^ 2 / S) * x ^ 2))
    congr 2; ext w; simp only [pow_mul, mul_pow, inv_pow, sq_sqrt hS.le]; /-> w : ℝ  ⊢ (S ^ k)⁻¹ * (w ^ 2) ^ k * rexp (-d ^ 2 * (S⁻¹ * w ^ 2)) = (S ^ k)⁻¹ * ((w ^ 2) ^ k * rexp (-(d ^ 2 / S) * w ^ 2)) -/ field_simp
  rw [zero_add, this, In, fboys_eq, Numerics.cIn]; simp [G]; /-> ⊢ 2 * π * cm k * ((√S)⁻¹ * ((S ^ k)⁻¹ * Numerics.boys k (d ^ 2 / S))) = 2 * π * cm k * Numerics.boys k (d ^ 2 / S) / (S ^ k * √S) -/ field_simp
theorem D_atm (ha : 0 < a) (hb : 0 < b) (m A B c0 c1 d0 d1) :
    Bh Df m (atm m a A c0 c1 0) (atm m b B d0 d1 0) = (c0 * d0 * In m (1 / a + 1 / b) (A - B) - (c0 * d1 + c1 * d0) * In (m + 1) (1 / a + 1 / b) (A - B) +
      c1 * d1 * In (m + 1 + 1) (1 / a + 1 / b) (A - B)) / (a ^ (m + 1) * √a * (b ^ (m + 1) * √b)) := by
  have H (z) := D_heat (trial_Fm (rad_atm ha m A c0 c1 0).tr m z).rapid (trial_Fm (rad_atm hb m B d0 d1 0).tr m z).rapid
  --> H : ∀ (z : ℂ), IntegrableOn (fun t => π * HG t (Fm m z (atm m a A c0 c1 0)) (Fm m z (atm m b B d0 d1 0))) (Set.Ioi 0) volume ∧ ∫ (t : ℝ) in Set.Ioi 0, π * HG t (Fm m z (atm m a A c0 c1 0)) (Fm m z (atm m b B d0 d1 0)) = Df (Fm m z (atm m a A c0 c1 0)) (Fm m z (atm m b B d0 d1 0))
  have hS : 0 < 1 / a + 1 / b := by positivity
  have K (k) := In_int hS k (A - B)
  --> K : ∀ (k : ℕ), IntegrableOn (fun t => π * cm k * (rexp (-(A - B) ^ 2 / (t + (1 / a + 1 / b))) / ((t + (1 / a + 1 / b)) ^ (k + 1) * √(t + (1 / a + 1 / b))))) (Set.Ioi 0) volume ∧ ∫ (t : ℝ) in Set.Ioi 0, π * cm k * (rexp (-(A - B) ^ 2 / (t + (1 / a + 1 / b))) / ((t + (1 / a + 1 / b)) ^ (k + 1) * √(t + (1 / a + 1 / b)))) = In k (1 / a + 1 / b) (A - B)
  rw [Bh, ← (H 1).2, ← (H I).2, ← integral_add (H 1).1 (H I).1]
  --> ⊢ ∫ (a_1 : ℝ) in Set.Ioi 0, π * HG a_1 (Fm m 1 (atm m a A c0 c1 0)) (Fm m 1 (atm m b B d0 d1 0)) + π * HG a_1 (Fm m I (atm m a A c0 c1 0)) (Fm m I (atm m b B d0 d1 0)) = …
  simp only [← fun k => (K k).2, ← integral_const_mul]
  rw [← integral_sub ((K _).1.const_mul _) ((K _).1.const_mul _), ← integral_add (by exact ((K _).1.const_mul _).sub ((K _).1.const_mul _)) ((K _).1.const_mul _), ← integral_div]
  refine setIntegral_congr_fun measurableSet_Ioi fun t (ht : 0 < t) => ?_
  --> t : ℝ;  ht : 0 < t  ⊢ (long)
  simp only [← mul_add π]
  rw [← Bh, HG_atm ht.le ha hb, ov_eq ht.le ha hb, add_assoc t]
  have : 0 < t + (1 / a + 1 / b) := by positivity
  generalize t + (1 / a + 1 / b) = S at *
  --> S : ℝ;  this : 0 < S
  --> ⊢ π * (cm m * (rexp (-(A - B) ^ 2 / S) / (S ^ (m + 1) * √S)) / … * ovp m S (A - B) c0 c1 0 d0 d1 0) = (c0 * d0 * (π * cm m * (rexp (-(A - B) ^ 2 / S) / (S ^ (m + 1) * √S))) - (c0 * d1 + c1 * d0) * (π * cm (m + 1) * (rexp (-(A - B) ^ 2 / S) / (S ^ (m + 1 + 1) * √S))) + c1 * d1 * (π * cm (m + 1 + 1) * (rexp (-(A - B) ^ 2 / S) / (S ^ (m + 1 + 1 + 1) * √S)))) / (a ^ (m + 1) * √a * (b ^ (m + 1) * √b))
  simp only [ovp, cm, Nat.factorial_succ, pow_succ S m, pow_succ S (m + 1), pow_succ S (m + 1 + 1)]
  push_cast; field_simp; /-> ⊢ S * (S * (S * (S * c0 * d0 - (c0 * d1 + d0 * c1) * (↑m + 1)) * 2 - 0 * (c0 + d0) * (S - (A - B) ^ 2 * 2) + d1 * c1 * (↑m + 1) * 2 * (↑m + 2)) + (↑m + 1) * 0 * (S - (A - B) ^ 2 * 2) * (c1 + d1)) * 4 + 0 ^ 2 * 2 * (S * 3 * (S - (A - B) ^ 2 * 4) + (A - B) ^ 4 * 4) = S ^ 2 * 2 * 4 * (S * (S * c0 * d0 - (c0 * d1 + d0 * c1) * (↑m + 1)) + d1 * c1 * (↑m + 1) * (↑m + 1 + 1)) -/ ring
end HF
end
end

-- Module PF
section
noncomputable section
namespace HF
open QM Real Finset Filter Topology
variable {f g v : Fn} {t : ℝ} {κ : Type} [Fintype κ]

theorem pk_fin {X : Type} {K : X → X → ℝ} (h : PosKernel K) {ι : Type} [Fintype ι] (c : ι → ℝ) (x : ι → X) :
    0 ≤ ∑ i, ∑ j, c i * c j * K (x i) (x j) := by
  have := h.nonneg _ (fun i => c ((Fintype.equivFin ι).symm i)) (fun i => x ((Fintype.equivFin ι).symm i))
  --> this : 0 ≤ ∑ i, ∑ j, c ((Fintype.equivFin ι).symm i) * K (x ((Fintype.equivFin ι).symm i)) (x ((Fintype.equivFin ι).symm j)) * c ((Fintype.equivFin ι).symm j)
  refine this.trans_eq (Fintype.sum_equiv (Fintype.equivFin ι).symm _ _ fun i => Fintype.sum_equiv (Fintype.equivFin ι).symm _ _ fun j => by ring)

/-- The operator Schur test. -/
theorem schur_abs {V : Type} {B : V → V → ℝ} (hB : PosKernel B) {q : V → ℝ} {ε : ℝ} (hε : 0 < ε) (hq : ∀ v, ε * B v v ≤ q v)
    (d : κ → ℝ) (e : κ → V) {ι : Type} [Fintype ι] (w : ι → ℝ) (W : ι → V → V) (hw : ∀ i, 0 ≤ w i)
    (sy : ∀ i u v, B u (W i v) = B (W i u) v) (hW : ∀ v, ∑ i, w i * q (W i v) ≤ q v) :
    ∑ i, w i * ∑ a, ∑ b, d a * d b * B (e a) (W i (e b)) ^ 2 ≤ ∑ a, ∑ b, d a * d b * B (e a) (e b) ^ 2 := by
  have B2 := hB.pow 2
  --> B2 : PosKernel fun x y => B x y ^ 2
  have m0 := pk_fin B2 d e
  --> m0 : 0 ≤ ∑ i, ∑ j, d i * d j * B (e i) (e j) ^ 2
  by_contra! hc
  --> hc : ∑ a, ∑ b, d a * d b * B (e a) (e b) ^ 2 < ∑ i, w i * ∑ a, ∑ b, d a * d b * B (e a) (W i (e b)) ^ 2
  --> ⊢ False
  obtain ⟨M, h1, h2⟩ := exists_between hc
  --> M : ℝ;  h1 : ∑ a, ∑ b, d a * d b * B (e a) (e b) ^ 2 < M
  --> h2 : M < ∑ i, w i * ∑ a, ∑ b, d a * d b * B (e a) (W i (e b)) ^ 2
  have hM : 0 < M := m0.trans_lt h1
  let G (r : ℝ) : Prop := ∃ (ι : Type) (_ : Fintype ι) (w : ι → ℝ) (W W' : ι → V → V), (∀ i, 0 ≤ w i) ∧ (∀ i u v, B u (W i v) = B (W' i u) v) ∧
    (∀ v, ∑ i, w i * q (W i v) ≤ q v) ∧ (∀ v, ∑ i, w i * q (W' i v) ≤ q v) ∧ r * M ≤ ∑ i, w i * ∑ a, ∑ b, d a * d b * B (e a) (W i (e b)) ^ 2
  have step (r : ℝ) (hr : 0 ≤ r) : G r → G (r ^ 2) := by
    rintro ⟨ι, _, w, W, W', hw, ad, a, b, c⟩
    --> w✝¹ : ι✝ → ℝ;  W✝ : ι✝ → V → V;  hw✝ : ∀ (i : ι✝), 0 ≤ w✝¹ i
    --> sy : ∀ (i : ι✝) (u v : V), B u (W✝ i v) = B (W✝ i u) v;  hW : ∀ (v : V), ∑ i, w✝¹ i * q (W✝ i v) ≤ q v
    --> hc : ∑ a, ∑ b, d a * d b * B (e a) (e b) ^ 2 < ∑ i, w✝¹ i * ∑ a, ∑ b, d a * d b * B (e a) (W✝ i (e b)) ^ 2
    --> h2 : M < ∑ i, w✝¹ i * ∑ a, ∑ b, d a * d b * B (e a) (W✝ i (e b)) ^ 2;  W' : ι → V → V
    --> ad : ∀ (i : ι) (u v : V), B u (W i v) = B (W' i u) v;  a : ∀ (v : V), ∑ i, w i * q (W i v) ≤ q v
    --> b : ∀ (v : V), ∑ i, w i * q (W' i v) ≤ q v
    --> c : r * M ≤ ∑ i, w i * ∑ a, ∑ b, d a * d b * B (e a) (W i (e b)) ^ 2
    have ad' (i u v) : B u (W' i v) = B (W i u) v := by rw [hB.symm, ← ad, hB.symm]
    have k (v) : ∑ j, ∑ i, w i * w j * q (W' i (W j v)) ≤ q v := by
      refine le_trans (sum_le_sum fun j _ => ?_) (a v)
      --> j : ι;  x✝ : j ∈ univ  ⊢ ∑ i, w i * w j * q (W' i (W j v)) ≤ w j * q (W j v)
      refine le_trans (le_of_eq ?_) (mul_le_mul_of_nonneg_left (b _) (hw j))
      --> ⊢ ∑ i, w i * w j * q (W' i (W j v)) = w j * ∑ i, w i * q (W' i (W j v))
      rw [mul_sum]; congr! 1; /-> a✝ : x✝ ∈ univ  ⊢ w x✝ * w j * q (W' x✝ (W j v)) = w j * (w x✝ * q (W' x✝ (W j v))) -/ ring
    refine ⟨ι × ι, inferInstance, fun p => w p.1 * w p.2, fun p v => W' p.1 (W p.2 v), fun p v => W' p.2 (W p.1 v),
      fun p => mul_nonneg (hw _) (hw _), fun p u v => by rw [ad', ad], fun v => by rw [Fintype.sum_prod_type_right]; /-> v : V  ⊢ ∑ y, ∑ x, (fun p => w p.1 * w p.2) (x, y) * q ((fun p v => W' p.1 (W p.2 v)) (x, y) v) ≤ q v -/ exact k v,
      fun v => by rw [Fintype.sum_prod_type]; exact le_trans (le_of_eq (by congr! 2; ring)) (k v), ?_⟩
    --> ⊢ r ^ 2 * M ≤ ∑ i, (fun p => w p.1 * w p.2) i * ∑ a, ∑ b, d a * d b * B (e a) ((fun p v => W' p.1 (W p.2 v)) i (e b)) ^ 2
    have := pk_fin B2 (ι := κ ⊕ ι × κ) (Sum.elim (fun a => -r * d a) fun p => w p.1 * d p.2) (Sum.elim e fun p => W p.1 (e p.2))
    --> this : 0 ≤ ∑ i, ∑ j, Sum.elim (fun a => -r * d a) (fun p => w p.1 * d p.2) i * Sum.elim (fun a => -r * d a) (fun p => w p.1 * d p.2) j * B (Sum.elim e (fun p => W p.1 (e p.2)) i) (Sum.elim e (fun p => W p.1 (e p.2)) j) ^ 2
    simp only [Fintype.sum_sum_type, Sum.elim_inl, Sum.elim_inr, sum_add_distrib, Fintype.sum_prod_type] at this
    --> this : 0 ≤ ∑ a₁, ∑ a₁_1, -r * d a₁ * (-r * d a₁_1) * B (e a₁) (e a₁_1) ^ 2 + ∑ x, ∑ x_1, ∑ x_2, w x * d x_1 * (-r * d x_2) * B (W x (e x_1)) (e x_2) ^ 2 + (∑ a₁, ∑ x, ∑ x_1, -r * d a₁ * (w x * d x_1) * B (e a₁) (W x (e x_1)) ^ 2 + ∑ x, ∑ x_1, ∑ x_2, ∑ x_3, w x * d x_1 * (w x_2 * d x_3) * B (W x (e x_1)) (W x_2 (e x_3)) ^ 2)
    have e1 : ∑ a, ∑ b, -r * d a * (-r * d b) * B (e a) (e b) ^ 2 = r ^ 2 * ∑ a, ∑ b, d a * d b * B (e a) (e b) ^ 2 := by
      simp only [mul_sum]; congr! 2; /-> x✝¹ : κ;  a✝¹ : x✝¹ ∈ univ;  x✝ : κ;  a✝ : x✝ ∈ univ  ⊢ -r * d x✝¹ * (-r * d x✝) * B (e x✝¹) (e x✝) ^ 2 = r ^ 2 * (d x✝¹ * d x✝ * B (e x✝¹) (e x✝) ^ 2) -/ ring
    have e2 : ∑ a, ∑ i, ∑ b, -r * d a * (w i * d b) * B (e a) (W i (e b)) ^ 2 = -r * ∑ i, w i * ∑ a, ∑ b, d a * d b * B (e a) (W i (e b)) ^ 2 := by
      rw [sum_comm]; simp only [mul_sum]; congr! 3; /-> x✝² : ι;  a✝² : x✝² ∈ univ;  x✝¹ : κ;  a✝¹ : x✝¹ ∈ univ;  x✝ : κ;  a✝ : x✝ ∈ univ  ⊢ -r * d x✝¹ * (w x✝² * d x✝) * B (e x✝¹) (W x✝² (e x✝)) ^ 2 = -r * (w x✝² * (d x✝¹ * d x✝ * B (e x✝¹) (W x✝² (e x✝)) ^ 2)) -/ ring
    have e3 : ∑ i, ∑ b, ∑ a, w i * d b * (-r * d a) * B (W i (e b)) (e a) ^ 2 = -r * ∑ i, w i * ∑ a, ∑ b, d a * d b * B (e a) (W i (e b)) ^ 2 := by
      simp only [mul_sum]; congr! 1; rw [sum_comm]; congr! 2; rw [hB.symm]; /-> x✝² : ι;  a✝² : x✝² ∈ univ;  x✝¹ : κ;  a✝¹ : x✝¹ ∈ univ;  x✝ : κ;  a✝ : x✝ ∈ univ  ⊢ w x✝² * d x✝ * (-r * d x✝¹) * B (e x✝¹) (W x✝² (e x✝)) ^ 2 = -r * (w x✝² * (d x✝¹ * d x✝ * B (e x✝¹) (W x✝² (e x✝)) ^ 2)) -/ ring
    have e4 : ∑ i, ∑ a, ∑ j, ∑ b, w i * d a * (w j * d b) * B (W i (e a)) (W j (e b)) ^ 2 =
        ∑ p : ι × ι, w p.1 * w p.2 * ∑ a, ∑ b, d a * d b * B (e a) (W' p.1 (W p.2 (e b))) ^ 2 := by
      simp only [mul_sum, Fintype.sum_prod_type, ad']; congr! 1; rw [sum_comm]; congr! 3; /-> x✝³ : ι;  a✝³ : x✝³ ∈ univ;  x✝² : ι;  a✝² : x✝² ∈ univ;  x✝¹ : κ;  a✝¹ : x✝¹ ∈ univ;  x✝ : κ;  a✝ : x✝ ∈ univ  ⊢ w x✝³ * d x✝¹ * (w x✝² * d x✝) * B (W x✝³ (e x✝¹)) (W x✝² (e x✝)) ^ 2 = w x✝³ * w x✝² * (d x✝¹ * d x✝ * B (W x✝³ (e x✝¹)) (W x✝² (e x✝)) ^ 2) -/ ring
    rw [e1, e2, e3, e4] at this
    --> this : 0 ≤ r ^ 2 * ∑ a, ∑ b, d a * d b * B (e a) (e b) ^ 2 + -r * ∑ i, w i * ∑ a, ∑ b, d a * d b * B (e a) (W i (e b)) ^ 2 + (-r * ∑ i, w i * ∑ a, ∑ b, d a * d b * B (e a) (W i (e b)) ^ 2 + ∑ p, w p.1 * w p.2 * ∑ a, ∑ b, d a * d b * B (e a) (W' p.1 (W p.2 (e b))) ^ 2)
    nlinarith [mul_le_mul_of_nonneg_left c hr, mul_le_mul_of_nonneg_left h1.le (sq_nonneg r)]
  have pos (u v) (t : ℝ) : 0 ≤ B u u * (t * t) + 2 * B u v * t + B v v := by
    have := pk_fin hB ![t, 1] ![u, v]; simp [hB.symm v u] at this; /-> this : 0 ≤ t * t * B u u + t * B u v + (t * B u v + B v v) -/ linarith
  have bd (r) : G r → r * M ≤ ∑ a, ∑ b, |d a * d b| * B (e a) (e a) / ε * q (e b) := by
    rintro ⟨ι, _, w, W, W', hw, -, A, -, c⟩
    --> w✝¹ : ι✝ → ℝ;  W✝ : ι✝ → V → V;  hw✝ : ∀ (i : ι✝), 0 ≤ w✝¹ i
    --> sy : ∀ (i : ι✝) (u v : V), B u (W✝ i v) = B (W✝ i u) v;  hW : ∀ (v : V), ∑ i, w✝¹ i * q (W✝ i v) ≤ q v
    --> hc : ∑ a, ∑ b, d a * d b * B (e a) (e b) ^ 2 < ∑ i, w✝¹ i * ∑ a, ∑ b, d a * d b * B (e a) (W✝ i (e b)) ^ 2
    --> h2 : M < ∑ i, w✝¹ i * ∑ a, ∑ b, d a * d b * B (e a) (W✝ i (e b)) ^ 2;  W' : ι → V → V
    --> A : ∀ (v : V), ∑ i, w i * q (W i v) ≤ q v
    --> c : r * M ≤ ∑ i, w i * ∑ a, ∑ b, d a * d b * B (e a) (W i (e b)) ^ 2
    refine c.trans ?_
    --> ⊢ ∑ i, w i * ∑ a, ∑ b, d a * d b * B (e a) (W i (e b)) ^ 2 ≤ ∑ a, ∑ b, |d a * d b| * B (e a) (e a) / ε * q (e b)
    simp only [mul_sum]; rw [sum_comm]; refine sum_le_sum fun a _ => ?_
    --> a : κ;  x✝ : a ∈ univ
    --> ⊢ ∑ x, ∑ i, w x * (d a * d i * B (e a) (W x (e i)) ^ 2) ≤ ∑ b, |d a * d b| * B (e a) (e a) / ε * q (e b)
    rw [sum_comm]; refine sum_le_sum fun b _ => ?_
    --> b : κ;  x✝ : b ∈ univ
    --> ⊢ ∑ x, w x * (d a * d b * B (e a) (W x (e b)) ^ 2) ≤ |d a * d b| * B (e a) (e a) / ε * q (e b)
    have : 0 ≤ B (e a) (e a) := by simpa using pos (e a) (e a) 0
    grw [← A (e b), mul_sum]; refine sum_le_sum fun i _ => ?_
    --> i : ι;  x✝ : i ∈ univ
    --> ⊢ w i * (d a * d b * B (e a) (W i (e b)) ^ 2) ≤ |d a * d b| * B (e a) (e a) / ε * (w i * q (W i (e b)))
    have cs : B (e a) (W i (e b)) ^ 2 ≤ B (e a) (e a) * B (W i (e b)) (W i (e b)) := by
      have := discrim_le_zero (pos (e a) (W i (e b))); rw [discrim] at this; /-> this : (2 * B (e a) (W i (e b))) ^ 2 - 4 * B (e a) (e a) * B (W i (e b)) (W i (e b)) ≤ 0 -/ linarith
    have := hw i
    --> this : 0 ≤ w i
    calc _ ≤ w i * (|d a * d b| * (B (e a) (e a) * B (W i (e b)) (W i (e b)))) := by gcongr; /-> ⊢ d a * d b ≤ |d a * d b| -/ exact le_abs_self _
      _ ≤ _ := by grw [← hq]; apply le_of_eq; /-> ⊢ … = |d a * d b| * B (e a) (e a) / ε * (w i * (ε * B (W i (e b)) (W i (e b)))) -/ field_simp
  obtain ⟨r, hr, g⟩ : ∃ r, 1 < r ∧ G r := ⟨_, (one_lt_div hM).2 h2, ι, _, w, W, W, hw, sy, hW, hW, (div_mul_cancel₀ _ hM.ne').le⟩
  have it (n : ℕ) : G (r ^ 2 ^ n) := by
    induction n with
    --> ⊢ G (r ^ 2 ^ 0)
    | zero => simpa using g
    --> ih : G (r ^ 2 ^ n)  ⊢ G (r ^ 2 ^ (n + 1))
    | succ n ih => rw [pow_succ, pow_mul]; /-> ⊢ G ((r ^ 2 ^ n) ^ 2) -/ exact step _ (by positivity) ih
  obtain ⟨n, hn⟩ := pow_unbounded_of_one_lt ((∑ a, ∑ b, |d a * d b| * B (e a) (e a) / ε * q (e b)) / M) hr
  --> n : ℕ;  hn : (∑ a, ∑ b, |d a * d b| * B (e a) (e a) / ε * q (e b)) / M < r ^ n
  exact absurd ((le_div_iff₀ hM).2 (bd _ (it n))) (not_le.2 (hn.trans_le (pow_le_pow_right₀ hr.le Nat.lt_two_pow_self.le)))

/-- Separable approximations of a kernel from below. -/
structure Fam (W : Fn) where
  ι : Type
  s : ℕ → Finset ι
  w : ι → ℝ
  g : ι → Fn
  hw : ∀ i, 0 ≤ w i
  hg : ∀ i, Slow (g i)
  mono : Monotone s
  bd : ∃ C, ∀ N x y, |∑ i ∈ s N, w i * (g i x * g i y)| ≤ C
  lim : ∀ x y, Tendsto (fun N => ∑ i ∈ s N, w i * (g i x * g i y)) atTop (𝓝 (W (x - y)))
def gsum (n : ℕ) (c a : ℕ → ℝ) : Fn := fun z => ∑ j ∈ range n, c j * exp (-a j * ‖z‖ ^ 2)
theorem exp_lim (u : ℝ) : Tendsto (fun N => ∑ k ∈ range N, u ^ k / k.factorial) atTop (𝓝 (exp u)) := by
  rw [exp_eq_exp_ℝ]; /-> ⊢ Tendsto (fun N => ∑ k ∈ range N, u ^ k / ↑k.factorial) atTop (𝓝 (NormedSpace.exp u)) -/ exact (NormedSpace.expSeries_div_hasSum_exp u).tendsto_sum_nat
theorem fam_ex {n} {c a : ℕ → ℝ} (h : ∀ j < n, 0 ≤ c j ∧ 0 ≤ a j) : Nonempty (Fam (gsum n c a)) := by
  let ι := Fin n × Σ k : ℕ, Fin k → Fin 3
  let s (N : ℕ) : Finset ι := univ ×ˢ (range N).sigma fun _ => univ
  let w (i : ι) := c i.1 * (2 * a i.1) ^ i.2.1 / i.2.1.factorial
  let g (i : ι) (x : Space) := exp (-a i.1 * ‖x‖ ^ 2) * ∏ k, x (i.2.2 k)
  have e (N x y) : ∑ i ∈ s N, w i * (g i x * g i y) = ∑ j ∈ range n, c j * (exp (-a j * ‖x‖ ^ 2) * exp (-a j * ‖y‖ ^ 2) * ∑ k ∈ range N, (2 * a j * inner ℝ x y) ^ k / k.factorial) := by
    rw [sum_product, sum_range]; congr! 1 with j
    --> j : Fin n;  a✝ : j ∈ univ
    --> ⊢ ∑ y_1 ∈ (range N).sigma fun x => univ, w (j, y_1) * (g (j, y_1) x * g (j, y_1) y) = c ↑j * (rexp (-a ↑j * ‖x‖ ^ 2) * rexp (-a ↑j * ‖y‖ ^ 2) * ∑ k ∈ range N, (2 * a ↑j * inner ℝ x y) ^ k / ↑k.factorial)
    rw [sum_sigma]; simp only [mul_sum]; congr! 1 with k
    --> k : ℕ;  a✝ : k ∈ range N
    --> ⊢ ∑ s, w (j, ⟨k, s⟩) * (g (j, ⟨k, s⟩) x * g (j, ⟨k, s⟩) y) = c ↑j * (… * ((2 * a ↑j * inner ℝ x y) ^ k / ↑k.factorial))
    rw [mul_pow _ (inner ℝ x y), show inner ℝ x y = ∑ i, x i * y i by simp [inn, Fin.sum_univ_three], Fintype.sum_pow]
    --> ⊢ … = c ↑j * (… * (((2 * a ↑j) ^ k * ∑ p, ∏ i, x.ofLp (p i) * y.ofLp (p i)) / ↑k.factorial))
    simp only [mul_sum, sum_div, prod_mul_distrib, w, g]; congr! 1; /-> x✝ : Fin k → Fin 3;  a✝ : x✝ ∈ univ  ⊢ c ↑j * (2 * a ↑j) ^ k / ↑k.factorial * ((rexp (-a ↑j * ‖x‖ ^ 2) * ∏ x_1, x.ofLp (x✝ x_1)) * (rexp (-a ↑j * ‖y‖ ^ 2) * ∏ x, y.ofLp (x✝ x))) = c ↑j * (… * ((2 * a ↑j) ^ k * ((∏ x_1, x.ofLp (x✝ x_1)) * ∏ x, y.ofLp (x✝ x)) / ↑k.factorial)) -/ ring
  refine ⟨ι, s, w, g, fun i => ?_, fun i => ?_, fun N M l => product_subset_product_right (sigma_mono (range_mono l) fun _ => le_rfl), ⟨∑ j ∈ range n, c j, fun N x y => ?_⟩, fun x y => ?_⟩
  --> i : ι  ⊢ 0 ≤ w i
  · obtain ⟨_, _⟩ := h i.1 i.1.2; /-> left✝ : 0 ≤ c ↑i.1;  right✝ : 0 ≤ a ↑i.1 -/ positivity
  --> i : ι  ⊢ Slow (g i)
  · exact ((Tempered.gaussian Tempered.id (h i.1 i.1.2).2).mul (by fun_prop)).slow
  --> N : ℕ;  x y : Space  ⊢ |∑ i ∈ s N, w i * (g i x * g i y)| ≤ ∑ j ∈ range n, c j
  · rw [e]; refine (abs_sum_le_sum_abs _ _).trans (suml fun j hj => ?_)
    --> j : ℕ;  hj : j < n
    --> ⊢ |c j * (rexp (-a j * ‖x‖ ^ 2) * rexp (-a j * ‖y‖ ^ 2) * ∑ k ∈ range N, (2 * a j * inner ℝ x y) ^ k / ↑k.factorial)| ≤ c j
    obtain ⟨hc, ha⟩ := h j hj
    --> hc : 0 ≤ c j;  ha : 0 ≤ a j
    rw [abs_mul, abs_of_nonneg hc, abs_mul, ← exp_add, abs_exp]
    --> ⊢ c j * (rexp (-a j * ‖x‖ ^ 2 + -a j * ‖y‖ ^ 2) * |…|) ≤ c j
    refine mul_le_of_le_one_right hc ?_
    --> ⊢ rexp (-a j * ‖x‖ ^ 2 + -a j * ‖y‖ ^ 2) * |∑ k ∈ range N, (2 * a j * inner ℝ x y) ^ k / ↑k.factorial| ≤ 1
    grw [abs_sum_le_sum_abs]
    --> ⊢ rexp (-a j * ‖x‖ ^ 2 + -a j * ‖y‖ ^ 2) * ∑ i ∈ range N, |(2 * a j * inner ℝ x y) ^ i / ↑i.factorial| ≤ 1
    simp only [abs_div, abs_pow, Nat.abs_cast]
    --> ⊢ rexp (-a j * ‖x‖ ^ 2 + -a j * ‖y‖ ^ 2) * ∑ x_1 ∈ range N, |2 * a j * inner ℝ x y| ^ x_1 / ↑x_1.factorial ≤ 1
    grw [sum_le_exp_of_nonneg (abs_nonneg _), ← exp_add, exp_le_one_iff, abs_mul, abs_of_nonneg (by positivity), abs_real_inner_le_norm]
    --> ⊢ -a j * ‖x‖ ^ 2 + -a j * ‖y‖ ^ 2 + 2 * a j * (‖x‖ * ‖y‖) ≤ 0
    nlinarith [mul_nonneg ha (sq_nonneg (‖x‖ - ‖y‖))]
  --> x y : Space  ⊢ Tendsto (fun N => ∑ i ∈ s N, w i * (g i x * g i y)) atTop (𝓝 (gsum n c a (x - y)))
  · simp only [e]
    --> ⊢ Tendsto (fun N => ∑ j ∈ range n, c j * (rexp (-a j * ‖x‖ ^ 2) * rexp (-a j * ‖y‖ ^ 2) * ∑ k ∈ range N, (2 * a j * inner ℝ x y) ^ k / ↑k.factorial)) atTop (𝓝 (gsum n c a (x - y)))
    refine tendsto_finsetSum _ fun j _ => .const_mul _ ?_
    --> j : ℕ;  x✝ : j ∈ range n  ⊢ Tendsto (fun N => … * …) atTop (𝓝 (rexp (-a j * ‖x - y‖ ^ 2)))
    convert (exp_lim _).const_mul _ using 2
    --> ⊢ rexp (-a j * ‖x - y‖ ^ 2) = rexp (-a j * ‖x‖ ^ 2) * rexp (-a j * ‖y‖ ^ 2) * rexp (2 * a j * inner ℝ x y)
    rw [← exp_add, ← exp_add, norm_sub_sq_real]; /-> ⊢ rexp (-a j * (‖x‖ ^ 2 - 2 * inner ℝ x y + ‖y‖ ^ 2)) = rexp (-a j * ‖x‖ ^ 2 + -a j * ‖y‖ ^ 2 + 2 * a j * inner ℝ x y) -/ ring_nf
variable {W : Fn}
theorem Fam.int (F : Fam W) {X : Type} [MeasureSpace X] {H : X → ℝ} (hH : Integrable H) (a b : X → Space) {r : F.ι → ℝ}
    (hr : ∀ i, Rep (fun x => F.g i (a x) * F.g i (b x) * H x) (r i)) :
    Tendsto (fun N => ∑ i ∈ F.s N, F.w i * r i) atTop (𝓝 (∫ x, W (a x - b x) * H x)) := by
  obtain ⟨C, hC⟩ := F.bd
  --> C : ℝ;  hC : ∀ (N : ℕ) (x y : Space), |∑ i ∈ F.s N, F.w i * (F.g i x * F.g i y)| ≤ C
  have R (N) : Rep (fun x => (∑ i ∈ F.s N, F.w i * (F.g i (a x) * F.g i (b x))) * H x) (∑ i ∈ F.s N, F.w i * r i) :=
    (Rep.sum fun i _ => (hr i).mul _).congr (by simp [sum_mul, mul_assoc])
  refine (tendsto_integral_of_dominated_convergence _ (fun N => (R N).1.1) (hH.norm.const_mul C) (fun N => .of_forall fun x => ?_)
    (.of_forall fun x => (F.lim _ _).mul_const _)).congr fun N => (R N).2
  --> N : ℕ;  x : X  ⊢ ‖(∑ i ∈ F.s N, F.w i * (F.g i (a x) * F.g i (b x))) * H x‖ ≤ C * ‖H x‖
  rw [norm_mul]; gcongr; /-> ⊢ ‖∑ i ∈ F.s N, F.w i * (F.g i (a x) * F.g i (b x))‖ ≤ C -/ exact hC _ _ _
structure Adm (W : Fn) (q : Fn → Fn → ℝ) (Φ : Fn → ℝ) : Prop where
  bil : Bil Rapid q
  bd : ∃ C, 0 ≤ C ∧ ∀ v, Rapid v → |q v v| ≤ C * ip v v
  lim : ∀ (F : Fam W) v, Rapid v → Tendsto (fun N => ∑ i ∈ F.s N, F.w i * q (fun x => F.g i x * v x) (fun x => F.g i x * v x)) atTop (𝓝 (Φ v))
theorem Adm.add {q q' Φ Φ'} (h : Adm W q Φ) (k : Adm W q' Φ') : Adm W (fun f g => q f g + q' f g) fun v => Φ v + Φ' v := by
  obtain ⟨C, c, hC⟩ := h.bd; obtain ⟨D, d, hD⟩ := k.bd
  --> C : ℝ;  c : 0 ≤ C;  hC : ∀ (v : Space → ℝ), Rapid v → |q v v| ≤ C * ip v v;  D : ℝ;  d : 0 ≤ D
  --> hD : ∀ (v : Space → ℝ), Rapid v → |q' v v| ≤ D * ip v v
  exact ⟨by simpa using h.bil.plus k.bil 1, ⟨C + D, by positivity, fun v hv => by grw [abs_add_le, hC v hv, hD v hv, add_mul]⟩,
    fun F v hv => by simpa only [mul_add, sum_add_distrib] using (h.lim F v hv).add (k.lim F v hv)⟩
theorem Adm.zero : Adm W (fun _ _ => 0) fun _ => 0 := ⟨mkBil (by simp) (by simp), ⟨0, by simp⟩, by simp⟩
theorem Adm.mul {q Φ} (h : Adm W q Φ) (k : ℝ) : Adm W (fun f g => k * q f g) fun v => k * Φ v := by
  obtain ⟨C, c, hC⟩ := h.bd
  --> C : ℝ;  c : 0 ≤ C;  hC : ∀ (v : Space → ℝ), Rapid v → |q v v| ≤ C * ip v v
  exact ⟨by simpa using (Adm.zero (W := W)).bil.plus h.bil k, ⟨|k| * C, by positivity, fun v hv => by grw [abs_mul, hC v hv, mul_assoc]⟩,
    fun F v hv => by simpa only [mul_sum, mul_left_comm k] using (h.lim F v hv).const_mul k⟩
theorem Adm.sum {n} {q : ℕ → Fn → Fn → ℝ} {Φ : ℕ → Fn → ℝ} (h : ∀ j < n, Adm W (q j) (Φ j)) :
    Adm W (fun f g => ∑ j ∈ range n, q j f g) fun v => ∑ j ∈ range n, Φ j v := by
  induction n with
  --> h : ∀ j < 0, Adm W (q j) (Φ j)
  --> ⊢ Adm W (fun f g => ∑ j ∈ range 0, q j f g) fun v => ∑ j ∈ range 0, Φ j v
  | zero => exact .zero
  --> ih : (∀ j < n, Adm W (q j) (Φ j)) → Adm W (fun f g => ∑ j ∈ range n, q j f g) fun v => ∑ j ∈ range n, Φ j v
  --> h : ∀ j < n + 1, Adm W (q j) (Φ j)
  --> ⊢ Adm W (fun f g => ∑ j ∈ range (n + 1), q j f g) fun v => ∑ j ∈ range (n + 1), Φ j v
  | succ n ih => simpa only [sum_range_succ] using (ih fun j hj => h j (by omega)).add (h n (by omega))

theorem schur {q Φ} (F : Fam W) (h : Adm W q Φ) {ε : ℝ} (hε : 0 < ε) (hq : ∀ v, Rapid v → ε * ip v v ≤ q v v)
    {A : Fn → Fn} (rA : ∀ v, Rapid v → Rapid (A v)) (sA : ∀ u v, Rapid u → Rapid v → ip u (A v) = ip (A u) v)
    (bA : ∃ C, 0 ≤ C ∧ ∀ v, Rapid v → ip (A v) (A v) ≤ C * ip v v) (key : ∀ v, Rapid v → Φ v ≤ 2 * q (A v) v)
    (d : κ → ℝ) {e : κ → Fn} (he : ∀ a, Rapid (e a)) :
    ∑ a, ∑ b, d a * d b * kf (fun p => W (p.1 - p.2)) (fun x => e a x * e b x) (fun x => e a x * e b x) ≤
      2 * ∑ a, ∑ b, d a * d b * (ip (e a) (e b) * ip (e a) (A (e b))) := by
  obtain ⟨C, c, hC⟩ : ∃ C, 0 ≤ C ∧ ∀ v, Rapid v → q (A v) (A v) ≤ C * q v v := by
    obtain ⟨C, c, hC⟩ := h.bd; obtain ⟨D, d, hD⟩ := bA
    --> C : ℝ;  c : 0 ≤ C;  hC : ∀ (v : Space → ℝ), Rapid v → |q v v| ≤ C * ip v v;  D : ℝ;  d : 0 ≤ D
    --> hD : ∀ (v : Space → ℝ), Rapid v → ip (A v) (A v) ≤ D * ip v v
    refine ⟨C * D / ε, by positivity, fun v hv => ?_⟩
    --> v : Space → ℝ;  hv : Rapid v  ⊢ q (A v) (A v) ≤ C * D / ε * q v v
    grw [le_abs_self (q (A v) _), hC _ (rA v hv), hD v hv, ← hq v hv]; apply le_of_eq; /-> ⊢ C * (D * ip v v) = C * D / ε * (ε * ip v v) -/ field_simp
  have rg (i) {v} (hv : Rapid v) : Rapid fun x => F.g i x * v x := srm (F.hg i) hv
  have L (a b) := F.int (((he a).mul_slow (he b).slow).tensor ((he a).mul_slow (he b).slow)).integrable Prod.fst Prod.snd
    fun i => (rtens (rip (he a) (rg i (he b))) (rip (he a) (rg i (he b)))).congr fun p => by ring
  --> L : ∀ (a b : κ), Tendsto (fun N => ∑ i ∈ F.s N, F.w i * ((ip (e a) fun x => F.g i x * e b x) * ip (e a) fun x => F.g i x * e b x)) atTop (𝓝 (∫ (x : Space × Space), W (x.1 - x.2) * (e a x.1 * e b x.1 * (e a x.2 * e b x.2))))
  refine le_of_tendsto' (tendsto_finsetSum _ fun a _ => tendsto_finsetSum _ fun b _ => (L a b).const_mul (d a * d b)) fun N => ?_
  --> N : ℕ
  --> ⊢ ∑ c, ∑ c_1, d c * d c_1 * ∑ i ∈ F.s N, F.w i * ((ip (e c) fun x => F.g i x * e c_1 x) * ip (e c) fun x => F.g i x * e c_1 x) ≤ …
  have ΦN (v) (hv : Rapid v) := Monotone.ge_of_tendsto (fun N M l => sum_le_sum_of_subset_of_nonneg (F.mono l) fun i _ _ =>
    mul_nonneg (F.hw i) ((mul_nonneg hε.le (ip_nonneg _)).trans (hq _ (rg i hv)))) (h.lim F v hv) N
  --> ΦN : ∀ (v : Space → ℝ), Rapid v → (∑ i ∈ F.s N, F.w i * q (fun x => F.g i x * v x) fun x => F.g i x * v x) ≤ Φ v
  set K := ∑ a, ∑ b, d a * d b * ∑ i ∈ F.s N, F.w i * (ip (e a) (fun x => F.g i x * e b x) * ip (e a) (fun x => F.g i x * e b x))
  --> ⊢ K ≤ 2 * ∑ a, ∑ b, d a * d b * (ip (e a) (e b) * ip (e a) (A (e b)))
  set X := ∑ a, ∑ b, d a * d b * (ip (e a) (e b) * ip (e a) (A (e b)))
  --> ⊢ K ≤ 2 * X
  let m0 := ∑ a, ∑ b, d a * d b * ip (e a) (e b) ^ 2
  let m2 := ∑ a, ∑ b, d a * d b * ip (e a) (A (e b)) ^ 2
  suffices ∀ t ∈ Set.Ioi (0 : ℝ), K ≤ 2 * X + t * (C * m0 - m2) from
    ge_of_tendsto ((Continuous.tendsto' (by fun_prop) (0 : ℝ) _ (by simp)).mono_left nhdsWithin_le_nhds) (eventually_nhdsWithin_of_forall this)
  --> ⊢ ∀ t ∈ Set.Ioi 0, K ≤ 2 * X + t * (C * m0 - m2)
  intro t (ht : 0 < t)
  --> t : ℝ;  ht : 0 < t
  have hZ : 0 < 1 + t ^ 2 * C := by positivity
  have := schur_abs (V := {v : Fn // Rapid v}) (bip.posKernel (fun f _ => ip_nonneg f) fun v => v.2) (q := fun v => q v.1 v.1) hε (fun v => hq _ v.2) d (fun a => ⟨e a, he a⟩)
    (ι := Option (F.s N)) (fun i => (1 + t ^ 2 * C)⁻¹ * i.elim 1 fun i => t * F.w i)
    (fun i v => i.elim ⟨_, bip.cl (-t) _ _ (rA _ v.2) v.2⟩ fun i => ⟨_, rg i v.2⟩)
    (by rintro (_ | i); /-> ⊢ 0 ≤ (1 + t ^ 2 * C)⁻¹ * none.elim 1 fun i => t * F.w ↑i -/ · simp only [Option.elim]; /-> ⊢ 0 ≤ (1 + t ^ 2 * C)⁻¹ * 1 -/ positivity
        --> i : ↥(F.s N)  ⊢ 0 ≤ (1 + t ^ 2 * C)⁻¹ * (some i).elim 1 fun i => t * F.w ↑i
        · have := F.hw i; simp only [Option.elim]; /-> this : 0 ≤ F.w ↑i  ⊢ 0 ≤ (1 + t ^ 2 * C)⁻¹ * (t * F.w ↑i) -/ positivity)
    (by rintro (_ | i) u v <;> simp only [Option.elim]
        --> u v : { v // Rapid v }
        --> ⊢ (ip ↑u fun x => -t * A (↑v) x + ↑v x) = ip (fun x => -t * A (↑u) x + ↑u x) ↑v
        · rw [bip.symm, bip.lin _ _ _ _ (rA _ v.2) v.2 u.2, bip.lin _ _ _ _ (rA _ u.2) u.2 v.2, ← sA _ _ u.2 v.2]; /-> ⊢ -t * ip (A ↑v) ↑u + ip ↑v ↑u = -t * ip (↑u) (A ↑v) + ip ↑u ↑v -/ simp only [bip.symm u.1]
        --> i : ↥(F.s N);  u v : { v // Rapid v }
        --> ⊢ (ip ↑u fun x => F.g (↑i) x * ↑v x) = ip (fun x => F.g (↑i) x * ↑u x) ↑v
        · simp only [ip]; congr! 2; /-> x✝ : Space  ⊢ ↑u x✝ * (F.g (↑i) x✝ * ↑v x✝) = F.g (↑i) x✝ * ↑u x✝ * ↑v x✝ -/ ring)
    (fun v => by
      --> v : { v // Rapid v }
      --> ⊢ ∑ i, ((1 + t ^ 2 * C)⁻¹ * i.elim 1 fun i => t * F.w ↑i) * q ↑(i.elim ⟨fun x => -t * A (↑v) x + ↑v x, ⋯⟩ fun i => ⟨fun x => F.g (↑i) x * ↑v x, ⋯⟩) ↑(i.elim ⟨fun x => -t * A (↑v) x + ↑v x, ⋯⟩ fun i => ⟨fun x => F.g (↑i) x * ↑v x, ⋯⟩) ≤ q ↑v ↑v
      simp only [mul_assoc, ← mul_sum, Fintype.sum_option, Option.elim]
      --> ⊢ (1 + t ^ 2 * C)⁻¹ * ((1 * q (fun x => -t * A (↑v) x + ↑v x) fun x => -t * A (↑v) x + ↑v x) + t * ∑ i, F.w ↑i * q (fun x => F.g (↑i) x * ↑v x) fun x => F.g (↑i) x * ↑v x) ≤ q ↑v ↑v
      rw [inv_mul_le_iff₀ hZ, h.bil.sq (rA _ v.2) v.2]
      --> ⊢ (1 * ((-t) ^ 2 * q (A ↑v) (A ↑v) + 2 * -t * q (A ↑v) ↑v + q ↑v ↑v) + …) ≤ (1 + t ^ 2 * C) * q ↑v ↑v
      have := (ΦN _ v.2).trans (key _ v.2)
      --> this : (∑ i ∈ F.s N, F.w i * q (fun x => F.g i x * ↑v x) fun x => F.g i x * ↑v x) ≤ 2 * q (A ↑v) ↑v
      rw [← sum_coe_sort] at this
      --> this : (∑ i, F.w ↑i * q (fun x => F.g (↑i) x * ↑v x) fun x => F.g (↑i) x * ↑v x) ≤ 2 * q (A ↑v) ↑v
      nlinarith [mul_le_mul_of_nonneg_left this ht.le, mul_le_mul_of_nonneg_left (hC _ v.2) (sq_nonneg t)])
  --> this : ∑ i, ((1 + t ^ 2 * C)⁻¹ * i.elim 1 fun i => t * F.w ↑i) * ∑ a, ∑ b, d a * d b * ip ↑⟨e a, ⋯⟩ ↑(i.elim ⟨fun x => -t * A (↑⟨e b, ⋯⟩) x + ↑⟨e b, ⋯⟩ x, ⋯⟩ fun i => ⟨fun x => F.g (↑i) x * ↑⟨e b, ⋯⟩ x, ⋯⟩) ^ 2 ≤ ∑ a, ∑ b, d a * d b * ip ↑⟨e a, ⋯⟩ ↑⟨e b, ⋯⟩ ^ 2
  simp only [mul_assoc (1 + t ^ 2 * C)⁻¹, ← mul_sum _ _ (1 + t ^ 2 * C)⁻¹] at this
  --> this : (1 + t ^ 2 * C)⁻¹ * ∑ i, (i.elim 1 fun i => t * F.w ↑i) * ∑ x, ∑ x_1, d x * d x_1 * ip (e x) ↑(i.elim ⟨fun x => -t * A (e x_1) x + e x_1 x, ⋯⟩ fun i => ⟨fun x => F.g (↑i) x * e x_1 x, ⋯⟩) ^ 2 ≤ ∑ x, ∑ x_1, d x * d x_1 * ip (e x) (e x_1) ^ 2
  rw [inv_mul_le_iff₀ hZ, Fintype.sum_option] at this
  --> this : (none.elim 1 fun i => t * F.w ↑i) * ∑ x, ∑ x_1, d x * d x_1 * ip (e x) ↑(none.elim … …) ^ 2 + ∑ i, ((some i).elim 1 fun i => t * F.w ↑i) * ∑ x, ∑ x_1, d x * d x_1 * ip (e x) ↑((some i).elim ⟨fun x => -t * A (e x_1) x + e x_1 x, ⋯⟩ fun i => ⟨fun x => F.g (↑i) x * e x_1 x, ⋯⟩) ^ 2 ≤ (1 + t ^ 2 * C) * …
  simp only [Option.elim] at this
  --> this : 1 * ∑ x, ∑ x_1, d x * d x_1 * (ip (e x) fun x => -t * A (e x_1) x + e x_1 x) ^ 2 + ∑ i, t * F.w ↑i * ∑ x, ∑ x_1, d x * d x_1 * (ip (e x) fun x => F.g (↑i) x * e x_1 x) ^ 2 ≤ …
  have e1 : ∑ a, ∑ b, d a * d b * ip (e a) (fun x => -t * A (e b) x + e b x) ^ 2 = m0 - 2 * t * X + t ^ 2 * m2 := by
    simp only [m0, m2, X, mul_sum, ← sum_sub_distrib, ← sum_add_distrib]; congr! 2 with a _ b
    --> a : κ;  a✝¹ : a ∈ univ;  b : κ;  a✝ : b ∈ univ
    --> ⊢ … = d a * d b * ip (e a) (e b) ^ 2 - 2 * t * (d a * d b * (ip (e a) (e b) * ip (e a) (A (e b)))) + t ^ 2 * (d a * d b * ip (e a) (A (e b)) ^ 2)
    rw [bip.addr ((rA _ (he b)).const_mul _) (he b) (he a), bip.mulr (rA _ (he b)) (he a)]; /-> ⊢ d a * d b * (-t * ip (e a) (A (e b)) + ip (e a) (e b)) ^ 2 = … -/ ring
  have e2 : ∑ i : F.s N, t * F.w i * ∑ a, ∑ b, d a * d b * ip (e a) (fun x => F.g i x * e b x) ^ 2 = t * K := by
    simp only [K, ← sum_coe_sort (F.s N), mul_sum]; rw [sum_comm]; congr! 1; rw [sum_comm]; congr! 2; /-> x✝² : κ;  a✝² : x✝² ∈ univ;  x✝¹ : κ;  a✝¹ : x✝¹ ∈ univ;  x✝ : ↥(F.s N);  a✝ : x✝ ∈ univ  ⊢ t * F.w ↑x✝ * (d x✝² * d x✝¹ * (ip (e x✝²) fun x => F.g (↑x✝) x * e x✝¹ x) ^ 2) = t * (d x✝² * d x✝¹ * (F.w ↑x✝ * ((ip (e x✝²) fun x => F.g (↑x✝) x * e x✝¹ x) * ip (e x✝²) fun x => F.g (↑x✝) x * e x✝¹ x))) -/ ring
  rw [e1, e2] at this
  --> this : 1 * (m0 - 2 * t * X + t ^ 2 * m2) + t * K ≤ (1 + t ^ 2 * C) * ∑ x, ∑ x_1, d x * d x_1 * ip (e x) (e x_1) ^ 2
  exact le_of_mul_le_mul_left (by change _ ≤ _ * m0 at this; linarith) ht

/-- The part of the repulsion that Hardy's inequality pays for. -/
theorem cusp_le (hW : Slow fun p : Space × Space => W (p.1 - p.2)) {τ : ℝ} (hτ : 0 ≤ τ) (h : ∀ z : Space, z ≠ 0 → ‖z‖⁻¹ ≤ W z + τ / 4 * (1 / ‖z‖ ^ 2))
    (d : κ → ℝ) {e : κ → Fn} (he : ∀ a, Trial (e a)) :
    ∑ a, ∑ b, d a * d b * Df (fun x => e a x * e b x) (fun x => e a x * e b x) ≤
    ∑ a, ∑ b, d a * d b * kf (fun p => W (p.1 - p.2)) (fun x => e a x * e b x) (fun x => e a x * e b x) +
      2 * τ * ∑ a, ∑ b, d a * d b * (ip (e a) (e b) * Tf (e a) (e b)) := by
  have r (a b) := (he a).rapid.mul_slow (he b).slow
  --> r : ∀ (a b : κ), Rapid fun x => e a x * e b x
  have R {K} (hK : Weight K) : Rep (fun p : Space × Space => K p * ((∑ a, d a * e a p.2 * e a p.1) * ∑ a, d a * e a p.2 * e a p.1)) _ :=
    (Rep.sum (s := univ) fun a _ => Rep.sum (s := univ) fun b _ => (rkf hK (r a b) (r a b)).mul (d a * d b)).congr fun p => by
      --> K : Space × Space → ℝ;  hK : Weight K;  p : Space × Space
      --> ⊢ K p * ((∑ a, d a * e a p.2 * e a p.1) * ∑ a, d a * e a p.2 * e a p.1) = ∑ i, ∑ i_1, d i * d i_1 * (K p * (e i p.1 * e i_1 p.1 * (e i p.2 * e i_1 p.2)))
      rw [sum_mul_sum]; simp only [mul_sum]; congr! 2; /-> x✝¹ : κ;  a✝¹ : x✝¹ ∈ univ;  x✝ : κ;  a✝ : x✝ ∈ univ  ⊢ K p * (d x✝¹ * e x✝¹ p.2 * e x✝¹ p.1 * (d x✝ * e x✝ p.2 * e x✝ p.1)) = d x✝¹ * d x✝ * (K p * (e x✝¹ p.1 * e x✝ p.1 * (e x✝¹ p.2 * e x✝ p.2))) -/ ring
  --> R : ∀ {K : Space × Space → ℝ}, Weight K → Rep (fun p => K p * ((∑ a, d a * e a p.2 * e a p.1) * ∑ a, d a * e a p.2 * e a p.1)) (∑ i, ∑ i_1, d i * d i_1 * kf K (fun x => e i x * e i_1 x) fun x => e i x * e i_1 x)
  have R2 := R (K := fun p => 1 / ‖p.1 - p.2‖ ^ 2) (by simpa using Weight.inv_norm_sq Onto.fst_sub_snd)
  --> R2 : Rep (fun p => 1 / ‖p.1 - p.2‖ ^ 2 * ((∑ a, d a * e a p.2 * e a p.1) * ∑ a, d a * e a p.2 * e a p.1)) (∑ i, ∑ i_1, d i * d i_1 * kf (fun p => 1 / ‖p.1 - p.2‖ ^ 2) (fun x => e i x * e i_1 x) fun x => e i x * e i_1 x)
  refine ((R wD).lea ((R hW.weight).add (R2.mul (τ / 4))) (apart.mono fun p hp => ?_)).trans (add_le_add le_rfl ?_)
  --> p : Space × Space;  hp : p.1 - p.2 ≠ 0
  --> ⊢ ‖p.1 - p.2‖⁻¹ * ((∑ a, d a * e a p.2 * e a p.1) * ∑ a, d a * e a p.2 * e a p.1) ≤ W (p.1 - p.2) * ((∑ a, d a * e a p.2 * e a p.1) * ∑ a, d a * e a p.2 * e a p.1) + τ / 4 * (1 / ‖p.1 - p.2‖ ^ 2 * ((∑ a, d a * e a p.2 * e a p.1) * ∑ a, d a * e a p.2 * e a p.1))
  · nlinarith [mul_le_mul_of_nonneg_right (h _ hp) (mul_self_nonneg (∑ a, d a * e a p.2 * e a p.1))]
  --> ⊢ (τ / 4 * ∑ i, ∑ i_1, d i * d i_1 * kf (fun p => 1 / ‖p.1 - p.2‖ ^ 2) (fun x => e i x * e i_1 x) fun x => e i x * e i_1 x) ≤ …
  have R3 := (Rep.sum (s := univ) fun a _ => Rep.sum (s := univ) fun b _ => ((rip (he a).rapid (he b).rapid).mul (Tf (e a) (e b))).mul (d a * d b)).mul 8
  --> R3 : Rep (fun x => 8 * ∑ i, ∑ i_1, d i * d i_1 * (Tf (e i) (e i_1) * (e i x * e i_1 x))) (8 * ∑ i, ∑ i_1, d i * d i_1 * (Tf (e i) (e i_1) * ip (e i) (e i_1)))
  have := (Rep.of R2.1.integral_prod_right).le R3 fun y => by
    --> y : Space
    --> ⊢ ∫ (x : Space), 1 / ‖(x, y).1 - (x, y).2‖ ^ 2 * ((∑ a, d a * e a (x, y).2 * e a (x, y).1) * ∑ a, d a * e a (x, y).2 * e a (x, y).1) ≤ 8 * ∑ i, ∑ i_1, d i * d i_1 * (Tf (e i) (e i_1) * (e i y * e i_1 y))
    have T : ∀ a ∈ univ, Trial fun x => d a * e a y * e a x := fun a _ => (he a).const_mul _
    refine (hardyT (bT.dsum T) y).trans_eq ?_
    --> ⊢ (8 * Tf (fun x => ∑ i, d i * e i y * e i x) fun x => ∑ i, d i * e i y * e i x) = …
    rw [bT.suml T (bT.dsum T)]; congr! 2 with a ha
    --> a : κ;  ha : a ∈ univ
    --> ⊢ (Tf (fun x => d a * e a y * e a x) fun x => ∑ i, d i * e i y * e i x) = ∑ i, d a * d i * (Tf (e a) (e i) * (e a y * e i y))
    rw [bT.sumr T (T a ha)]; congr! 1 with b
    --> b : κ;  a✝ : b ∈ univ
    --> ⊢ (Tf (fun x => d a * e a y * e a x) fun x => d b * e b y * e b x) = d a * d b * (Tf (e a) (e b) * (e a y * e b y))
    rw [bT.mul2 (he a) (he b)]; /-> ⊢ d a * e a y * (d b * e b y) * Tf (e a) (e b) = d a * d b * (Tf (e a) (e b) * (e a y * e b y)) -/ ring
  --> this : ∫ (x : Space) (x_1 : Space), 1 / ‖(x_1, x).1 - (x_1, x).2‖ ^ 2 * ((∑ a, d a * e a (x_1, x).2 * e a (x_1, x).1) * ∑ a, d a * e a (x_1, x).2 * e a (x_1, x).1) ≤ 8 * ∑ i, ∑ i_1, d i * d i_1 * (Tf (e i) (e i_1) * ip (e i) (e i_1))
  rw [← integral_prod_symm _ R2.1] at this
  --> this : ∫ (z : Space × Space), 1 / ‖z.1 - z.2‖ ^ 2 * ((∑ a, d a * e a z.2 * e a z.1) * ∑ a, d a * e a z.2 * e a z.1) ∂volume.prod volume ≤ …
  have := R2.2.symm.trans_le this
  --> this : (∑ i, ∑ i_1, d i * d i_1 * kf (fun p => 1 / ‖p.1 - p.2‖ ^ 2) (fun x => e i x * e i_1 x) fun x => e i x * e i_1 x) ≤ …
  simp only [mul_comm (Tf _ _)] at this
  --> this : … ≤ 8 * ∑ x, ∑ x_1, d x * d x_1 * (ip (e x) (e x_1) * Tf (e x) (e x_1))
  nlinarith

def Gop (t : ℝ) (v : Fn) : Fn := if t = 0 then v else fun x => ∫ y, hk t (x - y) * v y
theorem hk_rapid (ht : 0 < t) (x : Space) : Rapid fun y => hk t (x - y) := ((hk_trial ht).comp (by fun_prop)).rapid
theorem rapid_Gop (ht : 0 ≤ t) (hv : Rapid v) : Rapid (Gop t v) := by
  rcases ht.eq_or_lt with rfl | ht
  --> ht : 0 ≤ 0  ⊢ Rapid (Gop 0 v)
  · simpa [Gop]
  --> ht : 0 < t
  rw [Gop, if_neg ht.ne']
  --> ⊢ Rapid fun x => ∫ (y : Space), hk t (x - y) * v y
  refine ⟨(((hk_slow ht).measurable.mul (hv.measurable.comp measurable_snd)).stronglyMeasurable.integral_prod_right').measurable, fun n => ?_⟩
  --> n : ℕ  ⊢ ∃ C, ∀ (x : Space), (1 + ‖x‖) ^ n * |∫ (y : Space), hk t (x - y) * v y| ≤ C
  obtain ⟨C, hC⟩ := (hk_trial ht).rapid.decay n
  --> C : ℝ;  hC : ∀ (x : Space), (1 + ‖x‖) ^ n * |hk t x| ≤ C
  have I : Integrable fun y : Space => C * ((1 + ‖y‖) ^ n * |v y|) := ((srm (by fun_prop) hv.abs).const_mul C).integrable
  refine ⟨∫ y : Space, C * ((1 + ‖y‖) ^ n * |v y|), fun x => ?_⟩
  --> x : Space
  --> ⊢ (1 + ‖x‖) ^ n * |∫ (y : Space), hk t (x - y) * v y| ≤ ∫ (y : Space), C * ((1 + ‖y‖) ^ n * |v y|)
  grw [abs_integral_le_integral_abs, ← integral_const_mul]
  --> ⊢ ∫ (a : Space), (1 + ‖x‖) ^ n * |hk t (x - a) * v a| ≤ ∫ (y : Space), C * ((1 + ‖y‖) ^ n * |v y|)
  refine integral_mono_of_nonneg (.of_forall fun y => by simp only [Pi.zero_apply]; positivity) I (.of_forall fun y => ?_)
  --> y : Space
  --> ⊢ (fun a => (1 + ‖x‖) ^ n * |hk t (x - a) * v a|) y ≤ (fun y => C * ((1 + ‖y‖) ^ n * |v y|)) y
  have : 1 + ‖x‖ ≤ (1 + ‖x - y‖) * (1 + ‖y‖) := by nlinarith [norm_le_norm_sub_add x y, mul_nonneg (norm_nonneg (x - y)) (norm_nonneg y)]
  beta_reduce
  --> ⊢ (1 + ‖x‖) ^ n * |hk t (x - y) * v y| ≤ C * ((1 + ‖y‖) ^ n * |v y|)
  grw [← hC (x - y), this, abs_mul, mul_pow]; apply le_of_eq; /-> ⊢ (1 + ‖x - y‖) ^ n * (1 + ‖y‖) ^ n * (|hk t (x - y)| * |v y|) = (1 + ‖x - y‖) ^ n * |hk t (x - y)| * ((1 + ‖y‖) ^ n * |v y|) -/ ring
theorem ip_Gop (ht : 0 ≤ t) (hf : Rapid f) (hv : Rapid v) : ip f (Gop t v) = HG t f v := by
  rcases ht.eq_or_lt with rfl | ht
  --> ht : 0 ≤ 0  ⊢ ip f (Gop 0 v) = HG 0 f v
  · simp [Gop, HG_zero hf hv]
  --> ht : 0 < t
  rw [Gop, if_neg ht.ne', HG_eq ht hf hv, kf, Measure.volume_eq_prod, integral_prod _ (rkf (hk_slow ht).weight hf hv).1, ip]
  --> ⊢ ∫ (x : Space), f x * ∫ (y : Space), hk t (x - y) * v y = ∫ (x : Space) (y : Space), hk t ((x, y).1 - (x, y).2) * (f (x, y).1 * v (x, y).2)
  simp only [← integral_const_mul, mul_left_comm]
theorem Gop_le (ht : 0 ≤ t) (hv : Rapid v) : ip (Gop t v) (Gop t v) ≤ ip v v := by
  have r := rapid_Gop ht hv
  --> r : Rapid (Gop t v)
  have := (bHG ht).young (fun f _ => HG_nonneg t f) r hv one_pos
  --> this : 2 * |HG t (Gop t v) v| ≤ HG t (Gop t v) (Gop t v) / 1 + 1 * HG t v v
  linarith [HG_le ht r, HG_le ht hv, ip_Gop ht r hv, le_abs_self (HG t (Gop t v) v)]
theorem hk_mul (ht : 0 < t) {a : ℝ} (ha : 0 ≤ a) (z : Space) : exp (-a * ‖z‖ ^ 2) * hk t z = 1 / √(1 + a * t) ^ 3 * hk (t / (1 + a * t)) z := by
  simp only [hk, ← mul_div_assoc, ← exp_add]
  --> ⊢ rexp (-a * ‖z‖ ^ 2 + -t⁻¹ * ‖z‖ ^ 2) / √(π * t) ^ 3 = 1 / √(1 + a * t) ^ 3 * rexp (-(t / (1 + a * t))⁻¹ * ‖z‖ ^ 2) / √(π * t / (1 + a * t)) ^ 3
  rw [sqrt_div (by positivity)]; field_simp; /-> ⊢ rexp (‖z‖ ^ 2 * (-(a * t) + -1) / t) = rexp (-(‖z‖ ^ 2 * (1 + a * t) / t)) -/ ring_nf
theorem adm_HG {n} {c a : ℕ → ℝ} (h : ∀ j < n, 0 ≤ a j) (ht : 0 ≤ t) :
    Adm (gsum n c a) (HG t) fun v => ∑ j ∈ range n, c j / √(1 + a j * t) ^ 3 * HG (t / (1 + a j * t)) v v := by
  refine ⟨bHG ht, ⟨1, zero_le_one, fun v hv => by simpa [abs_of_nonneg (HG_nonneg t v)] using HG_le ht hv⟩, fun F v hv => ?_⟩
  --> F : Fam (gsum n c a);  v : Space → ℝ;  hv : Rapid v
  --> ⊢ Tendsto (fun N => ∑ i ∈ F.s N, F.w i * HG t (fun x => F.g i x * v x) fun x => F.g i x * v x) atTop (𝓝 (∑ j ∈ range n, …))
  have rg (i) : Rapid fun x => F.g i x * v x := srm (F.hg i) hv
  rcases ht.eq_or_lt with rfl | ht
  --> ht : 0 ≤ 0
  --> ⊢ Tendsto (fun N => ∑ i ∈ F.s N, F.w i * HG 0 (fun x => F.g i x * v x) fun x => F.g i x * v x) atTop (𝓝 (∑ j ∈ range n, c j / √(1 + a j * 0) ^ 3 * HG (0 / (1 + a j * 0)) v v))
  · simp only [HG_zero (rg _) (rg _)]
    --> ⊢ Tendsto (fun N => ∑ x ∈ F.s N, F.w x * ip (fun x_1 => F.g x x_1 * v x_1) fun x_1 => F.g x x_1 * v x_1) atTop …
    convert F.int (rip hv hv).1 id id fun i => (rip (rg i) (rg i)).congr fun x => by simp only [id]; /-> i : F.ι;  x : Space  ⊢ F.g i x * F.g i x * (v x * v x) = F.g i x * v x * (F.g i x * v x) -/ ring
    --> ⊢ ∑ j ∈ range n, … = ∫ (x : Space), gsum n c a (id x - id x) * (v x * v x)
    simp [gsum, integral_const_mul, HG_zero hv hv, ip, ← sum_mul]
  --> ht : 0 < t
  · simp only [HG_eq ht (rg _) (rg _)]
    --> ⊢ Tendsto (fun N => ∑ x ∈ F.s N, F.w x * kf (fun q => hk t (q.1 - q.2)) (fun x_1 => F.g x x_1 * v x_1) fun x_1 => F.g x x_1 * v x_1) atTop …
    convert F.int (rkf (hk_slow ht).weight hv hv).1 Prod.fst Prod.snd fun i => (rkf (hk_slow ht).weight (rg i) (rg i)).congr fun x => by ring
    --> ⊢ ∑ j ∈ range n, … = ∫ (x : Space × Space), gsum n c a (x.1 - x.2) * (hk t (x.1 - x.2) * (v x.1 * v x.2))
    have p (j) (hj : j < n) : 0 < t / (1 + a j * t) := by have := h j hj; /-> this : 0 ≤ a j -/ positivity
    rw [sumc fun j hj => by rw [HG_eq (p j hj) hv hv]]
    --> ⊢ ∑ i ∈ range n, c i / √(1 + a i * t) ^ 3 * kf (fun q => hk (t / (1 + a i * t)) (q.1 - q.2)) v v = …
    refine ((Rep.sumr fun j hj => (rkf (hk_slow (p j hj)).weight hv hv).mul _).val fun q => ?_).symm
    --> q : Space × Space
    --> ⊢ gsum n c a (q.1 - q.2) * (hk t (q.1 - q.2) * (v q.1 * v q.2)) = ∑ i ∈ range n, c i / √(1 + a i * t) ^ 3 * (hk (t / (1 + a i * t)) (q.1 - q.2) * (v q.1 * v q.2))
    rw [gsum, sum_mul]; refine sumc fun j hj => ?_
    --> j : ℕ;  hj : j < n
    --> ⊢ c j * rexp (-a j * ‖q.1 - q.2‖ ^ 2) * … = c j / √(1 + a j * t) ^ 3 * (hk (t / (1 + a j * t)) (q.1 - q.2) * (v q.1 * v q.2))
    linear_combination c j * (v q.1 * v q.2) * hk_mul ht (h j hj) (q.1 - q.2)
end HF
end
end

-- Module Ch
def Ch.Facts : Prop :=
  ((5 : ℕ) ≤ Numerics.«nM») ∧
  (∀ «m» : ℕ, «m» < Numerics.«nM» → (((Numerics.«n0» «m») ≤ (Numerics.«nb» «m»)) ∧ (((«m» < (5 : ℕ)) ∨ ((Numerics.«n0» «m») = (0 : ℕ))) ∧ (∀ «i» : ℕ, «i» < (Numerics.«nb» «m») → ((0 : ℝ) < (Numerics.«ba» «m» «i»)))))) ∧
  (∀ «m» : ℕ, «m» < Numerics.«nM» → (Numerics.psd (Numerics.«nb» «m») fun «i» «j» : ℕ => ((if («i» = «j») then ((1 : ℝ)) else (0 : ℝ)) - (Numerics.«Sm» «m» «i» «j»)))) ∧
  True
section
noncomputable section
namespace HF
open QM Real Finset Numerics
open Complex (I)
variable {f g v R R' : Fn} {t a b Z : ℝ} {m n c k l : ℕ} {Q : Fn → Fn → ℝ}
def zc (c : ℕ) : ℂ := if c = 0 then 1 else if c % 2 = 1 then 1 + I else 1 - I
def ch (c : ℕ) (R : Fn) : Fn := Fm (mc c) (zc c) R
theorem Rad.ch (h : Rad R) (c) : Trial (ch c R) := trial_Fm h.tr _ _
theorem zip_zc (c d : ℕ) (x : ℝ) : (if mc c = mc d then zip (mc c) (zc c) (zc d) * x else 0) = if c = d then x else 0 := by
  have e (c) : mc c = (c + 1) / 2 := rfl
  have := e c; have := e d
  --> this✝ : mc c = (c + 1) / 2;  this : mc d = (d + 1) / 2
  unfold zip zc; split_ifs <;> first | omega | norm_num
theorem Mult.ch (M : Mult Q) (h : Rad R) (h' : Rad R') (c d) : Q (ch c R) (ch d R') = if c = d then Bh Q (mc c) R R' else 0 :=
  (M.law h h' _ _ _ _).trans (zip_zc _ _ _)
def Asm (R : ℕ → Fn) : Fn := fun x => ∑ c ∈ range nC, ch c (R c) x
theorem trial_Asm {R : ℕ → Fn} (h : ∀ c < nC, Rad (R c)) : Trial (Asm R) := bT.dsum (rng fun c hc => (h c hc).ch c)
theorem Mult.chA (M : Mult Q) {S : ℕ → Fn} (h : Rad R) (k : ∀ c < nC, Rad (S c)) (hc : c < nC) : Q (HF.ch c R) (Asm S) = Bh Q (mc c) R (S c) := by
  unfold Asm
  --> ⊢ (Q (HF.ch c R) fun x => ∑ c ∈ range nC, HF.ch c (S c) x) = Bh Q (mc c) R (S c)
  rw [M.bil.sumr (rng fun c hc => (k c hc).ch c) (h.ch c), sumc fun d hd => M.ch h (k d hd) c d]; /-> ⊢ (∑ i ∈ range nC, if c = i then Bh Q (mc c) R (S i) else 0) = Bh Q (mc c) R (S c) -/ simp [hc]
theorem Bil.asm (B : Bil Trial Q) {S : ℕ → Fn} (k : ∀ c < nC, Rad (S c)) (hf : Trial f) : Q (Asm S) f = ∑ c ∈ range nC, Q (ch c (S c)) f :=
  B.suml (rng fun c hc => (k c hc).ch c) hf
theorem Mult.AA (M : Mult Q) {R S : ℕ → Fn} (h : ∀ c < nC, Rad (R c)) (k : ∀ c < nC, Rad (S c)) :
    Q (Asm R) (Asm S) = ∑ c ∈ range nC, Bh Q (mc c) (R c) (S c) :=
  (M.bil.asm h (trial_Asm k)).trans (sumc fun c hc => M.chA (h c hc) k hc)
theorem ch_lc (c n x u) : ch c (lc n x u) = lc n x fun i => ch c (u i) := by
  ext y; /-> y : Space  ⊢ ch c (lc n x u) y = lc n x (fun i => ch c (u i)) y -/ simp only [ch, Fm, lc, mul_sum, mul_left_comm]
theorem rad_lc {u : ℕ → Fn} (h : ∀ i < n, Rad (u i)) (x) : Rad (lc n x u) := (mip.h 0).dlc h x
theorem mc_lt (h : c < nC) : mc c < nM := by unfold nC mc at *; /-> h : c < 2 * nM - 1  ⊢ (c + 1) / 2 < nM -/ omega
def gb (m i : ℕ) : Fn := ga (ba m i) (bZ m i)
def bb (m k : ℕ) : Fn := lc (k + 1) (bC m k) (gb m)
def bc (c k : ℕ) : Fn := ch c (bb (mc c) k)
def co (v : Fn) (c k : ℕ) : ℝ := ip (bc c k) v
def syn (n : ℕ → ℕ) (x : ℕ → ℕ → ℝ) : Fn := Asm fun c => lc (n (mc c)) (x c) (bb (mc c))
/-- A matrix times a vector. -/
def mv (n : ℕ) (M : ℕ → ℕ → ℝ) (x : ℕ → ℝ) (i : ℕ) : ℝ := ∑ j ∈ range n, M i j * x j
def dot (n : ℕ) (x y : ℕ → ℝ) : ℝ := ∑ i ∈ range n, x i * y i
theorem quad_dot (n M x) : quad n M x = dot n x (mv n M x) := quad_eq _ _ _
theorem dot_comm (n x y) : dot n x y = dot n y x := by simp only [dot, mul_comm]
theorem quad_mm (n r : ℕ) (X Y : ℕ → ℕ → ℝ) (z) : quad n (fun i j => ∑ k ∈ range r, X k i * Y k j) z = dot r (mv n X z) (mv n Y z) := by
  rw [quad_sum]; refine sumc fun k _ => ?_
  rw [mv, mv, sum_mul_sum, quad]; congr! 2; ring
theorem mv_mm {r} {Y A X : ℕ → ℕ → ℝ} (h : ∀ j < n, Y k j = ∑ l ∈ range r, A k l * X l j) (z) : mv n Y z k = mv r A (mv n X z) k := by
  rw [mv, sumc fun j hj => by rw [h j hj]]
  --> ⊢ ∑ i ∈ range n, (∑ l ∈ range r, A k l * X l i) * z i = mv r A (mv n X z) k
  simp only [mv, sum_mul, mul_sum, mul_assoc]; /-> ⊢ ∑ x ∈ range n, ∑ x_1 ∈ range r, A k x_1 * (X x_1 x * z x) = ∑ j ∈ range r, ∑ i ∈ range n, A k j * (X j i * z i) -/ exact sum_comm
theorem dotc {x x' y y' : ℕ → ℝ} (h : ∀ i < n, x i = x' i) (k : ∀ i < n, y i = y' i) : dot n x y = dot n x' y' :=
  sumc fun i hi => by rw [h i hi, k i hi]
theorem Bil.lcd {D} (B : Bil D Q) {u w : ℕ → Fn} (hu : ∀ i < n, D (u i)) (hw : ∀ i < m, D (w i)) {M : ℕ → ℕ → ℝ}
    (hM : ∀ i < n, ∀ j < m, Q (u i) (w j) = M i j) (x y) : Q (lc n x u) (lc m y w) = dot n x (mv m M y) := B.lc2 hu hw hM x y
theorem lc_bb (n x m) : lc n x (bb m) = lc n (fun i => ∑ k ∈ range n, if i ≤ k then x k * bC m k i else 0) (gb m) := by
  ext y; simp only [lc, bb, sum_mul, mul_sum]; rw [sum_comm (s := range n) (t := range n)]
  --> y : Space
  --> ⊢ ∑ i ∈ range n, ∑ i_1 ∈ range (i + 1), x i * (bC m i i_1 * gb m i_1 y) = ∑ y_1 ∈ range n, ∑ x_1 ∈ range n, (if x_1 ≤ y_1 then x y_1 * bC m y_1 x_1 else 0) * gb m x_1 y
  refine sumc fun k hk => ?_
  --> k : ℕ;  hk : k < n
  --> ⊢ ∑ i ∈ range (k + 1), x k * (bC m k i * gb m i y) = ∑ x_1 ∈ range n, (if x_1 ≤ k then x k * bC m k x_1 else 0) * gb m x_1 y
  simp only [ite_mul, zero_mul, ← sum_filter, mul_assoc]
  --> ⊢ ∑ i ∈ range (k + 1), x k * (bC m k i * gb m i y) = ∑ a ∈ range n with a ≤ k, x k * (bC m k a * gb m a y)
  congr 1; ext i; simp; /-> i : ℕ  ⊢ i ≤ k → i < n -/ omega

def SW (Z a b t : ℝ) (f g : Fn) : ℝ := HG t (fun x => ga a Z x * f x) (fun x => ga b Z x * g x)
def sk (Z a b t : ℝ) (q : Space × Space) : ℝ := hk t (q.1 - q.2) * (ga a Z q.1 * ga b Z q.2)
theorem rga (ha : 0 ≤ a) (Z) (hf : Rapid f) : Rapid fun x => ga a Z x * f x := srm (temp_ga ha Z).slow hf
theorem rapid_sk (ha : 0 < a) (hb : 0 < b) (ht : 0 < t) (Z) : Rapid (sk Z a b t) := ((rad_ga ha Z).ra.tensor (rad_ga hb Z).ra).slow_mul (hk_slow ht)
theorem rSW (ha : 0 ≤ a) (hb : 0 ≤ b) (ht : 0 < t) (Z) (hf : Rapid f) (hg : Rapid g) : Rep (fun q => sk Z a b t q * (f q.1 * g q.2)) (SW Z a b t f g) := by
  rw [SW, HG_eq ht (rga ha Z hf) (rga hb Z hg)]
  --> ⊢ Rep … (kf (fun q => hk t (q.1 - q.2)) (fun x => ga a Z x * f x) fun x => ga b Z x * g x)
  exact (rkf (hk_slow ht).weight (rga ha Z hf) (rga hb Z hg)).congr fun q => by unfold sk; /-> q : Space × Space  ⊢ hk t (q.1 - q.2) * (ga a Z q.1 * ga b Z q.2) * (f q.1 * g q.2) = hk t (q.1 - q.2) * (ga a Z q.1 * f q.1 * (ga b Z q.2 * g q.2)) -/ ring
theorem Bh0 (M : Mult Q) (R R') : Bh Q 0 R R' = Q R R' := by
  unfold Bh Fm; /-> ⊢ ((Q (fun x => (1 * ze x ^ 0).re * R x) fun x => (1 * ze x ^ 0).re * R' x) + Q (fun x => (I * ze x ^ 0).re * R x) fun x => (I * ze x ^ 0).re * R' x) = Q R R' -/ simp [M.bil.zerol bT.zero]
theorem rhs1 {Y c d u : ℝ} (ha : 0 < a) (hb : 0 < b) (ht : 0 < t) (hc : 0 < c) (hd : 0 < d) (hu : 0 < u) :
    Rep (fun q => sk Z a b t q * sk Y c d u q) (hs1 Z a b t Y c d u) := by
  have s : 0 < t * u / (t + u) := by positivity
  have r1 := (rad_ga (add_pos ha hc) (pZ a Z c Y)).ra; have r2 := (rad_ga (add_pos hb hd) (pZ b Z d Y)).ra
  --> r1 : Rapid (ga (a + c) (pZ a Z c Y));  r2 : Rapid (ga (b + d) (pZ b Z d Y))
  rw [hs1, ← HG_ga s.le (add_pos ha hc) (add_pos hb hd), Bh0 (mHG s.le), HG_eq s r1 r2]
  --> ⊢ Rep … (1 / √(π * (t + u)) ^ 3 * (pK a Z c Y * pK b Z d Y) * kf (fun q => hk (t * u / (t + u)) (q.1 - q.2)) (ga (a + c) (pZ a Z c Y)) (ga (b + d) (pZ b Z d Y)))
  refine ((rkf (hk_slow s).weight r1 r2).mul _).congr fun q => ?_
  --> q : Space × Space
  --> ⊢ sk Z a b t q * sk Y c d u q = … * (hk (t * u / (t + u)) (q.1 - q.2) * (ga (a + c) (pZ a Z c Y) q.1 * ga (b + d) (pZ b Z d Y) q.2))
  have e (z) : hk t z * hk u z = 1 / √(π * (t + u)) ^ 3 * hk (t * u / (t + u)) z := by
    simp only [hk, show -(t * u / (t + u))⁻¹ * ‖z‖ ^ 2 = -t⁻¹ * ‖z‖ ^ 2 + -u⁻¹ * ‖z‖ ^ 2 by field_simp; ring, exp_add, sqrt_mul pi_pos.le,
      sqrt_div (mul_pos ht hu).le, sqrt_mul ht.le]
    --> ⊢ rexp (-t⁻¹ * ‖z‖ ^ 2) / (√π * √t) ^ 3 * (rexp (-u⁻¹ * ‖z‖ ^ 2) / (√π * √u) ^ 3) = 1 / (√π * √(t + u)) ^ 3 * (rexp (-t⁻¹ * ‖z‖ ^ 2) * rexp (-u⁻¹ * ‖z‖ ^ 2) / (√π * (√t * √u / √(t + u))) ^ 3)
    field_simp
  have := congr($(e (q.1 - q.2)) * $(ga_mul (A := Z) (B := Y) (add_pos ha hc) q.1) * $(ga_mul (A := Z) (B := Y) (add_pos hb hd) q.2))
  --> this : hk t (q.1 - q.2) * hk u (q.1 - q.2) * (ga a Z q.1 * ga c Y q.1) * (ga b Z q.2 * ga d Y q.2) = 1 / √(π * (t + u)) ^ 3 * hk (t * u / (t + u)) (q.1 - q.2) * (pK a Z c Y * ga (a + c) (pZ a Z c Y) q.1) * (pK b Z d Y * ga (b + d) (pZ b Z d Y) q.2)
  unfold sk; /-> ⊢ hk t (q.1 - q.2) * (ga a Z q.1 * ga b Z q.2) * (hk u (q.1 - q.2) * (ga c Y q.1 * ga d Y q.2)) = … -/ linear_combination this
theorem SW_ch (ha : 0 ≤ a) (hb : 0 ≤ b) (ht : 0 ≤ t) {p q : ℝ} (hp : 0 < p) (hq : 0 < q) (P Q c) :
    SW Z a b t (ch c (ga p P)) (ch c (ga q Q)) = pK a Z p P * pK b Z q Q * ov (mc c) t (a + p) (pZ a Z p P) (b + q) (pZ b Z q Q) := by
  have e {a p : ℝ} (h : 0 < a + p) (P) : (fun x => ga a Z x * ch c (ga p P) x) = fun x => pK a Z p P * ch c (ga (a + p) (pZ a Z p P)) x := by
    ext x; simp only [ch, Fm]; rw [mul_left_comm, ga_mul h]; /-> x : Space  ⊢ (zc c * ze x ^ mc c).re * (pK a Z p P * ga (a + p) (pZ a Z p P) x) = pK a Z p P * ((zc c * ze x ^ mc c).re * ga (a + p) (pZ a Z p P) x) -/ ring
  have h1 : 0 < a + p := by positivity
  have h2 : 0 < b + q := by positivity
  rw [SW, e h1, e h2, (mHG ht).bil.mul2 ((rad_ga h1 _).ch c) ((rad_ga h2 _).ch c), (mHG ht).ch (rad_ga h1 _) (rad_ga h2 _), if_pos rfl, HG_ga ht h1 h2]

/-- A finite sum of symmetrised Gaussian kernels. -/
structure KL where
  ne : ℕ
  nj : ℕ → ℕ
  w : ℕ → ℕ → ℝ
  Z : ℕ → ℝ
  a : ℕ → ℕ → ℝ
  b : ℕ → ℕ → ℝ
  t : ℕ → ℕ → ℝ
namespace KL
variable (L : KL)
def ok : Prop := ∀ e < L.ne, ∀ j < L.nj e, 0 < L.a e j ∧ 0 < L.b e j ∧ 0 < L.t e j
def K (q : Space × Space) : ℝ := ∑ e ∈ range L.ne, ∑ j ∈ range (L.nj e),
  L.w e j * ((sk (L.Z e) (L.a e j) (L.b e j) (L.t e j) q + sk (L.Z e) (L.b e j) (L.a e j) (L.t e j) q) / 2)
def hs : ℝ := ∑ e ∈ range L.ne, ∑ j ∈ range (L.nj e), ∑ f ∈ range L.ne, ∑ k ∈ range (L.nj f),
  L.w e j * L.w f k * hs4 (L.Z e) (L.a e j) (L.b e j) (L.t e j) (L.Z f) (L.a f k) (L.b f k) (L.t f k)
variable {L}
theorem ok.rapid (h : L.ok) : Rapid L.K := .sum _ (rng fun e he => .sum _ (rng fun j hj =>
  let ⟨a, b, t⟩ := h e he j hj; (((rapid_sk a b t _).add (rapid_sk b a t _)).div_const _).const_mul _))
theorem ok.form (h : L.ok) (hf : Rapid f) (hg : Rapid g) : kf L.K f g = ∑ e ∈ range L.ne, ∑ j ∈ range (L.nj e),
    L.w e j * ((SW (L.Z e) (L.a e j) (L.b e j) (L.t e j) f g + SW (L.Z e) (L.b e j) (L.a e j) (L.t e j) f g) / 2) := by
  simp only [div_eq_inv_mul]
  --> ⊢ kf L.K f g = ∑ x ∈ range L.ne, ∑ x_1 ∈ range (L.nj x), L.w x x_1 * (2⁻¹ * (SW (L.Z x) (L.a x x_1) (L.b x x_1) (L.t x x_1) f g + SW (L.Z x) (L.b x x_1) (L.a x x_1) (L.t x x_1) f g))
  refine (Rep.sumr fun e he => Rep.sumr fun j hj => (((rSW (h e he j hj).1.le (h e he j hj).2.1.le (h e he j hj).2.2 _ hf hg).add
    (rSW (h e he j hj).2.1.le (h e he j hj).1.le (h e he j hj).2.2 _ hf hg)).mul _).mul _).val fun q => ?_
  --> q : Space × Space
  --> ⊢ L.K q * (f q.1 * g q.2) = ∑ i ∈ range L.ne, ∑ i_1 ∈ range (L.nj i), L.w i i_1 * (2⁻¹ * (sk (L.Z i) (L.a i i_1) (L.b i i_1) (L.t i i_1) q * (f q.1 * g q.2) + sk (L.Z i) (L.b i i_1) (L.a i i_1) (L.t i i_1) q * (f q.1 * g q.2)))
  simp only [K, sum_mul]; congr! 2; /-> x✝¹ : ℕ;  a✝¹ : x✝¹ ∈ range L.ne;  x✝ : ℕ;  a✝ : x✝ ∈ range (L.nj x✝¹)  ⊢ L.w x✝¹ x✝ * ((sk (L.Z x✝¹) (L.a x✝¹ x✝) (L.b x✝¹ x✝) (L.t x✝¹ x✝) q + sk (L.Z x✝¹) (L.b x✝¹ x✝) (L.a x✝¹ x✝) (L.t x✝¹ x✝) q) / 2) * (f q.1 * g q.2) = L.w x✝¹ x✝ * (2⁻¹ * (sk (L.Z x✝¹) (L.a x✝¹ x✝) (L.b x✝¹ x✝) (L.t x✝¹ x✝) q * (f q.1 * g q.2) + sk (L.Z x✝¹) (L.b x✝¹ x✝) (L.a x✝¹ x✝) (L.t x✝¹ x✝) q * (f q.1 * g q.2))) -/ ring
theorem ok.bil (h : L.ok) : Bil Rapid (kf L.K) := mkBil (fun f g => by
    --> ⊢ kf L.K f g = kf L.K g f
    rw [kf_swap]; congr 1; ext q; simp only [K, sk, hk, Prod.swap, norm_sub_rev q.2]; congr! 2; /-> q : Space × Space;  x✝¹ : ℕ;  a✝¹ : x✝¹ ∈ range L.ne;  x✝ : ℕ;  a✝ : x✝ ∈ range (L.nj x✝¹)  ⊢ (long) -/ ring)
  fun t f g k hf hg hk => (((rkf h.rapid.weight hf hk).mul t).add (rkf h.rapid.weight hg hk)).val fun x => by ring
theorem ok.norm (h : L.ok) : ∫ q, L.K q ^ 2 = L.hs := by
  refine (Rep.sumr fun e he => Rep.sumr fun j hj => Rep.sumr fun f hf => Rep.sumr fun k hk =>
    have A := h e he j hj; have B := h f hf k hk
    (((((rhs1 A.1 A.2.1 A.2.2 B.1 B.2.1 B.2.2).add (rhs1 A.1 A.2.1 A.2.2 B.2.1 B.1 B.2.2)).add (rhs1 A.2.1 A.1 A.2.2 B.1 B.2.1 B.2.2)).add
      (rhs1 A.2.1 A.1 A.2.2 B.2.1 B.1 B.2.2)).mul (1 / 4)).mul (L.w e j * L.w f k)).val fun q => ?_
  --> q : Space × Space  ⊢ (long)
  rw [sq, K, sum_mul]; congr! 1; rw [sum_mul]; simp only [mul_sum]; congr! 3; /-> x✝³ : ℕ;  a✝³ : x✝³ ∈ range L.ne;  x✝² : ℕ;  a✝² : x✝² ∈ range (L.nj x✝³);  x✝¹ : ℕ;  a✝¹ : x✝¹ ∈ range L.ne;  x✝ : ℕ;  a✝ : x✝ ∈ range (L.nj x✝¹)  ⊢ (long) -/ ring
end KL
theorem tens_sq (f g : Fn) : ∫ q : Space × Space, (f q.1 * g q.2) ^ 2 = ip f f * ip g g := by
  rw [ip, ip, ← integral_prod_mul]; congr 1; ext q; /-> q : Space × Space  ⊢ (f q.1 * g q.2) ^ 2 = f q.1 * f q.1 * (g q.2 * g q.2) -/ ring
theorem amgm {x τ A B α β : ℝ} (h : x ^ 2 ≤ τ * (A * B)) (hA : 0 ≤ A) (hB : 0 ≤ B) (a : 0 ≤ α) (b : 0 ≤ β) (l : τ ≤ 4 * α * β) : |x| ≤ α * A + β * B := by
  refine abs_le_of_sq_le_sq ?_ (by positivity)
  --> ⊢ x ^ 2 ≤ (α * A + β * B) ^ 2
  grw [h, l]; /-> ⊢ 4 * α * β * (A * B) ≤ (α * A + β * B) ^ 2 -/ nlinarith [sq_nonneg (α * A - β * B)]

variable (H : Ch.Facts)
include H
theorem n0_le (hm : m < nM) : n0 m ≤ nb m := (H.2.1 m hm).1
theorem ba_pos (hm : m < nM) (hk : k < nb m) : 0 < ba m k := (H.2.1 m hm).2.2 k hk
theorem ba_pos0 (hm : m < nM) (hk : k < n0 m) : 0 < ba m k := ba_pos H hm (hk.trans_le (n0_le H hm))
theorem rad_gb (hm : m < nM) : ∀ k < nb m, Rad (gb m k) := fun _ hk => rad_ga (ba_pos H hm hk) _
theorem rad_bb (hm : m < nM) : ∀ k < nb m, Rad (bb m k) := fun k hk => rad_lc (fun i hi => rad_gb H hm i (by omega)) _
theorem rad_gb0 (hm : m < nM) : ∀ k < n0 m, Rad (gb m k) := fun k hk => rad_gb H hm k (hk.trans_le (n0_le H hm))
theorem rad_bb0 (hm : m < nM) : ∀ k < n0 m, Rad (bb m k) := fun k hk => rad_bb H hm k (hk.trans_le (n0_le H hm))
theorem rapid_bc (hc : c < nC) : ∀ k < nb (mc c), Rapid (bc c k) := fun k hk => ((rad_bb H (mc_lt hc) k hk).ch c).rapid
theorem tab (B : Bil Rad Q) (hm : m < nM) (hn : n ≤ nb m) (X0 X1 X2 : ℕ → ℕ → ℝ)
    (h0 : ∀ i < n, ∀ l < n, (i < n ∧ l ≤ i) → Q (gb m i) (gb m l) = X0 i l)
    (h1 : ∀ i l, X1 i l = if i < n ∧ l < n then ∑ j ∈ range (l + 1), X0 (max i j) (min i j) * bC m l j else 0 := by intros; rfl)
    (h2 : ∀ k l, X2 k l = if k < n ∧ l < n then ∑ i ∈ range (k + 1), bC m k i * X1 i l else 0 := by intros; rfl) :
    ∀ k < n, ∀ l < n, Q (bb m k) (bb m l) = X2 k l := by
  intro k hk l hl
  --> k : ℕ;  hk : k < n;  l : ℕ;  hl : l < n
  rw [h2, if_pos ⟨hk, hl⟩, sumc fun i hi => by rw [h1, if_pos ⟨by omega, hl⟩]]
  --> ⊢ Q (bb m k) (bb m l) = ∑ i ∈ range (k + 1), bC m k i * ∑ j ∈ range (l + 1), X0 (max i j) (min i j) * bC m l j
  refine B.lc2 (fun i hi => rad_gb H hm i (by omega)) (fun i hi => rad_gb H hm i (by omega)) (fun i hi j hj => ?_) _ _
  --> i : ℕ;  hi : i < k + 1;  j : ℕ;  hj : j < l + 1  ⊢ Q (gb m i) (gb m j) = X0 (max i j) (min i j)
  rcases le_total j i with h | h
  --> h : j ≤ i
  · simpa [h] using h0 i (by omega) j (by omega) (by omega)
  --> h : i ≤ j
  · rw [B.symm]; /-> ⊢ Q (gb m j) (gb m i) = X0 (max i j) (min i j) -/ simpa [h] using h0 j (by omega) i (by omega) (by omega)
theorem Sm_eq (hm : m < nM) : ∀ k < nb m, ∀ l < nb m, Bh ip m (bb m k) (bb m l) = Sm m k l :=
  tab H (mip.h m) hm le_rfl (Sm0 m) (Sm1 m) (Sm m) fun i hi l hl h => by rw [Sm0, if_pos h]; /-> ⊢ Bh ip m (gb m i) (gb m l) = ov m 0 (ba m i) (bZ m i) (ba m l) (bZ m l) -/ exact ip_ga (ba_pos H hm hi) (ba_pos H hm hl) _ _ _
theorem gram1 (hm : m < nM) (x) : Bh ip m (lc (nb m) x (bb m)) (lc (nb m) x (bb m)) ≤ dot (nb m) x x := by
  rw [(mip.h m).lcd (rad_bb H hm) (rad_bb H hm) (Sm_eq H hm), ← quad_dot]
  --> ⊢ quad (nb m) (Sm m) x ≤ dot (nb m) x x
  simpa [quad_diagonal, dot, sq] using quad_le (H.2.2.1 m hm) x
theorem rad_syn (x : ℕ → ℕ → ℝ) : ∀ c < nC, Rad (lc (nb (mc c)) (x c) (bb (mc c))) := fun _ hc => rad_lc (rad_bb H (mc_lt hc)) _
theorem rapid_syn (x) : Rapid (syn nb x) := (trial_Asm (rad_syn H x)).rapid
theorem gram (x) : ip (syn nb x) (syn nb x) ≤ ∑ c ∈ range nC, dot (nb (mc c)) (x c) (x c) :=
  (mip.AA (rad_syn H x) (rad_syn H x)).trans_le (suml fun _ hc => gram1 H (mc_lt hc) _)
theorem Bil.syn (B : Bil Rapid Q) (x) (hv : Rapid v) : Q (syn nb x) v = ∑ c ∈ range nC, dot (nb (mc c)) (x c) fun k => Q (bc c k) v :=
  (B.suml (rng fun c hc => ((rad_syn H x c hc).ch c).rapid) hv).trans (sumc fun c hc => by rw [ch_lc]; /-> ⊢ Q (lc (nb (mc c)) (x c) fun i => ch c (bb (mc c) i)) v = dot (nb (mc c)) (x c) fun k => Q (bc c k) v -/ exact B.lcl (rapid_bc H hc) hv _)
theorem ip_syn (x) (hv : Rapid v) : ip (syn nb x) v = ∑ c ∈ range nC, dot (nb (mc c)) (x c) (co v c) := bip.syn H x hv
theorem Mult.bsyn (M : Mult Q) (hc : c < nC) {X} (hX : ∀ k < nb (mc c), ∀ l < nb (mc c), Bh Q (mc c) (bb (mc c) k) (bb (mc c) l) = X k l) (x) :
    ∀ k < nb (mc c), Q (bc c k) (syn nb x) = mv (nb (mc c)) X (x c) k := fun k hk => by
  --> ⊢ Q (bc c k) (syn nb x) = mv (nb (mc c)) X (x c) k
  have r := rad_bb H (mc_lt hc)
  --> r : ∀ k < nb (mc c), Rad (bb (mc c) k)
  rw [bc, syn, M.chA (r k hk) (rad_syn H x) hc, (M.h _).lcr r (r k hk)]
  --> ⊢ ∑ i ∈ range (nb (mc c)), Bh Q (mc c) (bb (mc c) k) (bb (mc c) i) * x c i = mv (nb (mc c)) X (x c) k
  exact sumc fun l hl => by rw [hX k hk l hl]
theorem bess (hv : Rapid v) : ∑ c ∈ range nC, dot (nb (mc c)) (co v c) (co v c) ≤ ip v v := by
  linarith [bip.young (fun f _ => ip_nonneg f) (rapid_syn H (co v)) hv one_pos, gram H (co v), ip_syn H (co v) hv, le_abs_self (ip (syn nb (co v)) v)]
theorem defect (hf : Rapid f) (hv : Rapid v) (ht : 0 < t) : 2 * (ip f v - ∑ c ∈ range nC, dot (nb (mc c)) (co f c) (co v c)) ≤
    1 / t * (ip f f - ∑ c ∈ range nC, dot (nb (mc c)) (co f c) (co f c)) + t * (ip v v - ∑ c ∈ range nC, dot (nb (mc c)) (co v c) (co v c)) := by
  have := bess H (bip.cl (-t) _ _ hv hf)
  --> this : ∑ c ∈ range nC, dot (nb (mc c)) (co (fun x => -t * v x + f x) c) (co (fun x => -t * v x + f x) c) ≤ ip (fun x => -t * v x + f x) fun x => -t * v x + f x
  rw [bip.sq hv hf, sumc (b := fun c => t ^ 2 * dot (nb (mc c)) (co v c) (co v c) - 2 * t * dot (nb (mc c)) (co f c) (co v c) + dot (nb (mc c)) (co f c) (co f c))] at this
  --> this : ∑ i ∈ range nC, (t ^ 2 * dot (nb (mc i)) (co v i) (co v i) - 2 * t * dot (nb (mc i)) (co f i) (co v i) + dot (nb (mc i)) (co f i) (co f i)) ≤ (-t) ^ 2 * ip v v + 2 * -t * ip v f + ip f f
  · simp only [sum_add_distrib, sum_sub_distrib, ← mul_sum, bip.symm v f] at this
    --> this : t ^ 2 * ∑ i ∈ range nC, dot (nb (mc i)) (co v i) (co v i) - 2 * t * ∑ i ∈ range nC, dot (nb (mc i)) (co f i) (co v i) + ∑ x ∈ range nC, dot (nb (mc x)) (co f x) (co f x) ≤ (-t) ^ 2 * ip v v + 2 * -t * ip f v + ip f f
    field_simp; /-> ⊢ … * t ≤ ip f f - … + t ^ 2 * … -/ linarith
  --> this : … ≤ (-t) ^ 2 * ip v v + 2 * -t * ip v f + ip f f
  --> ⊢ ∀ i < nC, dot (nb (mc i)) (co (fun x => -t * v x + f x) i) (co (fun x => -t * v x + f x) i) = t ^ 2 * dot (nb (mc i)) (co v i) (co v i) - 2 * t * dot (nb (mc i)) (co f i) (co v i) + dot (nb (mc i)) (co f i) (co f i)
  intro c hc
  --> c : ℕ;  hc : c < nC
  --> ⊢ dot (nb (mc c)) (co (fun x => -t * v x + f x) c) (co (fun x => -t * v x + f x) c) = t ^ 2 * dot (nb (mc c)) (co v c) (co v c) - 2 * t * dot (nb (mc c)) (co f c) (co v c) + dot (nb (mc c)) (co f c) (co f c)
  simp only [dot, mul_sum, ← sum_sub_distrib, ← sum_add_distrib]
  --> ⊢ ∑ i ∈ range (nb (mc c)), co (fun x => -t * v x + f x) c i * co (fun x => -t * v x + f x) c i = ∑ x ∈ range (nb (mc c)), (t ^ 2 * (co v c x * co v c x) - 2 * t * (co f c x * co v c x) + co f c x * co f c x)
  exact sumc fun k hk => by simp only [co, bip.symm (bc c k), bip.lin _ _ _ _ hv hf (rapid_bc H hc k hk)]; /-> k : ℕ;  hk : k < nb (mc c)  ⊢ (-t * ip v (bc c k) + ip f (bc c k)) * (-t * ip v (bc c k) + ip f (bc c k)) = t ^ 2 * (ip v (bc c k) * ip v (bc c k)) - 2 * t * (ip f (bc c k) * ip v (bc c k)) + ip f (bc c k) * ip f (bc c k) -/ ring

/-- The Hilbert-Schmidt distance of a kernel from a block matrix. -/
theorem hs_gen {K κ : Space × Space → ℝ} (hK : Rapid K) (hκ : Decays₂ κ) (X M : ℕ → ℕ → ℕ → ℝ)
    (hX : ∀ c < nC, ∀ k < nb (mc c), ∀ l < nb (mc c), kf K (bc c k) (bc c l) = X (mc c) k l) :
    ((∫ q, K q * κ q) - ∑ c ∈ range nC, ∑ k ∈ range (nb (mc c)), ∑ l ∈ range (nb (mc c)), M (mc c) k l * kf κ (bc c k) (bc c l)) ^ 2 ≤
      ((∫ q, K q ^ 2) + ∑ c ∈ range nC, ∑ k ∈ range (nb (mc c)), ∑ l ∈ range (nb (mc c)), M (mc c) k l * (M (mc c) k l - 2 * X (mc c) k l)) * ∫ q, κ q ^ 2 := by
  let F (q : Space × Space) := ∑ c ∈ range nC, ∑ k ∈ range (nb (mc c)), ∑ l ∈ range (nb (mc c)), M (mc c) k l * (bc c k q.1 * bc c l q.2)
  have hF : Rapid F := .sum _ (rng fun c hc => .sum _ (rng fun k hk => .sum _ (rng fun l hl => ((rapid_bc H hc k hk).tensor (rapid_bc H hc l hl)).const_mul _)))
  have R {G} (hG : Weight G) : Rep (fun q => G q * F q) _ :=
    (Rep.sumr fun c hc => Rep.sumr fun k hk => Rep.sumr fun l hl => (rkf hG (rapid_bc H hc k hk) (rapid_bc H hc l hl)).mul (M (mc c) k l)).congr fun q => by
      --> G : Space × Space → ℝ;  hG : Weight G;  q : Space × Space
      --> ⊢ G q * F q = ∑ i ∈ range nC, ∑ i_1 ∈ range (nb (mc i)), ∑ i_2 ∈ range (nb (mc i)), M (mc i) i_1 i_2 * (G q * (bc i i_1 q.1 * bc i i_2 q.2))
      simp only [F, mul_sum, mul_left_comm (G q)]
  --> R : ∀ {G : Space × Space → ℝ}, Weight G → Rep (fun q => G q * F q) (∑ i ∈ range nC, ∑ i_1 ∈ range (nb (mc i)), ∑ i_2 ∈ range (nb (mc i)), M (mc i) i_1 i_2 * kf G (bc i i_1) (bc i i_2))
  have I2 : Integrable fun q => F q * F q := (hF.mul_slow hF.slow).integrable
  have FF : ∫ q, F q * F q ≤ ∑ c ∈ range nC, ∑ k ∈ range (nb (mc c)), dot (nb (mc c)) (M (mc c) k) (M (mc c) k) := by
    have r (c) (hc : c < nC) (k) := rad_lc (rad_bb H (mc_lt hc)) (M (mc c) k)
    --> r : ∀ c < nC, ∀ (k : ℕ), Rad (lc (nb (mc c)) (M (mc c) k) (bb (mc c)))
    rw [Measure.volume_eq_prod, integral_prod_symm _ I2]
    --> ⊢ ∫ (y : Space) (x : Space), F (x, y) * F (x, y) ≤ …
    refine ((Rep.of I2.integral_prod_right).le (Rep.sumr fun c hc => Rep.sumr (n := nb (mc c)) fun k _ => rip ((r c hc k).ch c).rapid ((r c hc k).ch c).rapid) fun y => ?_).trans
      (suml fun c hc => suml fun k _ => by rw [mip.ch (r c hc k) (r c hc k), if_pos rfl]; /-> c : ℕ;  hc : c < nC;  k : ℕ;  x✝ : k < nb (mc c)  ⊢ Bh ip (mc c) (lc (nb (mc c)) (M (mc c) k) (bb (mc c))) (lc (nb (mc c)) (M (mc c) k) (bb (mc c))) ≤ … -/ exact gram1 H (mc_lt hc) _)
    --> y : Space
    --> ⊢ ∫ (x : Space), F (x, y) * F (x, y) ≤ ∑ i ∈ range nC, ∑ i_1 ∈ range (nb (mc i)), ch i (lc (nb (mc i)) (M (mc i) i_1) (bb (mc i))) y * ch i (lc (nb (mc i)) (M (mc i) i_1) (bb (mc i))) y
    have e (x) : F (x, y) = syn nb (fun c k => ch c (lc (nb (mc c)) (M (mc c) k) (bb (mc c))) y) x := by
      simp only [F, syn, Asm, ch_lc, lc, sum_mul, bc]; congr! 3; /-> x✝² : ℕ;  a✝² : x✝² ∈ range nC;  x✝¹ : ℕ;  a✝¹ : x✝¹ ∈ range (nb (mc x✝²));  x✝ : ℕ;  a✝ : x✝ ∈ range (nb (mc x✝²))  ⊢ M (mc x✝²) x✝¹ x✝ * (ch x✝² (bb (mc x✝²) x✝¹) x * ch x✝² (bb (mc x✝²) x✝) y) = M (mc x✝²) x✝¹ x✝ * ch x✝² (bb (mc x✝²) x✝) y * ch x✝² (bb (mc x✝²) x✝¹) x -/ ring
    simp only [e]; /-> ⊢ ∫ (x : Space), syn nb (fun c k => ch c (lc (nb (mc c)) (M (mc c) k) (bb (mc c))) y) x * syn nb (fun c k => ch c (lc (nb (mc c)) (M (mc c) k) (bb (mc c))) y) x ≤ … -/ exact gram H _
  have cs := cauchy_schwarz (hK.sub hF).memLp hκ.memLp
  --> cs : (∫ (x : Space × Space), (K x - F x) * κ x) ^ 2 ≤ (∫ (x : Space × Space), (K x - F x) ^ 2) * ∫ (x : Space × Space), κ x ^ 2
  rw [((Rep.of (F := fun q => K q * κ q) (hκ.slow_mul hK.slow).integrable).sub (R hκ.weight)).val (by intro q; ring)] at cs
  --> cs : ((∫ (x : Space × Space), K x * κ x) - ∑ i ∈ range nC, ∑ i_1 ∈ range (nb (mc i)), ∑ i_2 ∈ range (nb (mc i)), M (mc i) i_1 i_2 * kf κ (bc i i_1) (bc i i_2)) ^ 2 ≤ …
  refine cs.trans (mul_le_mul_of_nonneg_right ?_ (by positivity))
  --> ⊢ ∫ (x : Space × Space), (K x - F x) ^ 2 ≤ (∫ (q : Space × Space), K q ^ 2) + …
  rw [(((Rep.of hK.memLp.integrable_sq).sub ((R hK.weight).mul 2)).add (Rep.of I2)).val (by intro q; /-> q : Space × Space  ⊢ (K q - F q) ^ 2 = K q ^ 2 - 2 * (K q * F q) + F q * F q -/ ring),
    sumc fun c hc => sumc fun k hk => sumc fun l hl => by rw [hX c hc k hk l hl]]
  --> ⊢ (∫ (x : Space × Space), K x ^ 2) - 2 * ∑ i ∈ range nC, ∑ i_1 ∈ range (nb (mc i)), ∑ i_2 ∈ range (nb (mc i)), M (mc i) i_1 i_2 * X (mc i) i_1 i_2 + ∫ (x : Space × Space), F x * F x ≤ …
  simp only [mul_sub, sum_sub_distrib, mul_left_comm _ (2 : ℝ), ← mul_sum _ _ (2 : ℝ)]
  --> ⊢ … ≤ (∫ (x : Space × Space), K x ^ 2) + (∑ x ∈ range nC, ∑ x_1 ∈ range (nb (mc x)), ∑ x_2 ∈ range (nb (mc x)), M (mc x) x_1 x_2 * M (mc x) x_1 x_2 - 2 * ∑ i ∈ range nC, ∑ i_1 ∈ range (nb (mc i)), ∑ i_2 ∈ range (nb (mc i)), M (mc i) i_1 i_2 * X (mc i) i_1 i_2)
  unfold dot at FF; /-> FF : ∫ (q : Space × Space), F q * F q ≤ ∑ c ∈ range nC, ∑ k ∈ range (nb (mc c)), ∑ i ∈ range (nb (mc c)), M (mc c) k i * M (mc c) k i -/ linarith
theorem hs_form {L : KL} (h : L.ok) (X : ℕ → ℕ → ℕ → ℝ)
    (hX : ∀ c < nC, ∀ k < nb (mc c), ∀ l < nb (mc c), kf L.K (bc c k) (bc c l) = X (mc c) k l) (hf : Rapid f) (hg : Rapid g) (ha : 0 ≤ a) (hb : 0 ≤ b)
    (hτ : L.hs + ∑ c ∈ range nC, ∑ k ∈ range (nb (mc c)), ∑ l ∈ range (nb (mc c)), -X (mc c) k l ^ 2 ≤ a * b) :
    2 * |kf L.K f g - ∑ c ∈ range nC, dot (nb (mc c)) (co f c) (mv (nb (mc c)) (X (mc c)) (co g c))| ≤ a * ip f f + b * ip g g := by
  have := hs_gen H h.rapid (hf.tensor hg).decays₂ X X hX
  --> this : ((∫ (q : Space × Space), L.K q * (f q.1 * g q.2)) - ∑ c ∈ range nC, ∑ k ∈ range (nb (mc c)), ∑ l ∈ range (nb (mc c)), X (mc c) k l * kf (fun x => f x.1 * g x.2) (bc c k) (bc c l)) ^ 2 ≤ ((∫ (q : Space × Space), L.K q ^ 2) + ∑ c ∈ range nC, ∑ k ∈ range (nb (mc c)), ∑ l ∈ range (nb (mc c)), X (mc c) k l * (X (mc c) k l - 2 * X (mc c) k l)) * ∫ (q : Space × Space), (f q.1 * g q.2) ^ 2
  have e (c k l) : kf (fun q => f q.1 * g q.2) (bc c k) (bc c l) = co f c k * co g c l := by
    rw [co, co, ip, ip, ← integral_prod_mul, kf]; congr 1; ext q; /-> q : Space × Space  ⊢ f q.1 * g q.2 * (bc c k q.1 * bc c l q.2) = bc c k q.1 * f q.1 * (bc c l q.2 * g q.2) -/ ring
  simp only [tens_sq, h.norm, e, show ∀ x : ℝ, x * (x - 2 * x) = -x ^ 2 from fun x => by ring, mul_left_comm _ (co f _ _), ← mul_sum] at this
  --> this : (… - ∑ x ∈ range nC, ∑ x_1 ∈ range (nb (mc x)), co f x x_1 * ∑ i ∈ range (nb (mc x)), X (mc x) x_1 i * co g x i) ^ 2 ≤ (L.hs + ∑ x ∈ range nC, ∑ x_1 ∈ range (nb (mc x)), ∑ x_2 ∈ range (nb (mc x)), -X (mc x) x_1 x_2 ^ 2) * (ip f f * ip g g)
  have := amgm (α := a / 2) (β := b / 2) this (ip_nonneg _) (ip_nonneg _) (by positivity) (by positivity) (by linarith)
  --> this : |… - …| ≤ a / 2 * ip f f + b / 2 * ip g g
  unfold kf dot mv; /-> ⊢ 2 * |(∫ (p : Space × Space), L.K p * (f p.1 * g p.2)) - ∑ c ∈ range nC, ∑ i ∈ range (nb (mc c)), co f c i * ∑ j ∈ range (nb (mc c)), X (mc c) i j * co g c j| ≤ a * ip f f + b * ip g g -/ linarith
omit H in
theorem Bil.chan (B : Bil Rapid Q) (c) : Bil Rad fun R R' => Q (ch c R) (ch c R') :=
  ⟨.zero, (mip.h 0).cl, fun _ _ => B.symm _ _, fun t f g h a b k => by
    --> ⊢ Q (ch c fun x => t * f x + g x) (ch c h) = t * Q (ch c f) (ch c h) + Q (ch c g) (ch c h)
    rw [← B.lin t _ _ _ (a.ch c).rapid (b.ch c).rapid (k.ch c).rapid]; congr 1; ext x; simp only [ch, Fm]; /-> x : Space  ⊢ (zc c * ze x ^ mc c).re * (t * f x + g x) = t * ((zc c * ze x ^ mc c).re * f x) + (zc c * ze x ^ mc c).re * g x -/ ring⟩
def kel (m : ℕ) (Z a b t : ℝ) (i l : ℕ) : ℝ :=
  pK a Z (ba m i) (bZ m i) * pK b Z (ba m l) (bZ m l) * ov m t (a + ba m i) (pZ a Z (ba m i) (bZ m i)) (b + ba m l) (pZ b Z (ba m l) (bZ m l))
theorem ktab {L : KL} (h : L.ok) (X0 X1 X2 : ℕ → ℕ → ℕ → ℝ)
    (h0 : ∀ m i l, (i < nb m ∧ l ≤ i) → X0 m i l = ∑ e ∈ range L.ne, ∑ j ∈ range (L.nj e),
      L.w e j * ((kel m (L.Z e) (L.a e j) (L.b e j) (L.t e j) i l + kel m (L.Z e) (L.b e j) (L.a e j) (L.t e j) i l) / 2))
    (h1 : ∀ m i l, X1 m i l = if i < nb m ∧ l < nb m then ∑ j ∈ range (l + 1), X0 m (max i j) (min i j) * bC m l j else 0 := by intros; rfl)
    (h2 : ∀ m k l, X2 m k l = if k < nb m ∧ l < nb m then ∑ i ∈ range (k + 1), bC m k i * X1 m i l else 0 := by intros; rfl) :
    ∀ c < nC, ∀ k < nb (mc c), ∀ l < nb (mc c), kf L.K (bc c k) (bc c l) = X2 (mc c) k l := fun c hc => by
  --> ⊢ ∀ k < nb (mc c), ∀ l < nb (mc c), kf L.K (bc c k) (bc c l) = X2 (mc c) k l
  have hm := mc_lt hc
  --> hm : mc c < nM
  refine tab H (h.bil.chan c) hm le_rfl (X0 _) (X1 _) (X2 _) (fun i hi l hl k => ?_) (h1 _) (h2 _)
  --> i : ℕ;  hi : i < nb (mc c);  l : ℕ;  hl : l < nb (mc c);  k : i < nb (mc c) ∧ l ≤ i
  --> ⊢ kf L.K (ch c (gb (mc c) i)) (ch c (gb (mc c) l)) = X0 (mc c) i l
  rw [h0 _ _ _ k, h.form ((rad_gb H hm i hi).ch c).rapid ((rad_gb H hm l hl).ch c).rapid]
  --> ⊢ ∑ e ∈ range L.ne, ∑ j ∈ range (L.nj e), L.w e j * ((SW (L.Z e) (L.a e j) (L.b e j) (L.t e j) (ch c (gb (mc c) i)) (ch c (gb (mc c) l)) + SW (L.Z e) (L.b e j) (L.a e j) (L.t e j) (ch c (gb (mc c) i)) (ch c (gb (mc c) l))) / 2) = ∑ e ∈ range L.ne, ∑ j ∈ range (L.nj e), L.w e j * ((kel (mc c) (L.Z e) (L.a e j) (L.b e j) (L.t e j) i l + kel (mc c) (L.Z e) (L.b e j) (L.a e j) (L.t e j) i l) / 2)
  refine sumc fun e he => sumc fun j hj => ?_
  --> e : ℕ;  he : e < L.ne;  j : ℕ;  hj : j < L.nj e
  --> ⊢ L.w e j * ((SW (L.Z e) (L.a e j) (L.b e j) (L.t e j) (ch c (gb (mc c) i)) (ch c (gb (mc c) l)) + SW (L.Z e) (L.b e j) (L.a e j) (L.t e j) (ch c (gb (mc c) i)) (ch c (gb (mc c) l))) / 2) = L.w e j * ((kel (mc c) (L.Z e) (L.a e j) (L.b e j) (L.t e j) i l + kel (mc c) (L.Z e) (L.b e j) (L.a e j) (L.t e j) i l) / 2)
  obtain ⟨a, b, t⟩ := h e he j hj
  --> a : 0 < L.a e j;  b : 0 < L.b e j;  t : 0 < L.t e j
  rw [gb, gb, SW_ch a.le b.le t.le (ba_pos H hm hi) (ba_pos H hm hl), SW_ch b.le a.le t.le (ba_pos H hm hi) (ba_pos H hm hl)]; rfl
theorem k_syn {L : KL} (h : L.ok) (X : ℕ → ℕ → ℕ → ℝ)
    (hX : ∀ c < nC, ∀ k < nb (mc c), ∀ l < nb (mc c), kf L.K (bc c k) (bc c l) = X (mc c) k l) (x) :
    kf L.K (syn nb x) (syn nb x) = ∑ c ∈ range nC, dot (nb (mc c)) (x c) (mv (nb (mc c)) (X (mc c)) (x c)) := by
  have r := rad_syn H x
  --> r : ∀ c < nC, Rad (lc (nb (mc c)) (x c) (bb (mc c)))
  trans ∑ c ∈ range nC, kf L.K (ch c (lc (nb (mc c)) (x c) (bb (mc c)))) (ch c (lc (nb (mc c)) (x c) (bb (mc c))))
  swap; /-> ⊢ ∑ c ∈ range nC, kf L.K (ch c (lc (nb (mc c)) (x c) (bb (mc c)))) (ch c (lc (nb (mc c)) (x c) (bb (mc c)))) = … -/ · exact sumc fun c hc => by rw [ch_lc]; /-> c : ℕ;  hc : c < nC  ⊢ kf L.K (lc (nb (mc c)) (x c) fun i => ch c (bb (mc c) i)) (lc (nb (mc c)) (x c) fun i => ch c (bb (mc c) i)) = … -/ exact h.bil.lcd (rapid_bc H hc) (rapid_bc H hc) (hX c hc) _ _
  --> ⊢ kf L.K (syn nb x) (syn nb x) = ∑ c ∈ range nC, kf L.K (ch c (lc (nb (mc c)) (x c) (bb (mc c)))) (ch c (lc (nb (mc c)) (x c) (bb (mc c))))
  rw [sumc fun c hc => h.form ((r c hc).ch c).rapid ((r c hc).ch c).rapid, h.form (rapid_syn H x) (rapid_syn H x), sum_comm (s := range nC)]
  refine sumc fun e he => ?_
  --> e : ℕ;  he : e < L.ne  ⊢ (long)
  rw [sum_comm (s := range nC)]
  refine sumc fun j hj => ?_
  --> j : ℕ;  hj : j < L.nj e  ⊢ (long)
  obtain ⟨a, b, t⟩ := h e he j hj
  --> a : 0 < L.a e j;  b : 0 < L.b e j;  t : 0 < L.t e j  ⊢ (long)
  have k {a b t} (ha : 0 < a) (hb : 0 < b) (ht : 0 < t) (Z) {R : ℕ → Fn} (r : ∀ c < nC, Rad (R c)) :
      SW Z a b t (Asm R) (Asm R) = ∑ c ∈ range nC, SW Z a b t (ch c (R c)) (ch c (R c)) := by
    have e1 (a) : (fun x => ga a Z x * Asm R x) = Asm fun c x => ga a Z x * R c x := by ext x; /-> r✝ : ∀ c < nC, Rad (lc (nb (mc c)) (x✝ c) (bb (mc c)));  x : Space  ⊢ ga a Z x * Asm R x = Asm (fun c x => ga a Z x * R c x) x -/ simp only [Asm, ch, Fm, mul_sum, mul_left_comm]
    have e2 (a c) : (fun x => ga a Z x * ch c (R c) x) = ch c fun x => ga a Z x * R c x := by ext x; /-> r✝ : ∀ c < nC, Rad (lc (nb (mc c)) (x✝ c) (bb (mc c)));  x : Space  ⊢ ga a Z x * ch c (R c) x = ch c (fun x => ga a Z x * R c x) x -/ simp only [ch, Fm, mul_left_comm]
    have r1 (c) (hc : c < nC) := (rad_ga ha Z).mul (r c hc)
    --> r1 : ∀ c < nC, Rad fun x => ga a Z x * R c x
    have r2 (c) (hc : c < nC) := (rad_ga hb Z).mul (r c hc)
    --> r2 : ∀ c < nC, Rad fun x => ga b Z x * R c x
    simp only [SW, e1, e2]
    --> ⊢ HG t (Asm fun c x => ga a Z x * R c x) (Asm fun c x => ga b Z x * R c x) = ∑ c ∈ range nC, HG t (ch c fun x => ga a Z x * R c x) (ch c fun x => ga b Z x * R c x)
    rw [(mHG ht.le).AA r1 r2]; /-> ⊢ (∑ c ∈ range nC, Bh (HG t) (mc c) (fun x => ga a Z x * R c x) fun x => ga b Z x * R c x) = … -/ exact sumc fun c hc => by rw [(mHG ht.le).ch (r1 c hc) (r2 c hc), if_pos rfl]
  rw [syn, k a b t _ r, k b a t _ r, ← mul_sum, ← sum_div, sum_add_distrib]
end HF
end
end

-- Module Pw
def Pw.Facts : Prop :=
  ((0 : ℝ) < (Numerics.«kap»)) ∧
  (∀ «w» : ℕ, «w» < (3 : ℕ) → ((∀ «j» : ℕ, «j» < (Numerics.«nG» «w») → (((0 : ℝ) ≤ (Numerics.«Gc» «w» «j»)) ∧ ((0 : ℝ) ≤ (Numerics.«Gt» «w» «j»)))) ∧ (((0 : ℕ) < (Numerics.«nG» «w»)) ∧ (((Numerics.«Gt» «w» (0 : ℕ)) = (0 : ℝ)) ∧ (((0 : ℕ) < (Numerics.«nmesh» «w»)) ∧ (((Numerics.«mesh» «w» (0 : ℕ)) = (0 : ℝ)) ∧ (((0 : ℝ) ≤ (Numerics.«mesh» «w» (Numerics.«nmesh» «w»))) ∧ (((1 : ℝ) ≤ (((2 : ℝ) * ((Numerics.«mesh» «w» (Numerics.«nmesh» «w»)) ^ (2 : ℕ))) * (Numerics.«Gc» «w» (0 : ℕ)))) ∧ (∀ «i» : ℕ, «i» < (Numerics.«nmesh» «w») → ((1 : ℝ) ≤ ((Numerics.«PG» «w» (Numerics.«mesh» «w» «i») (Numerics.«mesh» «w» («i» + (1 : ℕ))) (0 : ℕ)) + (∑ «k» ∈ Finset.range (6 : ℕ), (min (0 : ℝ) (Numerics.«PG» «w» (Numerics.«mesh» «w» «i») (Numerics.«mesh» «w» («i» + (1 : ℕ))) («k» + (1 : ℕ)))))))))))))))) ∧
  True
section
noncomputable section
namespace HF
open QM Real Finset Numerics
theorem invG (H : Pw.Facts) (w : ℕ) (hw : w < 3) : Inv kap (nG w) (Gc w) (Gt w) := by
  obtain ⟨h1, h2, h3, h4, h5, h6, h7, h8⟩ := H.2.1 w hw
  --> h1 : ∀ j < nG w, 0 ≤ Gc w j ∧ 0 ≤ Gt w j;  h2 : 0 < nG w;  h3 : Gt w 0 = 0;  h4 : 0 < nmesh w
  --> h5 : mesh w 0 = 0;  h6 : 0 ≤ mesh w (nmesh w);  h7 : 1 ≤ 2 * mesh w (nmesh w) ^ 2 * Gc w 0
  --> h8 : ∀ i < nmesh w, 1 ≤ PG w (mesh w i) (mesh w (i + 1)) 0 + ∑ k ∈ range 6, min 0 (PG w (mesh w i) (mesh w (i + 1)) (k + 1))
  have hk := H.1
  --> hk : 0 < kap
  refine ⟨hk, fun j hj => (h1 j hj).2, fun r hr => ?_⟩
  --> r : ℝ;  hr : r > 0  ⊢ 1 ≤ (2 * r ^ 2 + kap) * ∑ j ∈ range (nG w), Gc w j * rexp (-Gt w j * r ^ 2)
  rcases le_total r (mesh w (nmesh w)) with l | l
  --> l : r ≤ mesh w (nmesh w)
  · refine ((Minorant.sum fun j hj => (minorant_shell (a := Gt w j + 0.000000000000001) (2 * Gc w j) (by have := (h1 j hj).2; positivity)).add
      (minorant_gaussian (kap * Gc w j) (h1 j hj).2)).le (g := mesh w) (n := 6) h8 h4 h5.ge hr (h5.trans_le hr.le) (.inr l)).trans ?_
    --> ⊢ ∑ j ∈ range (nG w), (2 * Gc w j * r ^ 2 * rexp (-(Gt w j + 1e-15) * r ^ 2) + kap * Gc w j * rexp (-Gt w j * r ^ 2)) ≤ …
    rw [mul_sum]; refine suml fun j hj => ?_
    --> j : ℕ;  hj : j < nG w  ⊢ … + … ≤ (2 * r ^ 2 + kap) * (Gc w j * rexp (-Gt w j * r ^ 2))
    have := (h1 j hj).1
    --> this : 0 ≤ Gc w j
    have : exp (-(Gt w j + 0.000000000000001) * r ^ 2) ≤ exp (-Gt w j * r ^ 2) := by gcongr; /-> ⊢ Gt w j ≤ Gt w j + 1e-15 -/ norm_num
    grw [this]; /-> ⊢ 2 * Gc w j * r ^ 2 * rexp (-Gt w j * r ^ 2) + … ≤ … -/ linarith
  --> l : mesh w (nmesh w) ≤ r
  · have := (h1 0 h2).1
    --> this : 0 ≤ Gc w 0
    have s := single_le_sum (f := fun j => Gc w j * exp (-Gt w j * r ^ 2)) (rng fun j hj => mul_nonneg (h1 j hj).1 (exp_nonneg _)) (mem_range.2 h2)
    --> s : Gc w 0 * rexp (-Gt w 0 * r ^ 2) ≤ ∑ x ∈ range (nG w), Gc w x * rexp (-Gt w x * r ^ 2)
    simp only [h3, neg_zero, zero_mul, exp_zero, mul_one] at s
    --> s : Gc w 0 ≤ ∑ x ∈ range (nG w), Gc w x * rexp (-Gt w x * r ^ 2)
    grw [← s, ← l]; /-> ⊢ 1 ≤ (2 * mesh w (nmesh w) ^ 2 + kap) * Gc w 0 -/ nlinarith
def gpot (n : ℕ) (c a Z : ℕ → ℝ) : Fn := lc n c fun k => ga (a k) (Z k)
theorem rad_gpot {n} {a : ℕ → ℝ} (h : ∀ k < n, 0 < a k) (c Z) : Rad (gpot n c a Z) := rad_lc (fun k hk => rad_ga (h k hk) _) _
end HF
end
end

-- Module Ex
def Ex.Facts : Prop :=
  (∀ «s» : ℕ, «s» < (4 : ℕ) → (∀ «m» : ℕ, «m» < Numerics.«nM» → ((«m» < (2 : ℕ)) ∨ ((Numerics.«nF» «s» «m») = (0 : ℕ))))) ∧
  (∀ «m» : ℕ, «m» < (5 : ℕ) → (∀ «o» : ℕ, «o» < (2 : ℕ) → (∀ «p» : ℕ, «p» < (Numerics.«n0» «m») → (∀ «q» : ℕ, «q» < (Numerics.«n0» «o») → (((Numerics.«pix» «m» «o» «p» «q») < (Numerics.«nP» «m» «o»)) ∧ ((((Numerics.«pu» «m» «o» (Numerics.«pix» «m» «o» «p» «q»)) = «p») ∧ ((Numerics.«pv» «m» «o» (Numerics.«pix» «m» «o» «p» «q»)) = «q»)) ∨ ((«m» = «o») ∧ (((Numerics.«pu» «m» «o» (Numerics.«pix» «m» «o» «p» «q»)) = «q») ∧ ((Numerics.«pv» «m» «o» (Numerics.«pix» «m» «o» «p» «q»)) = «p»))))))))) ∧
  True
section
noncomputable section
namespace HF
open QM Real Finset Numerics
open Complex (I)
open ComplexConjugate
variable {f y R R' : Fn} {m n c s o : ℕ} {Q : Fn → Fn → ℝ}
def orb (s m j : ℕ) : Fn := lc (n0 m) (ph s m j) (gb m)
def mul (f g : Fn) : Fn := fun x => f x * g x
theorem tmul (hf : Trial f) (hy : Trial y) : Trial (mul f y) := hf.mul_tempered hy.tempered
/-- The exchange form of the reference orbitals. -/
def K0 (s : ℕ) (y : Fn) : ℝ := ∑ c ∈ range 3, ∑ j ∈ range (nF s (mc c)), Df (mul (ch c (orb s (mc c) j)) y) (mul (ch c (orb s (mc c) j)) y)
def tm (m y : ℕ) : ℕ := if y = 0 then m else if y = 1 then m + 1 else m - 1
def tw (m y : ℕ) : ℝ := if m = 0 then (if y = 0 then 1 else if y = 1 then 2 else 0) else 1
def rk (k : Prop) [Decidable k] (R : Fn) : Fn := if k then fun x => r2 x * R x else R
theorem Rad.rk (h : Rad R) (k) [Decidable k] : Rad (rk k R) := by unfold HF.rk; split_ifs; /-> h✝ : k  ⊢ Rad fun x => HF.r2 x * R x -/ exacts [h.r2, h]
def dn (s y j : ℕ) (R : Fn) : Fn := rk (y = 2) (mul (orb s (min y 1) j) R)
def Kh (s m : ℕ) (R R' : Fn) : ℝ := ∑ y ∈ range 3, ∑ j ∈ range (nF s (min y 1)), tw m y * Bh Df (tm m y) (dn s y j R) (dn s y j R')
def vec (w : ℂ) (c : ℕ) (U W : Fn) : Fn := fun x => tw (mc c) 1 / 2 * Fm (mc c + 1) (w * zc c) U x + tw (mc c) 2 / 2 * Fm (mc c - 1) (conj w * zc c) W x
variable {U W U' W' : Fn}
theorem tvec (h : Rad U) (k : Rad W) (w c) : Trial (vec w c U W) := ((trial_Fm h.tr _ _).const_mul _).add ((trial_Fm k.tr _ _).const_mul _)
theorem zc0 (h : mc c = 0) : zc c = 1 := by unfold mc at h; /-> h : (c + 1) / 2 = 0 -/ rw [zc, if_pos (by omega)]
theorem vec_law (M : Mult Q) (h : Rad U) (k : Rad W) (h' : Rad U') (k' : Rad W') (c d) :
    Q (vec (1 + I) c U W) (vec (1 + I) d U' W') + Q (vec (1 - I) c U W) (vec (1 - I) d U' W') =
      if c = d then tw (mc c) 1 * Bh Q (mc c + 1) U U' + tw (mc c) 2 * Bh Q (mc c - 1) W W' else 0 := by
  have T {R} (h : Rad R) (m z) := trial_Fm h.tr m z
  --> T : ∀ {R : Space → ℝ}, Rad R → ∀ (m : ℕ) (z : ℂ), Trial (Fm m z R)
  have ex {a b c d : Fn} (ha : Trial a) (hb : Trial b) (hc : Trial c) (hd : Trial d) (p q r s : ℝ) :
      Q (fun x => p * a x + q * b x) (fun x => r * c x + s * d x) = p * r * Q a c + p * s * Q a d + (q * r * Q b c + q * s * Q b d) := by
    simp (disch := fun_prop) only [M.bil.addl, M.bil.addr, M.bil.mul2]
  unfold vec
  rw [← zip_zc]
  simp only [ex (T h _ _) (T k _ _) (T h' _ _) (T k' _ _), M.law h h', M.law h k', M.law k h', M.law k k']
  have a := @zc0 c; have b := @zc0 d
  --> a : mc c = 0 → zc c = 1;  b : mc d = 0 → zc d = 1  ⊢ (long)
  generalize mc c = m at *; generalize mc d = n at *; generalize zc c = z at *; generalize zc d = w at *
  --> m n : ℕ;  z : ℂ;  a : m = 0 → z = 1;  w : ℂ;  b : n = 0 → w = 1  ⊢ (long)
  clear ex T
  rcases m with _ | m <;> rcases n with _ | n <;> (try obtain rfl := a rfl) <;> (try obtain rfl := b rfl) <;> simp [tw, zip, a, b] <;> (try split_ifs) <;> (try (exfalso; omega)) <;> (try simp_all) <;> (try ring1)
def vA (w : ℂ) (U W : ℕ → Fn) : Fn := fun x => ∑ c ∈ range nC, vec w c (U c) (W c) x
theorem tvA {U W : ℕ → Fn} (h : ∀ c < nC, Rad (U c)) (k : ∀ c < nC, Rad (W c)) (w) : Trial (vA w U W) := bT.dsum (rng fun c hc => tvec (h c hc) (k c hc) _ _)
theorem vA_law (M : Mult Q) {U W U' W' : ℕ → Fn} (h : ∀ c < nC, Rad (U c)) (k : ∀ c < nC, Rad (W c)) (h' : ∀ c < nC, Rad (U' c)) (k' : ∀ c < nC, Rad (W' c)) :
    Q (vA (1 + I) U W) (vA (1 + I) U' W') + Q (vA (1 - I) U W) (vA (1 - I) U' W') =
      ∑ c ∈ range nC, (tw (mc c) 1 * Bh Q (mc c + 1) (U c) (U' c) + tw (mc c) 2 * Bh Q (mc c - 1) (W c) (W' c)) := by
  have e (w) : Q (vA w U W) (vA w U' W') = ∑ c ∈ range nC, ∑ d ∈ range nC, Q (vec w c (U c) (W c)) (vec w d (U' d) (W' d)) :=
    (M.bil.suml (rng fun c hc => tvec (h c hc) (k c hc) _ _) (tvA h' k' w)).trans
      (sumc fun c hc => M.bil.sumr (rng fun c hc => tvec (h' c hc) (k' c hc) _ _) (tvec (h c hc) (k c hc) _ _))
  simp only [e, ← sum_add_distrib]
  --> ⊢ ∑ x ∈ range nC, ∑ x_1 ∈ range nC, (Q (vec (1 + I) x (U x) (W x)) (vec (1 + I) x_1 (U' x_1) (W' x_1)) + Q (vec (1 - I) x (U x) (W x)) (vec (1 - I) x_1 (U' x_1) (W' x_1))) = …
  refine sumc fun c hc => ?_
  --> c : ℕ;  hc : c < nC
  --> ⊢ ∑ x ∈ range nC, (Q (vec (1 + I) c (U c) (W c)) (vec (1 + I) x (U' x) (W' x)) + Q (vec (1 - I) c (U c) (W c)) (vec (1 - I) x (U' x) (W' x))) = … + …
  rw [sumc fun d hd => vec_law M (h c hc) (k c hc) (h' d hd) (k' d hd) c d]; /-> ⊢ (∑ i ∈ range nC, if c = i then tw (mc c) 1 * Bh Q (mc c + 1) (U c) (U' i) + tw (mc c) 2 * Bh Q (mc c - 1) (W c) (W' i) else 0) = … -/ simp [hc]
theorem mul_vec (w : ℂ) (φ : Fn) (R : ℕ → Fn) : mul (Fm 1 w φ) (Asm R) = vA w (fun c => mul φ (R c)) fun c x => r2 x * mul φ (R c) x := by
  ext x; simp only [mul, Asm, vA, mul_sum]; congr! 1 with c
  --> x : Space;  c : ℕ;  a✝ : c ∈ range nC
  --> ⊢ Fm 1 w φ x * ch c (R c) x = vec w c (mul φ (R c)) (fun x => r2 x * (φ x * R c x)) x
  have a := @zc0 c
  --> a : mc c = 0 → zc c = 1
  simp only [vec, ch, Fm, mul]
  --> ⊢ (w * ze x ^ 1).re * φ x * ((zc c * ze x ^ mc c).re * R c x) = tw (mc c) 1 / 2 * ((w * zc c * ze x ^ (mc c + 1)).re * (φ x * R c x)) + tw (mc c) 2 / 2 * (((starRingEnd ℂ) w * zc c * ze x ^ (mc c - 1)).re * (r2 x * (φ x * R c x)))
  generalize mc c = m at *
  --> m : ℕ;  a : m = 0 → zc c = 1
  --> ⊢ (w * ze x ^ 1).re * φ x * ((zc c * ze x ^ m).re * R c x) = tw m 1 / 2 * ((w * zc c * ze x ^ (m + 1)).re * (φ x * R c x)) + tw m 2 / 2 * (((starRingEnd ℂ) w * zc c * ze x ^ (m - 1)).re * (r2 x * (φ x * R c x)))
  rcases m with _ | m
  --> a : 0 = 0 → zc c = 1
  --> ⊢ (w * ze x ^ 1).re * φ x * ((zc c * ze x ^ 0).re * R c x) = tw 0 1 / 2 * ((w * zc c * ze x ^ (0 + 1)).re * (φ x * R c x)) + tw 0 2 / 2 * (((starRingEnd ℂ) w * zc c * ze x ^ (0 - 1)).re * (r2 x * (φ x * R c x)))
  · simp [a, tw]; /-> ⊢ (w.re * (ze x).re - w.im * (ze x).im) * φ x * R c x = (w.re * (ze x).re - w.im * (ze x).im) * (φ x * R c x) -/ ring
  --> a : m + 1 = 0 → zc c = 1
  --> ⊢ (w * ze x ^ 1).re * φ x * ((zc c * ze x ^ (m + 1)).re * R c x) = tw (m + 1) 1 / 2 * ((w * zc c * ze x ^ (m + 1 + 1)).re * (φ x * R c x)) + tw (m + 1) 2 / 2 * (((starRingEnd ℂ) w * zc c * ze x ^ (m + 1 - 1)).re * (r2 x * (φ x * R c x)))
  · simp only [Nat.add_sub_cancel, pow_succ]; generalize ze x ^ m = u; simp [tw, ze, r2]; /-> u : ℂ  ⊢ (long) -/ ring
theorem vec_mul (φ : Fn) (c x) : Fm 1 (1 + I) φ x * vec (1 + I) c U W x + Fm 1 (1 - I) φ x * vec (1 - I) c U W x =
    tw (mc c) 1 * ch c (fun x => r2 x * mul φ U x) x + tw (mc c) 2 * ch c (mul φ W) x := by
  have a := @zc0 c
  --> a : mc c = 0 → zc c = 1
  simp only [vec, ch, Fm, mul]
  generalize mc c = m at *
  --> m : ℕ;  a : m = 0 → zc c = 1  ⊢ (long)
  rcases m with _ | m
  --> a : 0 = 0 → zc c = 1  ⊢ (long)
  · simp [a, tw, ze, r2]; /-> ⊢ (x.ofLp 0 - x.ofLp 1) * φ x * ((x.ofLp 0 - x.ofLp 1) * U x) + (x.ofLp 0 + x.ofLp 1) * φ x * ((x.ofLp 0 + x.ofLp 1) * U x) = 2 * ((x.ofLp 0 ^ 2 + x.ofLp 1 ^ 2) * (φ x * U x)) -/ ring
  --> a : m + 1 = 0 → zc c = 1  ⊢ (long)
  · simp only [Nat.add_sub_cancel, pow_succ]; generalize ze x ^ m = u; simp [tw, ze, r2]; ring

def dfT (η : ℝ) (s c y j : ℕ) (R V v : Fn) : ℝ := tw (mc c) y * (2 * ip (ch c (rk (y = 1) (mul (orb s (min y 1) j) V))) v +
  ((1 + 1 / η) * Bh Df (tm (mc c) y) (dn s y j R) (dn s y j R) - 2 / η * Bh ip (tm (mc c) y) V (dn s y j R) + 1 / (2 * π * η) * Bh Tf (tm (mc c) y) V V))

theorem core_eq (m : ℕ) {s u : ℝ} (h : 0 < s + u) (d) : core m 1 s u d = s * u * In (m + 1) (s + u) d + (m ^ 2 * In (m - 1) (s + u) d - m * (s + u) * In m (s + u) d) / 2 := by
  rcases m with _ | n
  --> ⊢ core 0 1 s u d = s * u * In (0 + 1) (s + u) d + (↑0 ^ 2 * In (0 - 1) (s + u) d - ↑0 * (s + u) * In 0 (s + u) d) / 2
  · simp [core]
  --> n : ℕ
  --> ⊢ core (n + 1) 1 s u d = s * u * In (n + 1 + 1) (s + u) d + (↑(n + 1) ^ 2 * In (n + 1 - 1) (s + u) d - ↑(n + 1) * (s + u) * In (n + 1) (s + u) d) / 2
  have b (n x) : (2 * x * boys (n + 1) x + exp (-x)) / ((2 * n + 1 : ℕ) : ℝ) = boys n x := by rw [← boys_succ]; push_cast; /-> ⊢ (2 * ↑n + 1) * boys n x / (2 * ↑n + 1) = boys n x -/ field_simp
  simp only [core, core3, In, fboys_eq, Nat.add_sub_cancel, one_ne_zero, Nat.succ_ne_zero, if_false, show 2 * n + 3 = 2 * (n + 1) + 1 by ring, b]
  generalize s + u = S at *
  --> S : ℝ;  h : 0 < S
  --> ⊢ cIn (n + 1) * (s * u * boys (n + 2) (d ^ 2 / S) * ↑(n + 2) / S ^ 2 + (boys n (d ^ 2 / S) - boys (n + 1) (d ^ 2 / S)) * ↑(n + 1) / 2) / (S ^ n * √S) = s * u * (cIn (n + 1 + 1) * boys (n + 1 + 1) (d ^ 2 / S) / (S ^ (n + 1 + 1) * √S)) + (↑(n + 1) ^ 2 * (cIn n * boys n (d ^ 2 / S) / (S ^ n * √S)) - ↑(n + 1) * S * (cIn (n + 1) * boys (n + 1) (d ^ 2 / S) / (S ^ (n + 1) * √S))) / 2
  simp only [cIn, cm, Nat.factorial_succ, pow_succ S n, pow_succ S (n + 1)]; push_cast; field_simp; /-> ⊢ 2 * s * u * boys (n + 2) (d ^ 2 / S) * (↑n + 2) + (↑n + 1) * S ^ 2 * … = 2 * s * u * boys (n + 2) (d ^ 2 / S) * (↑n + 1 + 1) + (↑n + 1) * S ^ 2 * (boys n (d ^ 2 / S) - boys (n + 1) (d ^ 2 / S)) -/ ring
theorem core_symm (m o s u A B) : core m o s u (A - B) = core m o u s (B - A) := by
  simp only [core, core3, In, add_comm s u, mul_comm s u, sub_sq_comm A B]
theorem ga_atm (m a A) : ga a A = atm m a A 1 0 0 := by ext x; /-> x : Space  ⊢ ga a A x = atm m a A 1 0 0 x -/ simp [atm]
theorem r2_atm {a} (h : 0 < a) (m : ℕ) (A) : (fun x => r2 x * ga a A x) = atm m a A ((m + 1) / a) (1 / a ^ 2) 0 := by
  rw [← att1 h m]; /-> ⊢ att m a A 1 = atm m a A ((↑m + 1) / a) (1 / a ^ 2) 0 -/ simp [att, ty0, ty1, ty2]
theorem D_core {a b : ℝ} (ha : 0 < a) (hb : 0 < b) (m A B) :
    Bh Df m (ga a A) (ga b B) = core m 0 (1 / a) (1 / b) (A - B) / (a ^ (m + 1) * √a * (b ^ (m + 1) * √b)) ∧
    tw m 1 * Bh Df (m + 1) (ga a A) (ga b B) + tw m 2 * Bh Df (m - 1) (fun x => r2 x * ga a A x) (fun x => r2 x * ga b B x) =
      2 * core m 1 (1 / a) (1 / b) (A - B) / (a ^ (m + 1) * √a * (b ^ (m + 1) * √b)) := by
  constructor
  --> ⊢ Bh Df m (ga a A) (ga b B) = core m 0 (1 / a) (1 / b) (A - B) / (a ^ (m + 1) * √a * (b ^ (m + 1) * √b))
  · rw [ga_atm m, ga_atm m, D_atm ha hb]; /-> ⊢ (1 * 1 * In m (1 / a + 1 / b) (A - B) - (1 * 0 + 0 * 1) * In (m + 1) (1 / a + 1 / b) (A - B) + 0 * 0 * In (m + 1 + 1) (1 / a + 1 / b) (A - B)) / … = core m 0 (1 / a) (1 / b) (A - B) / (a ^ (m + 1) * √a * (b ^ (m + 1) * √b)) -/ simp [core]
  --> ⊢ (tw m 1 * Bh Df (m + 1) (ga a A) (ga b B) + tw m 2 * Bh Df (m - 1) (fun x => r2 x * ga a A x) fun x => r2 x * ga b B x) = 2 * core m 1 (1 / a) (1 / b) (A - B) / (a ^ (m + 1) * √a * (b ^ (m + 1) * √b))
  rw [r2_atm ha (m - 1), r2_atm hb (m - 1), ga_atm (m + 1), ga_atm (m + 1), D_atm ha hb, D_atm ha hb, core_eq _ (by positivity)]
  rcases m with _ | m
  · simp only [tw, if_true, one_ne_zero, if_false, OfNat.ofNat_ne_zero, OfNat.ofNat_ne_one]
    push_cast; field_simp; /-> ⊢ 2 * a * b * (In 1 ((b + a) / (a * b)) (A - B) - 0 * (1 + 1) * In 2 ((b + a) / (a * b)) (A - B) + 0 ^ 2 * In 3 ((b + a) / (a * b)) (A - B)) + 0 * ((0 + 1) * (a * b * (0 + 1) * In 0 ((b + a) / (a * b)) (A - B) - In 1 ((b + a) / (a * b)) (A - B) * (a + b)) + In 2 ((b + a) / (a * b)) (A - B)) = a * b * (2 * In 1 ((b + a) / (a * b)) (A - B) + 0 * In 0 ((b + a) / (a * b)) (A - B) * (a * b * 0 - (b + a))) -/ ring
  · simp only [tw, Nat.succ_ne_zero, if_false, Nat.add_sub_cancel]
    push_cast; field_simp; ring
theorem eru_eq {i j} (hi : i < nP m o) (hj : j < nP m o) : eru m o i j = cori m o i j := by
  have e (i j) : ert m o i j = corf m o i j := by
    unfold ert; /-> ⊢ (if m = 0 ∧ o = 0 then er00 i j else if m = 1 ∧ o = 0 then er10 i j else if m = 1 ∧ o = 1 then er11 i j else if m = 2 ∧ o = 0 then er20 i j else if m = 2 ∧ o = 1 then er21 i j else corf m o i j) = corf m o i j -/ split_ifs with h h h h h <;> (try obtain ⟨rfl, rfl⟩ := h) <;> rfl
  trans cori m o (max i j) (min i j)
  --> ⊢ eru m o i j = cori m o (max i j) (min i j)
  · simp only [eru, e, corf]; /-> ⊢ (if 2 * max i j < nP m o then if min i j ≤ max i j then cori m o (max i j) (min i j) else cori m o (nP m o - 1 - max i j) (nP m o - min i j) else if nP m o - min i j ≤ nP m o - 1 - max i j then cori m o (nP m o - 1 - max i j) (nP m o - min i j) else cori m o (nP m o - 1 - (nP m o - 1 - max i j)) (nP m o - (nP m o - min i j))) = cori m o (max i j) (min i j) -/ split_ifs <;> first | omega | rfl | (congr 1 <;> omega)
  --> ⊢ cori m o (max i j) (min i j) = cori m o i j
  rcases le_total i j with h | h <;> simp [h]; /-> h : i ≤ j  ⊢ cori m o j i = cori m o i j -/ exact core_symm ..

variable (H : Ch.Facts)
include H
theorem lt5 (h : m < 5) : m < nM := h.trans_le H.1
theorem rad_orb (h : m < 5) (s j) : Rad (orb s m j) := rad_lc (rad_gb0 H (lt5 H h)) _
theorem rad_dn (h : Rad R) (s y j) : Rad (dn s y j R) := ((rad_orb H (by omega) s j).mul h).rk _
theorem K0_eq (s y) : K0 s y = ∑ j ∈ range (nF s 0), Df (mul (orb s 0 j) y) (mul (orb s 0 j) y) + ∑ j ∈ range (nF s 1),
    (Df (mul (Fm 1 (1 + I) (orb s 1 j)) y) (mul (Fm 1 (1 + I) (orb s 1 j)) y) + Df (mul (Fm 1 (1 - I) (orb s 1 j)) y) (mul (Fm 1 (1 - I) (orb s 1 j)) y)) := by
  have this (R) : Fm 0 1 R = R := by ext; /-> x✝ : Space  ⊢ Fm 0 1 R x✝ = R x✝ -/ simp [Fm]
  simp [K0, sum_range_succ, ch, zc, mc, this, sum_add_distrib, add_assoc]
omit H in
theorem mul_Asm (φ : Fn) (R : ℕ → Fn) : mul φ (Asm R) = Asm fun c => mul φ (R c) := by ext x; /-> x : Space  ⊢ mul φ (Asm R) x = Asm (fun c => mul φ (R c)) x -/ simp only [mul, Asm, ch, Fm, mul_sum, mul_left_comm]
theorem K0_Asm {R : ℕ → Fn} (h : ∀ c < nC, Rad (R c)) (s) : K0 s (Asm R) = ∑ c ∈ range nC, Kh s (mc c) (R c) (R c) := by
  have d (y j) := fun c hc => rad_dn H (h c hc) s y j
  --> d : ∀ (y j c : ℕ), c < nC → Rad (dn s y j (R c))
  simp only [Kh, sum_comm (s := range nC)]
  --> ⊢ K0 s (Asm R) = ∑ x ∈ range 3, ∑ y ∈ range (nF s (min x 1)), ∑ x_1 ∈ range nC, tw (mc x_1) x * Bh Df (tm (mc x_1) x) (dn s x y (R x_1)) (dn s x y (R x_1))
  simp only [sum_range_succ, sum_range_zero, zero_add, K0_eq H, add_assoc, mul_vec]
  simp only [mul_Asm]
  congr 1
  --> ⊢ ∑ x ∈ range (nF s 0), Df (Asm fun c => mul (orb s 0 x) (R c)) (Asm fun c => mul (orb s 0 x) (R c)) = ∑ y ∈ range (nF s (min 0 1)), ∑ x ∈ range nC, tw (mc x) 0 * Bh Df (tm (mc x) 0) (dn s 0 y (R x)) (dn s 0 y (R x))
  · exact sumc fun j _ => (mD.AA (d 0 j) (d 0 j)).trans (by simp [tw, tm])
  · exact (sumc fun j _ => (vA_law mD (d 1 j) (d 2 j) (d 1 j) (d 2 j)).trans sum_add_distrib).trans sum_add_distrib
theorem K0_df {R : ℕ → Fn} (h : ∀ c < nC, Rad (R c)) {V : ℕ → ℕ → ℕ → Fn} (hV : ∀ y < 3, ∀ j, ∀ c < nC, Rad (V c y j)) {v : Fn} (hv : Trial v) {η : ℝ} (hη : 0 < η) (s) :
    K0 s (fun x => Asm R x + v x) ≤ (1 + η) * K0 s v + ∑ c ∈ range nC, ∑ y ∈ range 3, ∑ j ∈ range (nF s (min y 1)), dfT η s c y j (R c) (V c y j) v := by
  have d (y j) := fun c hc => rad_dn H (h c hc) s y j
  --> d : ∀ (y j c : ℕ), c < nC → Rad (dn s y j (R c))
  have V0 := hV 0 (by omega); have V1 := hV 1 (by omega); have V2 := hV 2 (by omega)
  --> V0 : ∀ (j c : ℕ), c < nC → Rad (V c 0 j);  V1 : ∀ (j c : ℕ), c < nC → Rad (V c 1 j)
  --> V2 : ∀ (j c : ℕ), c < nC → Rad (V c 2 j)
  have k {φ V : Fn} (hφ : Trial φ) (hV : Trial V) := DF_ineq hV (tmul hφ (trial_Asm h)).rapid (tmul hφ hv).rapid hη
  --> k : ∀ {φ V : Space → ℝ}, Trial φ → Trial V → (Df (fun x => mul φ (Asm R) x + mul φ v x) fun x => mul φ (Asm R) x + mul φ v x) ≤ (1 + η) * Df (mul φ v) (mul φ v) + 2 * ip V (mul φ v) + ((1 + 1 / η) * Df (mul φ (Asm R)) (mul φ (Asm R)) - 2 / η * ip V (mul φ (Asm R)) + 1 / (2 * π * η) * Tf V V)
  have e (φ : Fn) : mul φ (fun x => Asm R x + v x) = fun x => mul φ (Asm R) x + mul φ v x := by ext; /-> x✝ : Space  ⊢ mul φ (fun x => Asm R x + v x) x✝ = mul φ (Asm R) x✝ + mul φ v x✝ -/ simp [mul, mul_add]
  have r (y) (hy : y < 3) (j) := Rep.sumr fun c hc => (rip ((((rad_orb H (m := min y 1) (by omega) s j).mul (hV y hy j c hc)).rk (y = 1)).ch c).rapid hv.rapid).mul (tw (mc c) y)
  --> r : ∀ y < 3, ∀ (j : ℕ), Rep (fun x => ∑ i ∈ range nC, tw (mc i) y * (ch i (rk (y = 1) fun x => orb s (min y 1) j x * V i y j x) x * v x)) (∑ i ∈ range nC, tw (mc i) y * ip (ch i (rk (y = 1) fun x => orb s (min y 1) j x * V i y j x)) v)
  have ex (y j) : ∑ c ∈ range nC, dfT η s c y j (R c) (V c y j) v = 2 * ∑ c ∈ range nC, tw (mc c) y * ip (ch c (rk (y = 1) fun x => orb s (min y 1) j x * V c y j x)) v +
      (1 + 1 / η) * ∑ c ∈ range nC, tw (mc c) y * Bh Df (tm (mc c) y) (dn s y j (R c)) (dn s y j (R c)) - 2 / η * ∑ c ∈ range nC, tw (mc c) y * Bh ip (tm (mc c) y) (V c y j) (dn s y j (R c)) +
      1 / (2 * π * η) * ∑ c ∈ range nC, tw (mc c) y * Bh Tf (tm (mc c) y) (V c y j) (V c y j) := by
    simp only [mul_sum, ← sum_add_distrib, ← sum_sub_distrib, dfT]; unfold mul; congr! 1; /-> a✝ : x✝ ∈ range nC  ⊢ (long) -/ ring
  simp only [sum_comm (s := range nC)]
  --> ⊢ (K0 s fun x => Asm R x + v x) ≤ (1 + η) * K0 s v + ∑ x ∈ range 3, ∑ y ∈ range (nF s (min x 1)), ∑ x_1 ∈ range nC, dfT η s x_1 x y (R x_1) (V x_1 x y) v
  simp only [sum_range_succ, sum_range_zero, zero_add, K0_eq H, e]
  rw [mul_add, add_assoc (∑ _ ∈ _, _), add_add_add_comm, mul_sum, mul_sum]
  refine add_le_add (le_trans (suml fun j _ => ?_) sum_add_distrib.le) (le_trans (le_trans (suml fun j _ => ?_) sum_add_distrib.le) (add_le_add le_rfl sum_add_distrib.le))
  --> j : ℕ;  x✝ : j < nF s 0
  --> ⊢ (Df (fun x => mul (orb s 0 j) (Asm R) x + mul (orb s 0 j) v x) fun x => mul (orb s 0 j) (Asm R) x + mul (orb s 0 j) v x) ≤ (1 + η) * Df (mul (orb s 0 j) v) (mul (orb s 0 j) v) + ∑ x ∈ range nC, dfT η s x 0 j (R x) (V x 0 j) v
  · have φ := (rad_orb H (m := 0) (by omega) s j).tr
    --> φ : Trial (orb s 0 j)
    have T := trial_Asm (V0 j)
    --> T : Trial (Asm fun c => V c 0 j)
    have t0 (m) : tw m 0 = 1 := by simp [tw]
    refine (k φ T).trans_eq ?_
    --> ⊢ … + 2 * ip (Asm fun c => V c 0 j) (mul (orb s 0 j) v) + ((1 + 1 / η) * Df (mul (orb s 0 j) (Asm R)) (mul (orb s 0 j) (Asm R)) - 2 / η * ip (Asm fun c => V c 0 j) (mul (orb s 0 j) (Asm R)) + 1 / (2 * π * η) * Tf (Asm fun c => V c 0 j) (Asm fun c => V c 0 j)) = (1 + η) * Df (mul (orb s 0 j) v) (mul (orb s 0 j) v) + …
    rw [(rip T.rapid (tmul φ hv).rapid).eq (r 0 (by omega) j) fun x => by rw [Asm, sum_mul]; congr! 1; simp [t0, rk, ch, Fm, mul]; ring, ex, mul_Asm]
    erw [mD.AA (d 0 j) (d 0 j), mip.AA (V0 j) (d 0 j), mT.AA (V0 j) (V0 j)]
    simp only [t0, one_mul, tm, if_true]; ring
  --> j : ℕ;  x✝ : j < nF s 1  ⊢ (long)
  · have φ := trial_Fm (rad_orb H (m := 1) (by omega) s j).tr 1
    --> φ : ∀ (z : ℂ), Trial (Fm 1 z (orb s 1 j))  ⊢ (long)
    have T := tvA (V1 j) (V2 j)
    --> T : ∀ (w : ℂ), Trial (vA w (fun c => V c 1 j) fun c => V c 2 j)  ⊢ (long)
    refine (add_le_add (k (φ (1 + I)) (T (1 + I))) (k (φ (1 - I)) (T (1 - I)))).trans_eq ?_
    have a := ((rip (T (1 + I)).rapid (tmul (φ (1 + I)) hv).rapid).add (rip (T (1 - I)).rapid (tmul (φ (1 - I)) hv).rapid)).eq ((r 1 (by omega) j).add (r 2 (by omega) j)) fun x => by
      --> x : Space
      --> ⊢ vA (1 + I) (fun c => V c 1 j) (fun c => V c 2 j) x * mul (Fm 1 (1 + I) (orb s 1 j)) v x + vA (1 - I) (fun c => V c 1 j) (fun c => V c 2 j) x * mul (Fm 1 (1 - I) (orb s 1 j)) v x = ∑ i ∈ range nC, tw (mc i) 1 * (ch i (rk (1 = 1) fun x => orb s (min 1 1) j x * V i 1 j x) x * v x) + ∑ i ∈ range nC, tw (mc i) 2 * (ch i (rk (2 = 1) fun x => orb s (min 2 1) j x * V i 2 j x) x * v x)
      simp only [vA, sum_mul, ← sum_add_distrib]; congr! 1 with c
      --> c : ℕ;  a✝ : c ∈ range nC
      --> ⊢ vec (1 + I) c (V c 1 j) (V c 2 j) x * mul (Fm 1 (1 + I) (orb s 1 j)) v x + vec (1 - I) c (V c 1 j) (V c 2 j) x * mul (Fm 1 (1 - I) (orb s 1 j)) v x = tw (mc c) 1 * (ch c (rk (1 = 1) fun x => orb s (min 1 1) j x * V c 1 j x) x * v x) + tw (mc c) 2 * (ch c (rk (2 = 1) fun x => orb s (min 2 1) j x * V c 2 j x) x * v x)
      have := vec_mul (U := V c 1 j) (W := V c 2 j) (orb s 1 j) c x
      --> this : Fm 1 (1 + I) (orb s 1 j) x * vec (1 + I) c (V c 1 j) (V c 2 j) x + Fm 1 (1 - I) (orb s 1 j) x * vec (1 - I) c (V c 1 j) (V c 2 j) x = tw (mc c) 1 * ch c (fun x => r2 x * mul (orb s 1 j) (V c 1 j) x) x + tw (mc c) 2 * ch c (mul (orb s 1 j) (V c 2 j)) x
      unfold mul at *; norm_num [rk]; linear_combination v x * this
    --> a : ip (vA (1 + I) (fun c => V c 1 j) fun c => V c 2 j) (mul (Fm 1 (1 + I) (orb s 1 j)) v) + ip (vA (1 - I) (fun c => V c 1 j) fun c => V c 2 j) (mul (Fm 1 (1 - I) (orb s 1 j)) v) = ∑ i ∈ range nC, tw (mc i) 1 * ip (ch i (rk (1 = 1) fun x => orb s (min 1 1) j x * V i 1 j x)) v + ∑ i ∈ range nC, tw (mc i) 2 * ip (ch i (rk (2 = 1) fun x => orb s (min 2 1) j x * V i 2 j x)) v
    --> ⊢ (long)
    have a1 := vA_law mD (d 1 j) (d 2 j) (d 1 j) (d 2 j)
    --> a1 : Df (vA (1 + I) (fun c => dn s 1 j (R c)) fun c => dn s 2 j (R c)) (vA (1 + I) (fun c => dn s 1 j (R c)) fun c => dn s 2 j (R c)) + Df (vA (1 - I) (fun c => dn s 1 j (R c)) fun c => dn s 2 j (R c)) (vA (1 - I) (fun c => dn s 1 j (R c)) fun c => dn s 2 j (R c)) = ∑ c ∈ range nC, (tw (mc c) 1 * Bh Df (mc c + 1) (dn s 1 j (R c)) (dn s 1 j (R c)) + tw (mc c) 2 * Bh Df (mc c - 1) (dn s 2 j (R c)) (dn s 2 j (R c)))
    --> ⊢ (long)
    have a2 := vA_law mip (V1 j) (V2 j) (d 1 j) (d 2 j)
    --> a2 : ip (vA (1 + I) (fun c => V c 1 j) fun c => V c 2 j) (vA (1 + I) (fun c => dn s 1 j (R c)) fun c => dn s 2 j (R c)) + ip (vA (1 - I) (fun c => V c 1 j) fun c => V c 2 j) (vA (1 - I) (fun c => dn s 1 j (R c)) fun c => dn s 2 j (R c)) = ∑ c ∈ range nC, (tw (mc c) 1 * Bh ip (mc c + 1) (V c 1 j) (dn s 1 j (R c)) + tw (mc c) 2 * Bh ip (mc c - 1) (V c 2 j) (dn s 2 j (R c)))
    --> ⊢ (long)
    have a3 := vA_law mT (V1 j) (V2 j) (V1 j) (V2 j)
    --> a3 : Tf (vA (1 + I) (fun c => V c 1 j) fun c => V c 2 j) (vA (1 + I) (fun c => V c 1 j) fun c => V c 2 j) + Tf (vA (1 - I) (fun c => V c 1 j) fun c => V c 2 j) (vA (1 - I) (fun c => V c 1 j) fun c => V c 2 j) = ∑ c ∈ range nC, (tw (mc c) 1 * Bh Tf (mc c + 1) (V c 1 j) (V c 1 j) + tw (mc c) 2 * Bh Tf (mc c - 1) (V c 2 j) (V c 2 j))
    --> ⊢ (long)
    rw [sum_add_distrib] at a1 a2 a3
    --> a1 : … = ∑ x ∈ range nC, tw (mc x) 1 * Bh Df (mc x + 1) (dn s 1 j (R x)) (dn s 1 j (R x)) + ∑ x ∈ range nC, tw (mc x) 2 * Bh Df (mc x - 1) (dn s 2 j (R x)) (dn s 2 j (R x))
    --> a2 : … = ∑ x ∈ range nC, tw (mc x) 1 * Bh ip (mc x + 1) (V x 1 j) (dn s 1 j (R x)) + ∑ x ∈ range nC, tw (mc x) 2 * Bh ip (mc x - 1) (V x 2 j) (dn s 2 j (R x))
    --> a3 : … = ∑ x ∈ range nC, tw (mc x) 1 * Bh Tf (mc x + 1) (V x 1 j) (V x 1 j) + ∑ x ∈ range nC, tw (mc x) 2 * Bh Tf (mc x - 1) (V x 2 j) (V x 2 j)
    --> ⊢ (long)
    have mv (w) : mul (Fm 1 w (orb s 1 j)) (Asm R) = vA w (fun c => dn s 1 j (R c)) fun c => dn s 2 j (R c) := mul_vec _ _ _
    simp only [ex, mv, show ∀ m, tm m 1 = m + 1 from fun _ => rfl, show ∀ m, tm m 2 = m - 1 from fun _ => rfl]
    linear_combination 2 * a + (1 + 1 / η) * a1 - 2 / η * a2 + 1 / (2 * π * η) * a3
omit H in
theorem rk_lc (k) [Decidable k] (n x u R) : rk k (mul (lc n x u) R) = lc n x fun i => rk k (mul (u i) R) := by
  ext z; unfold rk; /-> z : Space  ⊢ (if k then fun x_1 => r2 x_1 * mul (lc n x u) R x_1 else mul (lc n x u) R) z = lc n x (fun i => if k then fun x => r2 x * mul (u i) R x else mul (u i) R) z -/ split_ifs <;> simp only [mul, lc, sum_mul, mul_sum] <;> congr! 1 <;> ring
omit H in
theorem mulc (f g : Fn) : mul f g = mul g f := by ext; exact mul_comm _ _
omit H in
theorem rk_ga (k) [Decidable k] {a b : ℝ} (h : 0 < a + b) (A B) : rk k (mul (ga a A) (ga b B)) = fun x => pK a A b B * rk k (ga (a + b) (pZ a A b B)) x := by
  ext z; unfold rk; split_ifs <;> simp only [mul, ga_mul h]; /-> z : Space;  h✝ : k  ⊢ r2 z * (pK a A b B * ga (a + b) (pZ a A b B) z) = pK a A b B * (r2 z * ga (a + b) (pZ a A b B) z) -/ ring
theorem bKh (s m) : Bil Rad (Kh s m) := ⟨.zero, (mip.h 0).cl, fun f g => by simp only [Kh, (mD.h _).symm (dn _ _ _ f)], fun t f g h a b c => by
  --> ⊢ Kh s m (fun x => t * f x + g x) h = t * Kh s m f h + Kh s m g h
  have this (y j) : dn s y j (fun x => t * f x + g x) = fun x => t * dn s y j f x + dn s y j g x := by ext x; unfold dn rk; /-> x : Space  ⊢ (if y = 2 then fun x => r2 x * mul (orb s (min y 1) j) (fun x => t * f x + g x) x else mul (orb s (min y 1) j) fun x => t * f x + g x) x = t * (if y = 2 then fun x => r2 x * mul (orb s (min y 1) j) f x else mul (orb s (min y 1) j) f) x + (if y = 2 then fun x => r2 x * mul (orb s (min y 1) j) g x else mul (orb s (min y 1) j) g) x -/ split_ifs <;> simp only [mul] <;> ring
  simp only [Kh, this, (mD.h _).lin t _ _ _ (rad_dn H a _ _ _) (rad_dn H b _ _ _) (rad_dn H c _ _ _), mul_add, sum_add_distrib, mul_sum, mul_left_comm t]⟩
theorem eru_pix (E : Ex.Facts) {m o p q r s} (hm : m < 5) (ho : o < 2) (hp : p < n0 m) (hq : q < n0 o) (hr : r < n0 m) (hs : s < n0 o) :
    eru m o (pix m o p q) (pix m o r s) = corp m o p q r s := by
  have k {p q} (hp : p < n0 m) (hq : q < n0 o) : qS m o (pu m o (pix m o p q)) (pv m o (pix m o p q)) = qS m o p q ∧
      qZ m o (pu m o (pix m o p q)) (pv m o (pix m o p q)) = qZ m o p q := by
    have := ba_pos0 H (lt5 H hm) hp; have := ba_pos0 H (lt5 H (by omega)) hq
    --> this✝ : 0 < ba m p;  this : 0 < ba o q
    rcases (E.2.1 m hm o ho p hp q hq).2 with ⟨a, b⟩ | ⟨rfl, a, b⟩ <;> rw [a, b]
    --> a : pu m o (pix m o p q) = p;  b : pv m o (pix m o p q) = q
    --> ⊢ qS m o p q = qS m o p q ∧ qZ m o p q = qZ m o p q
    · simp
    --> ho : m < 2;  hq✝ : q✝ < n0 m;  hs : s < n0 m;  hq : q < n0 m;  this : 0 < ba m q
    --> a : pu m m (pix m m p q) = q;  b : pv m m (pix m m p q) = p
    --> ⊢ qS m m q p = qS m m p q ∧ qZ m m q p = qZ m m p q
    · simp only [qS, qZ, pZ]; /-> ⊢ 1 / (ba m p + ba m q) = 1 / (ba m q + ba m p) ∧ bZ m p + ba m q * (bZ m q - bZ m p) / (ba m p + ba m q) = bZ m q + ba m p * (bZ m p - bZ m q) / (ba m q + ba m p) -/ constructor <;> field_simp <;> ring
  rw [eru_eq (E.2.1 m hm o ho p hp q hq).1 (E.2.1 m hm o ho r hr s hs).1]
  --> ⊢ cori m o (pix m o p q) (pix m o r s) = corp m o p q r s
  simp only [cori, corp, k hp hq, k hr hs]
theorem Km0_eq (E : Ex.Facts) (hm : m < 5) (hs : s < 2 ∨ m < 2) (i) (hi : i < n0 m) (l) (hl : l < n0 m) (h : i < n0 m ∧ l ≤ i) : Kh s m (gb m i) (gb m l) = Km0 s m i l := by
  have M := lt5 H hm
  --> M : m < nM
  rw [Km0, if_pos h, if_pos hs]
  --> ⊢ Kh s m (gb m i) (gb m l) = ∑ o ∈ range 2, ↑(o + 1) * ∑ q ∈ range (n0 o), qK m o i q * ∑ r ∈ range (n0 o), den s o q r * qK m o l r * erv m o i q l r
  have e1 := @eru_pix H E
  --> e1 : ∀ {m o p q r s : ℕ}, m < 5 → o < 2 → p < n0 m → q < n0 o → r < n0 m → s < n0 o → eru m o (pix m o p q) (pix m o r s) = corp m o p q r s
  have e2 {o q r} (ho : o < 2) (hq : q < n0 o) (hr : r < n0 o) : erv m o i q l r = corp m o i q l r := by
    unfold erv; split_ifs with h
    --> h : m = 0 ∧ o = 1  ⊢ qS 0 1 i q * qS 0 1 l r * eru 1 0 (pix 1 0 q i) (pix 1 0 r l) = corp m o i q l r
    · obtain ⟨rfl, rfl⟩ := h
      --> hm : 0 < 5;  hs : s < 2 ∨ 0 < 2;  hi : i < n0 0;  hl : l < n0 0;  h : i < n0 0 ∧ l ≤ i;  M : 0 < nM
      --> ho : 1 < 2;  hq : q < n0 1;  hr : r < n0 1
      --> ⊢ qS 0 1 i q * qS 0 1 l r * eru 1 0 (pix 1 0 q i) (pix 1 0 r l) = corp 0 1 i q l r
      have k {p q} (hp : p < n0 0) (hq : q < n0 1) : qS 1 0 q p = qS 0 1 p q ∧ qZ 1 0 q p = qZ 0 1 p q := by
        have := ba_pos0 H M hp; have := ba_pos0 H (lt5 H (by omega)) hq
        --> this✝ : 0 < ba 0 p;  this : 0 < ba 1 q
        simp only [qS, qZ, pZ]; /-> ⊢ 1 / (ba 0 p + ba 1 q) = 1 / (ba 1 q + ba 0 p) ∧ bZ 0 p + ba 1 q * (bZ 1 q - bZ 0 p) / (ba 0 p + ba 1 q) = bZ 1 q + ba 0 p * (bZ 0 p - bZ 1 q) / (ba 1 q + ba 0 p) -/ constructor <;> field_simp <;> ring
      rw [e1 (by omega) (by omega) hq hi hr hl]; /-> ⊢ qS 0 1 i q * qS 0 1 l r * corp 1 0 q i r l = corp 0 1 i q l r -/ simp [corp, core, k hi hq, k hl hr]
    --> h : ¬(m = 0 ∧ o = 1)  ⊢ eru m o (pix m o i q) (pix m o l r) = corp m o i q l r
    · exact e1 hm ho hi hq hl hr
  let X (y q r) := tw m y * Bh Df (tm m y) (rk (y = 2) (mul (gb (min y 1) q) (gb m i))) (rk (y = 2) (mul (gb (min y 1) r) (gb m l)))
  have e3 (y) : ∑ j ∈ range (nF s (min y 1)), tw m y * Bh Df (tm m y) (dn s y j (gb m i)) (dn s y j (gb m l)) =
      ∑ q ∈ range (n0 (min y 1)), ∑ r ∈ range (n0 (min y 1)), den s (min y 1) q r * X y q r := by
    have r {i} (hi : i < n0 m) (q) (hq : q < n0 (min y 1)) : Rad (rk (y = 2) (mul (gb (min y 1) q) (gb m i))) := ((rad_gb0 H (lt5 H (by omega)) q hq).mul (rad_gb0 H M i hi)).rk _
    simp only [dn, orb, rk_lc, (mD.h _).lc2 (r hi) (r hl) (fun _ _ _ _ => rfl), mul_sum, den, sum_mul, X]
    rw [sum_comm]; congr! 1; rw [sum_comm]; congr! 2; ring
  have e4 {o q r} (ho : o < 2) (hq : q < n0 o) (hr : r < n0 o) : (if o = 0 then X 0 q r else X 1 q r + X 2 q r) = (o + 1) * (qK m o i q * qK m o l r * erv m o i q l r) := by
    have a := add_pos (ba_pos0 H (lt5 H (by omega)) hq) (ba_pos0 H M hi)
    --> a : 0 < ba o q + ba m i
    have b := add_pos (ba_pos0 H (lt5 H (by omega)) hr) (ba_pos0 H M hl)
    --> b : 0 < ba o r + ba m l
    obtain ⟨d1, d2⟩ := D_core a b m (qZ m o i q) (qZ m o l r)
    --> d1 : Bh Df m (ga (ba o q + ba m i) (qZ m o i q)) (ga (ba o r + ba m l) (qZ m o l r)) = core m 0 (1 / (ba o q + ba m i)) (1 / (ba o r + ba m l)) (qZ m o i q - qZ m o l r) / ((ba o q + ba m i) ^ (m + 1) * √(ba o q + ba m i) * ((ba o r + ba m l) ^ (m + 1) * √(ba o r + ba m l)))
    rw [e2 ho hq hr]
    --> ⊢ (if o = 0 then X 0 q r else X 1 q r + X 2 q r) = (↑o + 1) * (qK m o i q * qK m o l r * corp m o i q l r)
    have u (k) [Decidable k] (n) := (mD.h n).mul2 ((rad_ga a (qZ m o i q)).rk k) ((rad_ga b (qZ m o l r)).rk k)
    --> u : ∀ (k : Prop) [inst : Decidable k] (n : ℕ) (t s : ℝ), (Bh Df n (fun x => t * rk k (ga (ba o q + ba m i) (qZ m o i q)) x) fun x => s * rk k (ga (ba o r + ba m l) (qZ m o l r)) x) = t * s * Bh Df n (rk k (ga (ba o q + ba m i) (qZ m o i q))) (rk k (ga (ba o r + ba m l) (qZ m o l r)))
    simp only [qZ] at u d1 d2
    --> d1 : Bh Df m (ga (ba o q + ba m i) (pZ (ba o q) (bZ o q) (ba m i) (bZ m i))) (ga (ba o r + ba m l) (pZ (ba o r) (bZ o r) (ba m l) (bZ m l))) = core m 0 (1 / (ba o q + ba m i)) (1 / (ba o r + ba m l)) (pZ (ba o q) (bZ o q) (ba m i) (bZ m i) - pZ (ba o r) (bZ o r) (ba m l) (bZ m l)) / …
    --> u : ∀ (k : Prop) [inst : Decidable k] (n : ℕ) (t s : ℝ), (Bh Df n (fun x => t * rk k (ga (ba o q + ba m i) (pZ (ba o q) (bZ o q) (ba m i) (bZ m i))) x) fun x => s * rk k (ga (ba o r + ba m l) (pZ (ba o r) (bZ o r) (ba m l) (bZ m l))) x) = t * s * Bh Df n (rk k (ga (ba o q + ba m i) (pZ (ba o q) (bZ o q) (ba m i) (bZ m i)))) (rk k (ga (ba o r + ba m l) (pZ (ba o r) (bZ o r) (ba m l) (bZ m l))))
    interval_cases o <;> simp only [X, gb, Nat.zero_min, min_self, show min 2 1 = 1 from rfl, rk_ga _ a, rk_ga _ b, u, if_true, one_ne_zero, if_false, corp, qK, qS, qZ] <;>
      simp only [rk, tm, if_true, if_false, OfNat.zero_ne_ofNat, OfNat.one_ne_ofNat, one_ne_zero, OfNat.ofNat_ne_zero, OfNat.ofNat_ne_one] <;> push_cast
    --> ho : 0 < 2;  hq : q < n0 0;  hr : r < n0 0;  a : 0 < ba 0 q + ba m i;  b : 0 < ba 0 r + ba m l
    --> d1 : Bh Df m (ga (ba 0 q + ba m i) (pZ (ba 0 q) (bZ 0 q) (ba m i) (bZ m i))) (ga (ba 0 r + ba m l) (pZ (ba 0 r) (bZ 0 r) (ba m l) (bZ m l))) = core m 0 (1 / (ba 0 q + ba m i)) (1 / (ba 0 r + ba m l)) (pZ (ba 0 q) (bZ 0 q) (ba m i) (bZ m i) - pZ (ba 0 r) (bZ 0 r) (ba m l) (bZ m l)) / ((ba 0 q + ba m i) ^ (m + 1) * √(ba 0 q + ba m i) * ((ba 0 r + ba m l) ^ (m + 1) * √(ba 0 r + ba m l)))
    --> u : ∀ (k : Prop) [inst : Decidable k] (n : ℕ) (t s : ℝ), (Bh Df n (fun x => t * rk k (ga (ba 0 q + ba m i) (pZ (ba 0 q) (bZ 0 q) (ba m i) (bZ m i))) x) fun x => s * rk k (ga (ba 0 r + ba m l) (pZ (ba 0 r) (bZ 0 r) (ba m l) (bZ m l))) x) = t * s * Bh Df n (rk k (ga (ba 0 q + ba m i) (pZ (ba 0 q) (bZ 0 q) (ba m i) (bZ m i)))) (rk k (ga (ba 0 r + ba m l) (pZ (ba 0 r) (bZ 0 r) (ba m l) (bZ m l))))
    --> ⊢ (long)
    · rw [d1, show tw m 0 = 1 by simp [tw]]; field_simp; ring
    --> ho : 1 < 2;  hq : q < n0 1;  hr : r < n0 1;  a : 0 < ba 1 q + ba m i;  b : 0 < ba 1 r + ba m l
    --> d1 : Bh Df m (ga (ba 1 q + ba m i) (pZ (ba 1 q) (bZ 1 q) (ba m i) (bZ m i))) (ga (ba 1 r + ba m l) (pZ (ba 1 r) (bZ 1 r) (ba m l) (bZ m l))) = core m 0 (1 / (ba 1 q + ba m i)) (1 / (ba 1 r + ba m l)) (pZ (ba 1 q) (bZ 1 q) (ba m i) (bZ m i) - pZ (ba 1 r) (bZ 1 r) (ba m l) (bZ m l)) / ((ba 1 q + ba m i) ^ (m + 1) * √(ba 1 q + ba m i) * ((ba 1 r + ba m l) ^ (m + 1) * √(ba 1 r + ba m l)))
    --> u : ∀ (k : Prop) [inst : Decidable k] (n : ℕ) (t s : ℝ), (Bh Df n (fun x => t * rk k (ga (ba 1 q + ba m i) (pZ (ba 1 q) (bZ 1 q) (ba m i) (bZ m i))) x) fun x => s * rk k (ga (ba 1 r + ba m l) (pZ (ba 1 r) (bZ 1 r) (ba m l) (bZ m l))) x) = t * s * Bh Df n (rk k (ga (ba 1 q + ba m i) (pZ (ba 1 q) (bZ 1 q) (ba m i) (bZ m i)))) (rk k (ga (ba 1 r + ba m l) (pZ (ba 1 r) (bZ 1 r) (ba m l) (bZ m l))))
    --> ⊢ (long)
    · rw [mul_left_comm, mul_left_comm (tw m 2), ← mul_add, d2]; field_simp; ring
  simp only [Kh, e3, sum_range_succ, sum_range_zero, zero_add, add_assoc]
  simp only [Nat.zero_min, min_self, show min 2 1 = 1 from rfl, mul_sum]
  congr 1
  --> ⊢ ∑ x ∈ range (n0 0), ∑ x_1 ∈ range (n0 0), den s 0 x x_1 * X 0 x x_1 = ∑ x ∈ range (n0 0), ∑ i_1 ∈ range (n0 0), ↑1 * (qK m 0 i x * (den s 0 x i_1 * qK m 0 l i_1 * erv m 0 i x l i_1))
  · exact sumc fun q hq => sumc fun r hr => by have := e4 (by omega) hq hr; simp at this; rw [this]; push_cast; /-> q : ℕ;  hq : q < n0 0;  r : ℕ;  hr : r < n0 0;  this : X 0 q r = qK m 0 i q * qK m 0 l r * erv m 0 i q l r  ⊢ den s 0 q r * (qK m 0 i q * qK m 0 l r * erv m 0 i q l r) = 1 * (qK m 0 i q * (den s 0 q r * qK m 0 l r * erv m 0 i q l r)) -/ ring
  --> ⊢ ∑ x ∈ range (n0 1), ∑ x_1 ∈ range (n0 1), den s 1 x x_1 * X 1 x x_1 + ∑ x ∈ range (n0 1), ∑ x_1 ∈ range (n0 1), den s 1 x x_1 * X 2 x x_1 = ∑ x ∈ range (n0 1), ∑ i_1 ∈ range (n0 1), ↑(1 + 1) * (qK m 1 i x * (den s 1 x i_1 * qK m 1 l i_1 * erv m 1 i x l i_1))
  · simp only [← sum_add_distrib, ← mul_add]
    --> ⊢ ∑ x ∈ range (n0 1), ∑ x_1 ∈ range (n0 1), den s 1 x x_1 * (X 1 x x_1 + X 2 x x_1) = …
    exact sumc fun q hq => sumc fun r hr => by have := e4 (by omega) hq hr; simp at this; rw [this]; push_cast; /-> q : ℕ;  hq : q < n0 1;  r : ℕ;  hr : r < n0 1;  this : X 1 q r + X 2 q r = (1 + 1) * (qK m 1 i q * qK m 1 l r * erv m 1 i q l r)  ⊢ den s 1 q r * ((1 + 1) * (qK m 1 i q * qK m 1 l r * erv m 1 i q l r)) = 2 * (qK m 1 i q * (den s 1 q r * qK m 1 l r * erv m 1 i q l r)) -/ ring
theorem Km_eq (E : Ex.Facts) (hm : m < 5) (hs : s < 2 ∨ m < 2) : ∀ k < n0 m, ∀ l < n0 m, Kh s m (bb m k) (bb m l) = Km s m k l :=
  tab H (bKh H s m) (lt5 H hm) (n0_le H (lt5 H hm)) (Km0 s m) (Km1 s m) (Km s m) (Km0_eq H E hm hs)
end HF
end
end

-- Module Gam
def Gam.Facts : Prop :=
  ((∀ «e» : ℕ, «e» < Numerics.«nGa» → (((0 : ℝ) ≤ (Numerics.«gaw» «e»)) ∧ (((0 : ℝ) < (Numerics.«gab» «e»)) ∧ (((0 : ℝ) < (Numerics.«gat» «e»)) ∧ ((0 : ℝ) < (Numerics.«gao» «e»)))))) ∧ ((∀ «j» : ℕ, «j» < Numerics.«nsf» → ((0 : ℝ) ≤ (Numerics.«sfa» «j»))) ∧ (∀ «i» : ℕ, «i» < … (the rest restates the numerics in Lean)
section
noncomputable section
namespace HF
open QM Real Finset Numerics
variable {f g v : Fn} {m n c s : ℕ} {p o t b Z : ℝ}
def Er (o : ℝ) (z : Space) : ℝ := o * sfe + (‖z‖⁻¹ - softCoulomb o ‖z‖)
theorem Er_int (hp : 0 < p) (ho : 0 < o) (P x : Space) : ∫ y, Er o (x - y) * exp (-p * ‖P - y‖ ^ 2) ≤ locI p o := by
  have T : Rapid fun y => hermiteGauss p 0 (P - y) := HermiteGaussian.rapid hp
  have A : Rep (fun y => 1 / ‖y - x‖ * hermiteGauss p 0 (P - y)) _ := ⟨((show Weight fun y : Space => 1 / ‖y - x‖ by fun_prop).mul_rapid T).integrable, hermiteGauss_coulomb hp⟩
  --> A : Rep (fun y => 1 / ‖y - x‖ * hermiteGauss p 0 (P - y)) (2 * π / p * hermiteCoulomb 0 p 0 (P - x))
  have B : Rep (fun y => softCoulomb o ‖y - x‖ * hermiteGauss p 0 (P - y)) _ := ⟨((HermiteGaussian.weight_soft (by fun_prop)).mul_rapid T).integrable, HermiteGaussian.soft hp ho.le⟩
  --> B : Rep (fun y => softCoulomb o ‖y - x‖ * hermiteGauss p 0 (P - y)) (2 * π / p * ∫ (w : ℝ) in 0..o / √(p + o ^ 2), hermiteGauss (p * w ^ 2) 0 (P - x))
  have C : Rep (fun y => hermiteGauss p 0 (P - y)) (√(π / p) ^ 3) := ⟨T.integrable, by rw [integral_sub_left_eq_self]; /-> ⊢ ∫ (x : Space), hermiteGauss p 0 x = √(π / p) ^ 3 -/ simp only [hermiteGauss_zero, gauss_int hp]⟩
  rw [((C.mul (o * sfe)).add (A.sub B)).val fun y => by simp only [Er, hermiteGauss_zero, norm_sub_rev x]; ring, locI, ← mul_sub]
  --> ⊢ o * sfe * √(π / p) ^ 3 + 2 * π / p * (hermiteCoulomb 0 p 0 (P - x) - ∫ (w : ℝ) in 0..o / √(p + o ^ 2), hermiteGauss (p * w ^ 2) 0 (P - x)) ≤ o * sfe * √(π / p) ^ 3 + 2 * π / p * (1 - o / √(p + o ^ 2))
  gcongr _ + _ * ?_
  --> ⊢ hermiteCoulomb 0 p 0 (P - x) - … ≤ 1 - o / √(p + o ^ 2)
  simp only [hermiteCoulomb, pow_zero, one_mul, hermiteGauss_zero]
  --> ⊢ (∫ (w : ℝ) in 0..1, rexp (-(p * w ^ 2) * ‖P - x‖ ^ 2)) - ∫ (w : ℝ) in 0..o / √(p + o ^ 2), rexp (-(p * w ^ 2) * ‖P - x‖ ^ 2) ≤ 1 - o / √(p + o ^ 2)
  rw [intervalIntegral.integral_interval_sub_left (Continuous.intervalIntegrable (by fun_prop) _ _) (Continuous.intervalIntegrable (by fun_prop) _ _)]
  --> ⊢ ∫ (x_1 : ℝ) in o / √(p + o ^ 2)..1, rexp (-(p * x_1 ^ 2) * ‖P - x‖ ^ 2) ≤ 1 - o / √(p + o ^ 2)
  refine (intervalIntegral.integral_mono (g := fun _ => 1) ((div_le_one (by positivity)).2 (le_sqrt_of_sq_le (by linarith)))
    (Continuous.intervalIntegrable (by fun_prop) _ _) (by simp) fun w => exp_le1 (by positivity) _).trans (by simp)
theorem Er_schur (hb : 0 < b) (ht : 0 < t) (ho : 0 < o) (hv : Rapid v) (Z) :
    ∃ X, Rep (fun q : Space × Space => Er o (q.1 - q.2) * sk Z b b t q * ((v q.1 ^ 2 + v q.2 ^ 2) / 2)) X ∧
      X ≤ locI (1 / t + b) o / √(π * t) ^ 3 * pf (ga (b + b / (1 + b * t)) Z) v v := by
  have W : Weight fun q : Space × Space => Er o (q.1 - q.2) * hk t (q.1 - q.2) :=
    ((Weight.const _).add (wD.sub (slow_softCoulomb o (by fun_prop)).weight)).mul_slow (hk_slow ht)
  have r := rga hb.le Z (hv.mul_slow hv.slow)
  --> r : Rapid fun x => ga b Z x * (v x * v x)
  have A := rkf W r (rad_ga hb Z).ra
  --> A : Rep (fun p => Er o (p.1 - p.2) * hk t (p.1 - p.2) * (ga b Z p.1 * (v p.1 * v p.1) * ga b Z p.2)) (kf (fun q => Er o (q.1 - q.2) * hk t (q.1 - q.2)) (fun x => ga b Z x * (v x * v x)) (ga b Z))
  have B := rkf W (rad_ga hb Z).ra r
  --> B : Rep (fun p => Er o (p.1 - p.2) * hk t (p.1 - p.2) * (ga b Z p.1 * (ga b Z p.2 * (v p.2 * v p.2)))) (kf (fun q => Er o (q.1 - q.2) * hk t (q.1 - q.2)) (ga b Z) fun x => ga b Z x * (v x * v x))
  refine ⟨_, ((A.add B).mul (1 / 2)).congr fun q => by unfold sk; ring, ?_⟩
  --> ⊢ 1 / 2 * (kf (fun q => Er o (q.1 - q.2) * hk t (q.1 - q.2)) (fun x => ga b Z x * (v x * v x)) (ga b Z) + kf (fun q => Er o (q.1 - q.2) * hk t (q.1 - q.2)) (ga b Z) fun x => ga b Z x * (v x * v x)) ≤ …
  rw [kf_swap _ (ga b Z)]
  --> ⊢ 1 / 2 * (… + kf (fun p => Er o (p.swap.1 - p.swap.2) * hk t (p.swap.1 - p.swap.2)) (fun x => ga b Z x * (v x * v x)) (ga b Z)) ≤ …
  rw [show (fun p : Space × Space => Er o (p.swap.1 - p.swap.2) * hk t (p.swap.1 - p.swap.2)) = fun q => Er o (q.1 - q.2) * hk t (q.1 - q.2) by
    ext q; simp only [Er, hk, Prod.swap, norm_sub_rev q.2], show ∀ x : ℝ, 1 / 2 * (x + x) = x from fun x => by ring, ← A.2, Measure.volume_eq_prod, integral_prod _ A.1]
  --> ⊢ ∫ (x : Space) (y : Space), Er o ((x, y).1 - (x, y).2) * hk t ((x, y).1 - (x, y).2) * (ga b Z (x, y).1 * (v (x, y).1 * v (x, y).1) * ga b Z (x, y).2) ≤ …
  refine (Rep.of A.1.integral_prod_left).le ((rpf (temp_ga (by positivity) Z).weight hv hv).mul _) fun x => ?_
  --> x : Space
  --> ⊢ ∫ (y : Space), … ≤ locI (1 / t + b) o / √(π * t) ^ 3 * (ga (b + b / (1 + b * t)) Z x * (v x * v x))
  have hp : 0 < 1 / t + b := by positivity
  let P : Space := (1 / t + b)⁻¹ • ((1 / t) • x + b • ax Z)
  calc _ = (∫ y, Er o (x - y) * exp (-(1 / t + b) * ‖P - y‖ ^ 2)) / √(π * t) ^ 3 * (ga (b + b / (1 + b * t)) Z x * (v x * v x)) := by
        rw [← integral_div, ← integral_mul_const]; congr 1; ext y
        --> y : Space  ⊢ … = … / √(π * t) ^ 3 * …
        have : exp (-t⁻¹ * ‖x - y‖ ^ 2) * ga b Z x * ga b Z y = exp (-(1 / t + b) * ‖P - y‖ ^ 2) * ga (b + b / (1 + b * t)) Z x := by
          simp only [ga, ← exp_add, nsq, P, PiLp.sub_apply, PiLp.add_apply, PiLp.smul_apply, smul_eq_mul]; congr 1; field_simp; ring
        simp only [hk]; /-> ⊢ Er o (x - y) * (rexp (-t⁻¹ * ‖x - y‖ ^ 2) / √(π * t) ^ 3) * (ga b Z x * (v x * v x) * ga b Z y) = … -/ linear_combination Er o (x - y) / √(π * t) ^ 3 * (v x * v x) * this
    _ ≤ _ := mul_le_mul_of_nonneg_right (by gcongr; exact Er_int hp ho P x) (mul_nonneg (exp_nonneg _) (mul_self_nonneg _))
theorem pf_gpot {a : ℕ → ℝ} (h : ∀ k < n, 0 ≤ a k) (c Z) (hf : Rapid f) (hg : Rapid g) : pf (gpot n c a Z) f g = ∑ k ∈ range n, c k * pf (ga (a k) (Z k)) f g :=
  (Rep.sumr fun k hk => (rpf (temp_ga (h k hk) _).weight hf hg).mul _).val fun x => by simp only [gpot, lc, sum_mul, mul_assoc]
theorem sum_ext {a b : ℕ} (h : a ≤ b) (F : ℕ → ℝ) : ∑ k ∈ range b, (if k < a then F k else 0) = ∑ k ∈ range a, F k := by
  rw [← sum_filter]; congr 1; ext; simp; omega
variable (H : Ch.Facts)
theorem orb_eq (hs : s < 2) (m j) : orb s m j = lc (n0 m) (fC s m j) (bb m) := by
  rw [lc_bb, orb]; congr 1; ext i; rw [ph, if_pos hs]; /-> i : ℕ  ⊢ fR s m j i = ∑ k ∈ range (n0 m), if i ≤ k then fC s m j k * bC m k i else 0 -/ rfl
include H
theorem orb_ext (hs : s < 2) (hm : m < nM) (j) : orb s m j = lc (nb m) (fE s m j) (bb m) := by
  rw [orb_eq hs]; ext x; /-> x : Space  ⊢ lc (n0 m) (fC s m j) (bb m) x = lc (nb m) (fE s m j) (bb m) x -/ simp only [lc, fE, ite_mul, zero_mul, sum_ext (n0_le H hm)]
theorem sum3 (E : Ex.Facts) (hs : s < 4) (F : ℕ → ℕ → ℝ) : ∑ c ∈ range 3, ∑ j ∈ range (nF s (mc c)), F c j = ∑ c ∈ range nC, ∑ j ∈ range (nF s (mc c)), F c j := by
  refine sum_subset (range_mono (by have := H.1; unfold nC; omega)) (rng fun c hc h => ?_)
  --> c : ℕ;  hc : c < nC;  h : c ∉ range 3  ⊢ ∑ j ∈ range (nF s (mc c)), F c j = 0
  simp [(E.1 s hs _ (mc_lt hc)).resolve_left (by simp [mc] at h ⊢; /-> h : 3 ≤ c  ⊢ 1 < (c + 1) / 2 -/ omega)]
theorem K_crude (E : Ex.Facts) (G : Gam.Facts) (hs : s < 2) (hv : Trial v) : K0 s v ≤ pf (gpot nGa locv loca gaZ) v v + (gaT 0 + gaT 2) * ip v v + gaT 1 * Tf v v +
    ∑ c ∈ range nC, dot (nb (mc c)) (co v c) (mv (nb (mc c)) (Kl (mc c)) (co v c)) := by
  obtain ⟨⟨g1, g2, g3⟩, ⟨m1, m2, m3, m4⟩, ps, h1, h2, -⟩ := G
  --> g1 : ∀ e < nGa, 0 ≤ gaw e ∧ 0 < gab e ∧ 0 < gat e ∧ 0 < gao e;  g2 : ∀ j < nsf, 0 ≤ sfa j
  --> g3 : ∀ i < 3, 0 ≤ gaT i;  m1 : 0 < nmesh 3;  m2 : mesh 3 0 = 0;  m3 : mesh 3 (nmesh 3) = 0
  --> m4 : ∀ g < 2, ∀ i < nmesh 3, -sfe ≤ PS (2 * ↑g - 1) (mesh 3 i) (mesh 3 (i + 1)) 0 + ∑ k ∈ range 6, min 0 (PS (2 * ↑g - 1) (mesh 3 i) (mesh 3 (i + 1)) (k + 1))
  --> ps : ∀ s < 2, ∀ m < nM, psd (nb m) fun k l => Gh m k l - ∑ j ∈ range (nF s m), fE s m j k * fE s m j l
  --> h1 : 8 * (Gmhs + ∑ c ∈ range nC, ∑ k ∈ range (nb (mc c)), ∑ l ∈ range (nb (mc c)), Gh (mc c) k l * (Gh (mc c) k l - 2 * Gm (mc c) k l)) ≤ 4 * gaT 0 * gaT 1
  --> h2 : Klhs + ∑ c ∈ range nC, ∑ k ∈ range (nb (mc c)), ∑ l ∈ range (nb (mc c)), -Kl (mc c) k l ^ 2 ≤ gaT 2 * gaT 2
  have rv := hv.rapid
  --> rv : Rapid v
  let L1 : KL := ⟨nGa, fun _ => 1, fun e _ => gaw e, gaZ, fun e _ => gab e, fun e _ => gab e, fun e _ => gat e⟩
  let L2 : KL := ⟨nGa, fun _ => nsf, klw, gaZ, fun e _ => gab e, fun e _ => gab e, klt⟩
  have o1 : L1.ok := fun e he _ _ => ⟨(g1 e he).2.1, (g1 e he).2.1, (g1 e he).2.2.1⟩
  have o2 : L2.ok := fun e he j hj => ⟨(g1 e he).2.1, (g1 e he).2.1, by have := (g1 e he).2.2.1; have := g2 j hj; simp only [L2, klt]; /-> e : ℕ;  he : e < L2.ne;  j : ℕ;  hj : j < L2.nj e;  this✝ : 0 < gat e;  this : 0 ≤ sfa j  ⊢ 0 < gat e / (1 + sfa j * gao e ^ 2 * gat e) -/ positivity⟩
  have t1 := ktab H o1 Gm0 Gm1 Gm fun m i l h => by rw [Gm0, if_pos h]; simp only [L1, add_self_div_two]; /-> m i l : ℕ;  h : i < nb m ∧ l ≤ i  ⊢ ∑ e ∈ range nGa, ∑ j ∈ range 1, gaw e * (GmaK m i e * GmaK m l e * ov m (gat e) (GmaE m i e) (GmaZ m i e) (GmaE m l e) (GmaZ m l e)) = ∑ x ∈ range nGa, ∑ x_1 ∈ range 1, gaw x * kel m (gaZ x) (gab x) (gab x) (gat x) i l -/ rfl
  --> t1 : ∀ c < nC, ∀ k < nb (mc c), ∀ l < nb (mc c), kf L1.K (bc c k) (bc c l) = Gm (mc c) k l
  have t2 := ktab H o2 Kl0 Kl1 Kl fun m i l h => by rw [Kl0, if_pos h]; simp only [L2, add_self_div_two]; /-> m i l : ℕ;  h : i < nb m ∧ l ≤ i  ⊢ ∑ e ∈ range nGa, ∑ j ∈ range nsf, klw e j * (KlaK m i e * KlaK m l e * ov m (klt e j) (KlaE m i e) (KlaZ m i e) (KlaE m l e) (KlaZ m l e)) = ∑ x ∈ range nGa, ∑ x_1 ∈ range nsf, klw x x_1 * kel m (gaZ x) (gab x) (gab x) (klt x x_1) i l -/ rfl
  --> t2 : ∀ c < nC, ∀ k < nb (mc c), ∀ l < nb (mc c), kf L2.K (bc c k) (bc c l) = Kl (mc c) k l
  let κ (q : Space × Space) := ‖q.1 - q.2‖⁻¹ * (v q.1 * v q.2)
  have hκ : Decays₂ κ := (Weight₂.inv_norm Onto.fst_sub_snd).mul_rapid (rv.tensor rv)
  have eκ (f g) : kf κ f g = Df (mul f v) (mul g v) := by simp only [Df, kf, κ, mul]; congr! 2; /-> x✝ : Space × Space  ⊢ ‖x✝.1 - x✝.2‖⁻¹ * (v x✝.1 * v x✝.2) * (f x✝.1 * g x✝.2) = ‖x✝.1 - x✝.2‖⁻¹ * (f x✝.1 * v x✝.1 * (g x✝.2 * v x✝.2)) -/ ring
  have nκ : ∫ q, κ q ^ 2 ≤ 8 * Tf v v * ip v v := by
    have I := hκ.memLp.integrable_sq
    --> I : Integrable (fun x => κ x ^ 2) volume
    rw [Measure.volume_eq_prod, integral_prod_symm _ I]
    --> ⊢ ∫ (y : Space) (x : Space), κ (x, y) ^ 2 ≤ 8 * Tf v v * ip v v
    refine (Rep.of I.integral_prod_right).le ((rip rv rv).mul _) fun y => ?_
    --> y : Space  ⊢ ∫ (x : Space), κ (x, y) ^ 2 ≤ 8 * Tf v v * (v y * v y)
    refine le_trans (le_of_eq ?_) (mul_le_mul_of_nonneg_right (hardyT hv y) (mul_self_nonneg _))
    --> ⊢ ∫ (x : Space), κ (x, y) ^ 2 = pf (fun x => 1 / ‖x - y‖ ^ 2) v v * (v y * v y)
    rw [pf, ← integral_mul_const]; congr! 2; simp only [κ]; /-> ⊢ (‖x✝ - y‖⁻¹ * (v x✝ * v y)) ^ 2 = 1 / ‖x✝ - y‖ ^ 2 * (v x✝ * v x✝) * (v y * v y) -/ ring
  have k := hs_gen H o1.rapid hκ Gm Gh t1
  --> k : ((∫ (q : Space × Space), L1.K q * κ q) - ∑ c ∈ range nC, ∑ k ∈ range (nb (mc c)), ∑ l ∈ range (nb (mc c)), Gh (mc c) k l * kf κ (bc c k) (bc c l)) ^ 2 ≤ ((∫ (q : Space × Space), L1.K q ^ 2) + ∑ c ∈ range nC, ∑ k ∈ range (nb (mc c)), ∑ l ∈ range (nb (mc c)), Gh (mc c) k l * (Gh (mc c) k l - 2 * Gm (mc c) k l)) * ∫ (q : Space × Space), κ q ^ 2
  rw [o1.norm, show L1.hs = Gmhs from rfl] at k
  --> k : … ≤ (Gmhs + …) * ∫ (q : Space × Space), κ q ^ 2
  have p0 := g3 0 (by omega); have p1 := g3 1 (by omega)
  --> p0 : 0 ≤ gaT 0;  p1 : 0 ≤ gaT 1
  have a1 := amgm (τ := 4 * gaT 0 * gaT 1) (A := ip v v) (B := Tf v v) ((k.trans (mul_le_mul ((le_div_iff₀' (by norm_num)).2 h1) nκ (by positivity) (by positivity))).trans_eq (by ring))
    (ip_nonneg v) (Tf_nonneg v) p0 p1 le_rfl
  --> a1 : |(∫ (q : Space × Space), L1.K q * κ q) - ∑ c ∈ range nC, ∑ k ∈ range (nb (mc c)), ∑ l ∈ range (nb (mc c)), Gh (mc c) k l * kf κ (bc c k) (bc c l)| ≤ gaT 0 * ip v v + gaT 1 * Tf v v
  clear k
  have a2 := hs_form H o2 Kl t2 rv rv (g3 2 (by omega)) (g3 2 (by omega)) h2
  --> a2 : 2 * |kf L2.K v v - ∑ c ∈ range nC, dot (nb (mc c)) (co v c) (mv (nb (mc c)) (Kl (mc c)) (co v c))| ≤ gaT 2 * ip v v + gaT 2 * ip v v
  have a3 : K0 s v ≤ ∑ c ∈ range nC, ∑ k ∈ range (nb (mc c)), ∑ l ∈ range (nb (mc c)), Gh (mc c) k l * kf κ (bc c k) (bc c l) := by
    rw [K0, sum3 H E (by omega)]
    --> ⊢ ∑ c ∈ range nC, ∑ j ∈ range (nF s (mc c)), Df (mul (ch c (orb s (mc c) j)) v) (mul (ch c (orb s (mc c) j)) v) ≤ …
    refine suml fun c hc => ?_
    --> c : ℕ;  hc : c < nC
    --> ⊢ ∑ j ∈ range (nF s (mc c)), Df (mul (ch c (orb s (mc c) j)) v) (mul (ch c (orb s (mc c) j)) v) ≤ ∑ k ∈ range (nb (mc c)), ∑ l ∈ range (nb (mc c)), Gh (mc c) k l * kf κ (bc c k) (bc c l)
    have r (k) (hk : k < nb (mc c)) : Rapid (mul (bc c k) v) := (rapid_bc H hc k hk).mul_slow hv.slow
    have e (x) := (bD.lcd r r (fun k _ l _ => (eκ _ _).symm) x x).trans (quad_dot _ _ _).symm
    --> e : ∀ (x : ℕ → ℝ), Df (lc (nb (mc c)) x fun i => mul (bc c i) v) (lc (nb (mc c)) x fun i => mul (bc c i) v) = quad (nb (mc c)) (fun k l => kf κ (bc c k) (bc c l)) x
    have := psd_trace (ps s hs _ (mc_lt hc)) (B := fun k l => kf κ (bc c k) (bc c l)) (fun x => (Df_nonneg (bD.dlc r x)).trans_eq (e x)) fun k _ l _ => by simp only [eκ, bD.symm (mul (bc c k) v)]
    --> this : 0 ≤ ∑ i ∈ range (nb (mc c)), ∑ j ∈ range (nb (mc c)), (Gh (mc c) i j - ∑ j_1 ∈ range (nF s (mc c)), fE s (mc c) j_1 i * fE s (mc c) j_1 j) * kf κ (bc c i) (bc c j)
    simp only [sub_mul, sum_sub_distrib, sub_nonneg] at this
    --> this : ∑ x ∈ range (nb (mc c)), ∑ x_1 ∈ range (nb (mc c)), (∑ j ∈ range (nF s (mc c)), fE s (mc c) j x * fE s (mc c) j x_1) * kf κ (bc c x) (bc c x_1) ≤ ∑ x ∈ range (nb (mc c)), ∑ x_1 ∈ range (nb (mc c)), Gh (mc c) x x_1 * kf κ (bc c x) (bc c x_1)
    refine le_trans (le_of_eq ?_) this
    --> ⊢ … = ∑ x ∈ range (nb (mc c)), ∑ x_1 ∈ range (nb (mc c)), (∑ j ∈ range (nF s (mc c)), fE s (mc c) j x * fE s (mc c) j x_1) * kf κ (bc c x) (bc c x_1)
    have k (n x u) : mul (lc n x u) v = lc n x fun i => mul (u i) v := by simpa [rk] using rk_lc False n x u v
    simp only [orb_ext H hs (mc_lt hc), ch_lc, k]
    --> ⊢ ∑ x ∈ range (nF s (mc c)), Df (lc (nb (mc c)) (fE s (mc c) x) fun i => mul (ch c (bb (mc c) i)) v) (lc (nb (mc c)) (fE s (mc c) x) fun i => mul (ch c (bb (mc c) i)) v) = …
    refine (sumc fun j _ => e _).trans ?_
    --> ⊢ ∑ i ∈ range (nF s (mc c)), quad (nb (mc c)) (fun k l => kf κ (bc c k) (bc c l)) (fE s (mc c) i) = …
    simp only [quad, sum_mul]; rw [sum_comm]; congr! 1; rw [sum_comm]; congr! 2; /-> a✝² : x✝² ∈ range (nb (mc c));  a✝¹ : x✝¹ ∈ range (nb (mc c));  a✝ : x✝ ∈ range (nF s (mc c))  ⊢ fE s (mc c) x✝ x✝² * kf κ (bc c x✝²) (bc c x✝¹) * fE s (mc c) x✝ x✝¹ = fE s (mc c) x✝ x✝² * fE s (mc c) x✝ x✝¹ * kf κ (bc c x✝²) (bc c x✝¹) -/ ring
  have er {o : ℝ} (ho : 0 < o) {z : Space} (hz : z ≠ 0) : |‖z‖⁻¹ - ∑ j ∈ range nsf, o * sfc j * exp (-(sfa j * o ^ 2) * ‖z‖ ^ 2)| ≤ Er o z := by
    have p : 0 < o * ‖z‖ := by positivity
    have k (g : ℕ) (hg : g < 2) := ((minorant_soft (-(2 * (g : ℝ) - 1)) 1).add (.sum fun j hj => minorant_gaussian ((2 * (g : ℝ) - 1) * sfc j) (g2 j hj))).le
      (g := mesh 3) (n := 6) (m4 g hg) m1 m2.ge p (m2.trans_le p.le) (.inl m3)
    --> k : ∀ g < 2, -sfe ≤ -(2 * ↑g - 1) * softCoulomb 1 (o * ‖z‖) + ∑ j ∈ range nsf, (2 * ↑g - 1) * sfc j * rexp (-sfa j * (o * ‖z‖) ^ 2)
    simp only [mul_assoc _ (sfc _), ← mul_sum] at k ⊢
    --> k : ∀ g < 2, -sfe ≤ … + (2 * ↑g - 1) * ∑ i ∈ range nsf, sfc i * rexp (-sfa i * (o * ‖z‖) ^ 2)
    --> ⊢ |‖z‖⁻¹ - o * ∑ i ∈ range nsf, sfc i * rexp (-(sfa i * o ^ 2) * ‖z‖ ^ 2)| ≤ Er o z
    have k0 := mul_le_mul_of_nonneg_left (k 0 (by omega)) ho.le; have k1 := mul_le_mul_of_nonneg_left (k 1 (by omega)) ho.le
    --> k0 : o * -sfe ≤ o * (-(2 * ↑0 - 1) * softCoulomb 1 (o * ‖z‖) + (2 * ↑0 - 1) * ∑ i ∈ range nsf, sfc i * rexp (-sfa i * (o * ‖z‖) ^ 2))
    --> k1 : o * -sfe ≤ o * (-(2 * ↑1 - 1) * softCoulomb 1 (o * ‖z‖) + (2 * ↑1 - 1) * ∑ i ∈ range nsf, sfc i * rexp (-sfa i * (o * ‖z‖) ^ 2))
    have e : softCoulomb o ‖z‖ = o * softCoulomb 1 (o * ‖z‖) := by simp only [softCoulomb_eq_boys]; /-> ⊢ 2 * o / √π * boys 0 (o ^ 2 * ‖z‖ ^ 2) = o * (2 * 1 / √π * boys 0 (1 ^ 2 * (o * ‖z‖) ^ 2)) -/ ring_nf
    have := softCoulomb_le o (norm_pos_iff.2 hz)
    --> this : softCoulomb o ‖z‖ ≤ 1 / ‖z‖
    simp only [mul_pow, neg_mul, mul_assoc, one_div, Nat.cast_zero, Nat.cast_one] at k0 k1 this ⊢
    --> k0 : o * -sfe ≤ o * (-((2 * 0 - 1) * softCoulomb 1 (o * ‖z‖)) + (2 * 0 - 1) * ∑ x ∈ range nsf, sfc x * rexp (-(sfa x * (o ^ 2 * ‖z‖ ^ 2))))
    --> k1 : o * -sfe ≤ o * (-((2 * 1 - 1) * softCoulomb 1 (o * ‖z‖)) + (2 * 1 - 1) * ∑ x ∈ range nsf, sfc x * rexp (-(sfa x * (o ^ 2 * ‖z‖ ^ 2))))
    --> this : softCoulomb o ‖z‖ ≤ ‖z‖⁻¹
    --> ⊢ |‖z‖⁻¹ - o * ∑ x ∈ range nsf, sfc x * rexp (-(sfa x * (o ^ 2 * ‖z‖ ^ 2)))| ≤ Er o z
    rw [Er, abs_le]; /-> ⊢ -(o * sfe + (‖z‖⁻¹ - softCoulomb o ‖z‖)) ≤ … ∧ ‖z‖⁻¹ - o * ∑ x ∈ range nsf, sfc x * rexp (-(sfa x * (o ^ 2 * ‖z‖ ^ 2))) ≤ o * sfe + (‖z‖⁻¹ - softCoulomb o ‖z‖) -/ constructor <;> linarith
  have a4 : ∫ q, L1.K q * κ q ≤ kf L2.K v v + pf (gpot nGa locv loca gaZ) v v := by
    choose! X hX lX using fun e he => Er_schur (g1 e he).2.1 (g1 e he).2.2.1 (g1 e he).2.2.2 rv (gaZ e)
    --> X : ℕ → ℝ
    --> hX : ∀ e < nGa, Rep (fun q => Er (gao e) (q.1 - q.2) * sk (gaZ e) (gab e) (gab e) (gat e) q * ((v q.1 ^ 2 + v q.2 ^ 2) / 2)) (X e)
    --> lX : ∀ e < nGa, X e ≤ locI (1 / gat e + gab e) (gao e) / √(π * gat e) ^ 3 * pf (ga (gab e + gab e / (1 + gab e * gat e)) (gaZ e)) v v
    refine ((Rep.of (hκ.slow_mul o1.rapid.slow).integrable).lea ((rkf o2.rapid.weight rv rv).add (Rep.sumr fun e he => (hX e he).mul (gaw e))) (apart.mono fun q hq => ?_)).trans (add_le_add le_rfl ?_)
    --> q : Space × Space;  hq : q.1 - q.2 ≠ 0
    --> ⊢ L1.K q * κ q ≤ L2.K q * (v q.1 * v q.2) + ∑ i ∈ range nGa, gaw i * (Er (gao i) (q.1 - q.2) * sk (gaZ i) (gab i) (gab i) (gat i) q * ((v q.1 ^ 2 + v q.2 ^ 2) / 2))
    · simp only [KL.K, L1, L2, add_self_div_two, sum_range_one]
      --> ⊢ (∑ x ∈ range nGa, gaw x * sk (gaZ x) (gab x) (gab x) (gat x) q) * κ q ≤ (∑ x ∈ range nGa, ∑ x_1 ∈ range nsf, klw x x_1 * sk (gaZ x) (gab x) (gab x) (klt x x_1) q) * (v q.1 * v q.2) + …
      rw [sum_mul, sum_mul, ← sum_add_distrib]; refine suml fun e he => ?_
      --> e : ℕ;  he : e < nGa
      --> ⊢ gaw e * sk (gaZ e) (gab e) (gab e) (gat e) q * κ q ≤ (∑ x ∈ range nsf, klw e x * sk (gaZ e) (gab e) (gab e) (klt e x) q) * (v q.1 * v q.2) + gaw e * (Er (gao e) (q.1 - q.2) * sk (gaZ e) (gab e) (gab e) (gat e) q * ((v q.1 ^ 2 + v q.2 ^ 2) / 2))
      obtain ⟨w, b, t, o⟩ := g1 e he
      --> w : 0 ≤ gaw e;  b : 0 < gab e;  t : 0 < gat e;  o : 0 < gao e
      have k := er o hq
      --> k : |‖q.1 - q.2‖⁻¹ - ∑ j ∈ range nsf, gao e * sfc j * rexp (-(sfa j * gao e ^ 2) * ‖q.1 - q.2‖ ^ 2)| ≤ Er (gao e) (q.1 - q.2)
      have : ∑ j ∈ range nsf, klw e j * sk (gaZ e) (gab e) (gab e) (klt e j) q = gaw e * sk (gaZ e) (gab e) (gab e) (gat e) q * ∑ j ∈ range nsf, gao e * sfc j * exp (-(sfa j * gao e ^ 2) * ‖q.1 - q.2‖ ^ 2) := by
        rw [mul_sum]; refine sumc fun j hj => ?_
        --> j : ℕ;  hj : j < nsf  ⊢ … = … * (gao e * sfc j * …)
        unfold sk klw klt
        --> ⊢ gaw e * (gao e * sfc j) * (1 / √(1 + sfa j * gao e ^ 2 * gat e) ^ 3) * (hk (gat e / (1 + sfa j * gao e ^ 2 * gat e)) (q.1 - q.2) * (ga (gab e) (gaZ e) q.1 * ga (gab e) (gaZ e) q.2)) = gaw e * (hk (gat e) (q.1 - q.2) * (ga (gab e) (gaZ e) q.1 * ga (gab e) (gaZ e) q.2)) * …
        linear_combination -(gaw e * gao e * sfc j * (ga (gab e) (gaZ e) q.1 * ga (gab e) (gaZ e) q.2)) * hk_mul t (mul_nonneg (g2 j hj) (sq_nonneg (gao e))) (q.1 - q.2)
      rw [this]
      --> ⊢ … ≤ (gaw e * … * ∑ j ∈ range nsf, gao e * sfc j * rexp (-(sfa j * gao e ^ 2) * ‖q.1 - q.2‖ ^ 2)) * (v q.1 * v q.2) + gaw e * (Er (gao e) (q.1 - q.2) * sk (gaZ e) (gab e) (gab e) (gat e) q * ((v q.1 ^ 2 + v q.2 ^ 2) / 2))
      generalize ∑ j ∈ range nsf, gao e * sfc j * _ = W at *
      --> W : ℝ;  k : |‖q.1 - q.2‖⁻¹ - W| ≤ Er (gao e) (q.1 - q.2)
      --> this : ∑ j ∈ range nsf, klw e j * sk (gaZ e) (gab e) (gab e) (klt e j) q = gaw e * sk (gaZ e) (gab e) (gab e) (gat e) q * W
      --> ⊢ … ≤ … * W * (v q.1 * v q.2) + …
      have k2 : (‖q.1 - q.2‖⁻¹ - W) * (v q.1 * v q.2) ≤ Er (gao e) (q.1 - q.2) * ((v q.1 ^ 2 + v q.2 ^ 2) / 2) :=
        (le_abs_self _).trans (by rw [abs_mul]; /-> ⊢ |‖q.1 - q.2‖⁻¹ - W| * |v q.1 * v q.2| ≤ Er (gao e) (q.1 - q.2) * ((v q.1 ^ 2 + v q.2 ^ 2) / 2) -/ exact mul_le_mul k (abs_le.2 ⟨by nlinarith [sq_nonneg (v q.1 + v q.2)], by nlinarith [sq_nonneg (v q.1 - v q.2)]⟩) (abs_nonneg _) ((abs_nonneg _).trans k))
      have := mul_le_mul_of_nonneg_left k2 (show 0 ≤ gaw e * sk (gaZ e) (gab e) (gab e) (gat e) q by unfold sk hk ga; /-> ⊢ 0 ≤ gaw e * (rexp (-(gat e)⁻¹ * ‖q.1 - q.2‖ ^ 2) / √(π * gat e) ^ 3 * (rexp (-gab e * ‖q.1 - ax (gaZ e)‖ ^ 2) * rexp (-gab e * ‖q.2 - ax (gaZ e)‖ ^ 2))) -/ positivity)
      --> this : … * ((‖q.1 - q.2‖⁻¹ - W) * (v q.1 * v q.2)) ≤ gaw e * sk (gaZ e) (gab e) (gab e) (gat e) q * (Er (gao e) (q.1 - q.2) * ((v q.1 ^ 2 + v q.2 ^ 2) / 2))
      simp only [κ]; /-> ⊢ … * (‖q.1 - q.2‖⁻¹ * (v q.1 * v q.2)) ≤ … -/ linarith
    --> ⊢ ∑ i ∈ range nGa, gaw i * X i ≤ pf (gpot nGa locv loca gaZ) v v
    · rw [pf_gpot (fun e he => by obtain ⟨w, b, t, o⟩ := g1 e he; unfold loca; positivity) _ _ rv rv]
      --> ⊢ ∑ i ∈ range nGa, gaw i * X i ≤ ∑ k ∈ range nGa, locv k * pf (ga (loca k) (gaZ k)) v v
      exact suml fun e he => (mul_le_mul_of_nonneg_left (lX e he) (g1 e he).1).trans_eq (mul_assoc _ _ _).symm
  linarith [(abs_le.1 a1).1, le_abs_self (kf L2.K v v - ∑ c ∈ range nC, dot (nb (mc c)) (co v c) (mv (nb (mc c)) (Kl (mc c)) (co v c)))]
end HF
end
end

-- Module Bx
def Bx.Facts : Prop :=
  (((0 : ℝ) < Numerics.«eta») ∧ (∀ «k» : ℕ, «k» < Numerics.«nV» → ((0 : ℝ) < (Numerics.«Va» «k»)))) ∧
  (∀ «c» : ℕ, «c» < Numerics.«nB» → (∀ «k» : ℕ, «k» < (3 : ℕ) → (((Numerics.«clo» «c» «k») < (Numerics.«chi» «c» «k»)) ∧ ((((2 : ℝ) * ((Numerics.«cw» «c») ^ (2 : ℕ))) * … (the rest restates the numerics in Lean)
section
noncomputable section
namespace HF
open QM Real Finset Numerics
open Complex (I)
variable {f g v : Fn} {m n c : ℕ} {a t : ℝ}
theorem quad_tri (n) {M : ℕ → ℕ → ℝ} (h : ∀ i < n, ∀ j < n, M i j = M j i) (x) :
    quad n (fun i j => if j < i then 2 * M i j else if i = j then M i j else 0) x = quad n M x := by
  apply mul_left_cancel₀ two_ne_zero
  --> ⊢ 2 * quad n (fun i j => if j < i then 2 * M i j else if i = j then M i j else 0) x = 2 * quad n M x
  rw [two_mul]; unfold quad; nth_rw 2 [sum_comm]
  --> ⊢ ∑ i ∈ range n, ∑ j ∈ range n, x i * … i j * x j + ∑ y ∈ range n, ∑ x_1 ∈ range n, x x_1 * (fun i j => if j < i then 2 * M i j else if i = j then M i j else 0) x_1 y * x y = 2 * ∑ i ∈ range n, ∑ j ∈ range n, x i * M i j * x j
  simp only [← sum_add_distrib, mul_sum]
  --> ⊢ ∑ x_1 ∈ range n, ∑ x_2 ∈ range n, ((x x_1 * if x_2 < x_1 then 2 * M x_1 x_2 else if x_1 = x_2 then M x_1 x_2 else 0) * x x_2 + (x x_2 * if x_1 < x_2 then 2 * M x_2 x_1 else if x_2 = x_1 then M x_2 x_1 else 0) * x x_1) = ∑ x_1 ∈ range n, ∑ i ∈ range n, 2 * (x x_1 * M x_1 i * x i)
  refine sumc fun i hi => sumc fun j hj => ?_
  --> i : ℕ;  hi : i < n;  j : ℕ;  hj : j < n
  --> ⊢ (x i * if j < i then 2 * M i j else if i = j then M i j else 0) * x j + (x j * if i < j then 2 * M j i else if j = i then M j i else 0) * x i = 2 * (x i * M i j * x j)
  rw [h j hj i hi]; /-> ⊢ … + (x j * if i < j then 2 * M i j else if j = i then M i j else 0) * x i = 2 * (x i * M i j * x j) -/ split_ifs <;> first | omega | ring1
theorem d_anti (ha : 0 < a) (n x) : HasDerivAt (anti n a) (x ^ n * exp (-a * x ^ 2)) x := by
  induction n using Nat.strong_induction_on with | _ n ih =>
  --> ih : ∀ m < n, HasDerivAt (anti m a) (x ^ m * rexp (-a * x ^ 2)) x
  rw [show anti n a = _ from funext fun x => anti.eq_def n a x]
  --> ⊢ HasDerivAt (fun x => if n = 0 then hsp * erf (√a * x) / √a else (↑(n - 1) * anti (n - 2) a x - x ^ (n - 1) * rexp (-a * x ^ 2)) / (2 * a)) (x ^ n * rexp (-a * x ^ 2)) x
  rcases n with _ | n
  --> ih : ∀ m < 0, HasDerivAt (anti m a) (x ^ m * rexp (-a * x ^ 2)) x
  --> ⊢ HasDerivAt (fun x => if 0 = 0 then hsp * erf (√a * x) / √a else (↑(0 - 1) * anti (0 - 2) a x - x ^ (0 - 1) * rexp (-a * x ^ 2)) / (2 * a)) (x ^ 0 * rexp (-a * x ^ 2)) x
  · simp only [if_true]
    --> ⊢ HasDerivAt (fun x => hsp * erf (√a * x) / √a) (x ^ 0 * rexp (-a * x ^ 2)) x
    have := (Continuous.integral_hasStrictDerivAt (f := fun w : ℝ => exp (-w ^ 2)) (by fun_prop) 0 (√a * x)).hasDerivAt
    --> this : HasDerivAt (fun u => ∫ (x : ℝ) in 0..u, rexp (-x ^ 2)) (rexp (-(√a * x) ^ 2)) (√a * x)
    refine ((((this.comp x ((hasDerivAt_id' x).const_mul √a)).const_mul (2 / √π)).const_mul hsp).div_const √a).congr_deriv ?_
    --> ⊢ hsp * (2 / √π * (rexp (-(√a * x) ^ 2) * (√a * 1))) / √a = x ^ 0 * rexp (-a * x ^ 2)
    rw [hsp, mul_pow, sq_sqrt ha.le]; /-> ⊢ √π / 2 * (2 / √π * (rexp (-(a * x ^ 2)) * (√a * 1))) / √a = x ^ 0 * rexp (-a * x ^ 2) -/ field_simp
  --> ih : ∀ m < n + 1, HasDerivAt (anti m a) (x ^ m * rexp (-a * x ^ 2)) x
  --> ⊢ HasDerivAt (fun x => if n + 1 = 0 then hsp * erf (√a * x) / √a else (↑(n + 1 - 1) * anti (n + 1 - 2) a x - x ^ (n + 1 - 1) * rexp (-a * x ^ 2)) / (2 * a)) (x ^ (n + 1) * rexp (-a * x ^ 2)) x
  · simp only [Nat.succ_ne_zero, if_false, Nat.add_sub_cancel]
    --> ⊢ HasDerivAt (fun x => (↑n * anti (n + 1 - 2) a x - x ^ n * rexp (-a * x ^ 2)) / (2 * a)) (x ^ (n + 1) * rexp (-a * x ^ 2)) x
    refine ((((ih _ (by omega)).const_mul _).fun_sub ((hasDerivAt_pow n x).fun_mul ((hasDerivAt_pow 2 x).const_mul (-a)).exp)).div_const _).congr_deriv ?_
    --> ⊢ (↑n * (x ^ (n + 1 - 2) * rexp (-a * x ^ 2)) - (↑n * x ^ (n - 1) * rexp (-a * x ^ 2) + x ^ n * (rexp (-a * x ^ 2) * (-a * (↑2 * x ^ (2 - 1)))))) / (2 * a) = x ^ (n + 1) * rexp (-a * x ^ 2)
    rw [show n + 1 - 2 = n - 1 by omega]; push_cast; field_simp; /-> ⊢ ↑n * x ^ (n - 1) - (↑n * x ^ (n - 1) + -(a * x * x ^ n * 2)) = a * 2 * x ^ (n + 1) -/ ring
theorem ftc {F G : ℝ → ℝ} (d : ∀ x, HasDerivAt F (G x) x) (c : Continuous G) {l h : ℝ} (o : l ≤ h) : ∫ x in Set.Ico l h, G x = F h - F l := by
  rw [integral_Ico_eq_integral_Ioc, ← intervalIntegral.integral_of_le o]
  --> ⊢ ∫ (x : ℝ) in l..h, G x = F h - F l
  exact intervalIntegral.integral_eq_sub_of_hasDerivAt (fun x _ => d x) (c.intervalIntegrable _ _)
theorem d_Psi (ht : 0 < t) (x) : HasDerivAt (Psi t) (anti 0 (1 / t) x / √(π * t)) x := by
  refine ((((hasDerivAt_id' x).fun_mul (d_anti (a := 1 / t) (by positivity) 0 x)).fun_add (((hasDerivAt_pow 2 x).const_mul (-(1 / t))).exp.const_mul (t / 2))).div_const _).congr_deriv ?_
  --> ⊢ (1 * anti 0 (1 / t) x + x * (x ^ 0 * rexp (-(1 / t) * x ^ 2)) + t / 2 * (rexp (-(1 / t) * x ^ 2) * (-(1 / t) * (↑2 * x ^ (2 - 1))))) / √(π * t) = anti 0 (1 / t) x / √(π * t)
  push_cast; field_simp; /-> ⊢ anti 0 (1 / t) x + x * rexp (-(x ^ 2 / t)) + -(x * rexp (-(x ^ 2 / t))) = anti 0 (1 / t) x -/ ring
def box (s e : ℕ) : Set Space := cuboid (fun k => clo s k) fun k => chi e k
def ind (s e : ℕ) : Fn := (box s e).indicator 1
theorem int_ind (s e) (F : Fn) : ∫ x, ind s e x * F x = ∫ x in box s e, F x := by
  rw [← integral_indicator (by exact measurableSet_cuboid)]; congr 1; ext x; /-> x : Space  ⊢ ind s e x * F x = (box s e).indicator F x -/ by_cases h : x ∈ box s e <;> simp [ind, h]
theorem ind_nn (s e x) : 0 ≤ ind s e x ∧ ind s e x ≤ 1 := by by_cases h : x ∈ box s e <;> simp [ind, h]
theorem rapid_ind (s e) : Rapid (ind s e) := by
  refine Rapid.mono ((gauss_trial one_pos).rapid.const_mul (exp (∑ k : Fin 3, (clo s k ^ 2 + chi e k ^ 2)))) (measurable_const.indicator measurableSet_cuboid) fun x => ?_
  --> x : Space  ⊢ |ind s e x| ≤ rexp (∑ k, (clo s ↑k ^ 2 + chi e ↑k ^ 2)) * rexp (-1 * ‖x‖ ^ 2)
  by_cases h : x ∈ box s e <;> simp only [ind, Set.indicator, h, if_true, if_false, abs_zero, Pi.one_apply, abs_one]
  --> h : x ∈ box s e  ⊢ 1 ≤ rexp (∑ k, (clo s ↑k ^ 2 + chi e ↑k ^ 2)) * rexp (-1 * ‖x‖ ^ 2)
  · rw [← exp_add, one_le_exp_iff, nsq, Fin.sum_univ_three]
    --> ⊢ 0 ≤ clo s ↑0 ^ 2 + chi e ↑0 ^ 2 + (clo s ↑1 ^ 2 + chi e ↑1 ^ 2) + (clo s ↑2 ^ 2 + chi e ↑2 ^ 2) + -1 * (x.ofLp 0 ^ 2 + x.ofLp 1 ^ 2 + x.ofLp 2 ^ 2)
    have this (k : Fin 3) : x k ^ 2 ≤ clo s k ^ 2 + chi e k ^ 2 := by
      obtain ⟨a, b⟩ := h k; /-> a : (fun k => clo s ↑k) k ≤ x.ofLp k;  b : x.ofLp k < (fun k => chi e ↑k) k -/ rcases le_total 0 (x k) with l | l <;> nlinarith [sq_nonneg (clo s k), sq_nonneg (chi e k)]
    linarith [this 0, this 1, this 2]
  --> h : x ∉ box s e  ⊢ 0 ≤ rexp (∑ k, (clo s ↑k ^ 2 + chi e ↑k ^ 2)) * rexp (-1 * ‖x‖ ^ 2)
  · positivity
theorem int_prod (c) (F : Fin 3 → ℝ → ℝ) : ∫ x, ind c c x * (F 0 (x 0) * F 1 (x 1) * F 2 (x 2)) =
    (∫ t in Set.Ico (clo c 0) (chi c 0), F 0 t) * (∫ t in Set.Ico (clo c 1) (chi c 1), F 1 t) * ∫ t in Set.Ico (clo c 2) (chi c 2), F 2 t := by
  have := integral_cuboid_prod (a := fun k => clo c k) (b := fun k => chi c k) F
  --> this : ∫ (x : Space) in cuboid (fun k => clo c ↑k) fun k => chi c ↑k, ∏ k, F k (x.ofLp k) = ∏ k, ∫ (t : ℝ) in Set.Ico (clo c ↑k) (chi c ↑k), F k t
  simp only [Fin.prod_univ_three] at this
  --> this : ∫ (x : Space) in …, F 0 (x.ofLp 0) * F 1 (x.ofLp 1) * F 2 (x.ofLp 2) = ((∫ (t : ℝ) in Set.Ico (clo c ↑0) (chi c ↑0), F 0 t) * ∫ (t : ℝ) in Set.Ico (clo c ↑1) (chi c ↑1), F 1 t) * ∫ (t : ℝ) in Set.Ico (clo c ↑2) (chi c ↑2), F 2 t
  rw [int_ind]; /-> ⊢ ∫ (x : Space) in box c c, F 0 (x.ofLp 0) * F 1 (x.ofLp 1) * F 2 (x.ofLp 2) = … -/ exact this
theorem sq_bd {a b x : ℝ} (l : a ≤ x) (h : x ≤ b) : sqlo a b ≤ x ^ 2 ∧ x ^ 2 ≤ sqhi a b := by
  constructor
  --> ⊢ sqlo a b ≤ x ^ 2
  · rw [sqlo, ← sq_abs x]; gcongr; simp only [max_le_iff, abs_nonneg, true_and]; /-> ⊢ a ≤ |x| ∧ -b ≤ |x| -/ constructor <;> linarith [le_abs_self x, neg_le_abs x]
  --> ⊢ x ^ 2 ≤ sqhi a b
  · exact sq_le_sq' (by linarith [le_max_left (-a) b]) (h.trans (le_max_right _ _))
variable (B : Bx.Facts)
include B
theorem tiles (x) : ∑ c ∈ range nB, ind c c x = ind 0 (nB - 1) x := by
  obtain ⟨h0, h1, h2, h⟩ := B.2.2.1
  --> h0 : 0 < nB - 1;  h1 : node 0 0 = 0;  h2 : node 0 2 = nB
  suffices ∀ d s e, e - s < d → (e = s + 1 ∨ ∃ i, i < nB - 1 ∧ node i 0 = s ∧ node i 2 = e) → ∑ c ∈ Ico s e, ind c c x = ind s (e - 1) x by
    --> this : ∀ (d s e : ℕ), e - s < d → (e = s + 1 ∨ ∃ i < nB - 1, node i 0 = s ∧ node i 2 = e) → ∑ c ∈ Ico s e, ind c c x = ind s (e - 1) x
    rw [range_eq_Ico]; /-> ⊢ ∑ c ∈ Ico 0 nB, ind c c x = ind 0 (nB - 1) x -/ exact this _ 0 nB (Nat.lt_succ_self _) (.inr ⟨0, h0, h1, h2⟩)
  intro d; induction d with
  --> ⊢ ∀ (s e : ℕ), e - s < 0 → …
  | zero => simp
  | succ d ih =>
    --> d : ℕ
    --> ih : ∀ (s e : ℕ), e - s < d → (e = s + 1 ∨ ∃ i < nB - 1, node i 0 = s ∧ node i 2 = e) → ∑ c ∈ Ico s e, ind c c x = ind s (e - 1) x
    --> ⊢ ∀ (s e : ℕ), e - s < d + 1 → …
    rintro s e l (rfl | ⟨i, hi, rfl, rfl⟩)
    --> s : ℕ;  l : s + 1 - s < d + 1  ⊢ ∑ c ∈ Ico s (s + 1), ind c c x = ind s (s + 1 - 1) x
    · simp
    --> i : ℕ;  hi : i < nB - 1;  l : node i 2 - node i 0 < d + 1
    --> ⊢ ∑ c ∈ Ico (node i 0) (node i 2), ind c c x = ind (node i 0) (node i 2 - 1) x
    obtain ⟨a, b, c, L, R, K⟩ := h i hi
    --> a : node i 0 < node i 1;  b : node i 1 < node i 2;  c : node i 3 < 3
    --> L : node i 1 = node i 0 + 1 ∨ node i 4 < nB - 1 ∧ node (node i 4) 0 = node i 0 ∧ node (node i 4) 2 = node i 1
    --> R : node i 2 = node i 1 + 1 ∨ node i 5 < nB - 1 ∧ node (node i 5) 0 = node i 1 ∧ node (node i 5) 2 = node i 2
    --> K : ∀ k < 3, k ≠ node i 3 ∧ clo (node i 1) k = clo (node i 0) k ∧ chi (node i 1 - 1) k = chi (node i 2 - 1) k ∨ k = node i 3 ∧ chi (node i 1 - 1) k = clo (node i 1) k ∧ clo (node i 0) k ≤ clo (node i 1) k ∧ clo (node i 1) k ≤ chi (node i 2 - 1) k
    rw [← sum_Ico_consecutive _ a.le b.le, ih _ _ (by omega) (L.imp id fun h => ⟨_, h⟩), ih _ _ (by omega) (R.imp id fun h => ⟨_, h⟩)]
    --> ⊢ ind (node i 0) (node i 1 - 1) x + ind (node i 1) (node i 2 - 1) x = ind (node i 0) (node i 2 - 1) x
    have k0 := K 0 (by omega); have k1 := K 1 (by omega); have k2 := K 2 (by omega)
    --> k0 : 0 ≠ node i 3 ∧ clo (node i 1) 0 = clo (node i 0) 0 ∧ chi (node i 1 - 1) 0 = chi (node i 2 - 1) 0 ∨ 0 = node i 3 ∧ chi (node i 1 - 1) 0 = clo (node i 1) 0 ∧ clo (node i 0) 0 ≤ clo (node i 1) 0 ∧ clo (node i 1) 0 ≤ chi (node i 2 - 1) 0
    --> k1 : 1 ≠ node i 3 ∧ clo (node i 1) 1 = clo (node i 0) 1 ∧ chi (node i 1 - 1) 1 = chi (node i 2 - 1) 1 ∨ 1 = node i 3 ∧ chi (node i 1 - 1) 1 = clo (node i 1) 1 ∧ clo (node i 0) 1 ≤ clo (node i 1) 1 ∧ clo (node i 1) 1 ≤ chi (node i 2 - 1) 1
    --> k2 : 2 ≠ node i 3 ∧ clo (node i 1) 2 = clo (node i 0) 2 ∧ chi (node i 1 - 1) 2 = chi (node i 2 - 1) 2 ∨ 2 = node i 3 ∧ chi (node i 1 - 1) 2 = clo (node i 1) 2 ∧ clo (node i 0) 2 ≤ clo (node i 1) 2 ∧ clo (node i 1) 2 ≤ chi (node i 2 - 1) 2
    have e (s e) : x ∈ box s e ↔ (clo s 0 ≤ x 0 ∧ x 0 < chi e 0) ∧ (clo s 1 ≤ x 1 ∧ x 1 < chi e 1) ∧ (clo s 2 ≤ x 2 ∧ x 2 < chi e 2) := by
      simp [box, cuboid, Fin.forall_fin_succ]
    simp only [ind, Set.indicator, e, Pi.one_apply]
    clear ih h L R K e h0 h1 h2 l B
    generalize node i 3 = k at *
    --> k : ℕ;  c : k < 3;  k0 : 0 ≠ k ∧ … ∨ 0 = k ∧ …;  k1 : 1 ≠ k ∧ … ∨ 1 = k ∧ …
    --> k2 : 2 ≠ k ∧ … ∨ 2 = k ∧ …  ⊢ (long)
    interval_cases k <;> simp at k0 k1 k2 <;> grind
theorem W_le (x) : gpot nW Wv Wa WZ x ≤ bxp 0 + ∑ c ∈ range nB, cw c ^ 2 * ind c c x := by
  obtain ⟨-, -, r0, hW, out⟩ := B.2.2.2.1
  --> r0 : 0 ≤ bxp 3
  --> hW : ∀ j < nW, 0 < Wa j ∧ ∀ k < 3, (clo 0 k + bxp 3 ≤ if k = 2 then WZ j else 0) ∧ (if k = 2 then WZ j else 0) + bxp 3 ≤ chi (nB - 1) k
  --> out : ∑ j ∈ range nW, |Wv j| * rexp (-Wa j * bxp 3 ^ 2) ≤ bxp 0
  have nn : ∀ c ∈ range nB, 0 ≤ cw c ^ 2 * ind c c x := fun c _ => mul_nonneg (sq_nonneg _) (ind_nn _ _ _).1
  by_cases h : x ∈ box 0 (nB - 1)
  --> h : x ∈ box 0 (nB - 1)
  · obtain ⟨c, hc, k⟩ := exists_ne_zero_of_sum_ne_zero ((tiles B x).trans_ne (show _ ≠ (0 : ℝ) by simp [ind, h]))
    --> c : ℕ;  hc : c ∈ range nB;  k : ind c c x ≠ 0
    have k : x ∈ box c c := Set.mem_of_indicator_ne_zero k
    grw [← single_le_sum nn hc, ind, Set.indicator_of_mem k, Pi.one_apply, mul_one]
    --> ⊢ gpot nW Wv Wa WZ x ≤ bxp 0 + cw c ^ 2
    have a0 : sqlo (clo c 0) (chi c 0) ≤ _ ∧ _ ≤ sqhi (clo c 0) (chi c 0) := sq_bd (k 0).1 (k 0).2.le
    --> a0 : sqlo (clo c 0) (chi c 0) ≤ x.ofLp 0 ^ 2 ∧ x.ofLp 0 ^ 2 ≤ sqhi (clo c 0) (chi c 0)
    have a1 : sqlo (clo c 1) (chi c 1) ≤ _ ∧ _ ≤ sqhi (clo c 1) (chi c 1) := sq_bd (k 1).1 (k 1).2.le
    --> a1 : sqlo (clo c 1) (chi c 1) ≤ x.ofLp 1 ^ 2 ∧ x.ofLp 1 ^ 2 ≤ sqhi (clo c 1) (chi c 1)
    obtain ⟨i, hi, i1, i2⟩ := exists_mesh_cell (x := r2 x) (m := 6) (crr c) (by omega) (by simp [crr, part, r2]; /-> ⊢ sqlo (clo c 0) (chi c 0) + sqlo (clo c 1) (chi c 1) ≤ x.ofLp 0 ^ 2 + x.ofLp 1 ^ 2 ∧ x.ofLp 0 ^ 2 + x.ofLp 1 ^ 2 ≤ sqhi (clo c 0) (chi c 0) + sqhi (clo c 1) (chi c 1) -/ constructor <;> linarith)
    --> i : ℕ;  hi : i < 6;  i1 : crr c i ≤ r2 x;  i2 : r2 x ≤ crr c (i + 1)
    obtain ⟨j, hj, j1, j2⟩ := exists_mesh_cell (x := x 2) (m := 6) (czz c) (by omega) (by simp [czz, part]; /-> ⊢ clo c 2 ≤ x.ofLp 2 ∧ x.ofLp 2 ≤ chi c 2 -/ exact ⟨(k 2).1, (k 2).2.le⟩)
    --> j : ℕ;  hj : j < 6;  j1 : czz c j ≤ x.ofLp 2;  j2 : x.ofLp 2 ≤ czz c (j + 1)
    refine (suml fun l hl => ?_).trans (B.2.2.2.2.1 c (mem_range.1 hc) i hi j hj)
    --> l : ℕ;  hl : l < nW
    --> ⊢ Wv l * (fun k => ga (Wa k) (WZ k)) l x ≤ Wv l * rexp (-Wa l * if 0 ≤ Wv l then crr c i + sqlo (czz c j - WZ l) (czz c (j + 1) - WZ l) else crr c (i + 1) + sqhi (czz c j - WZ l) (czz c (j + 1) - WZ l))
    obtain ⟨z1, z2⟩ := sq_bd (sub_le_sub_right j1 (WZ l)) (sub_le_sub_right j2 (WZ l))
    --> z1 : sqlo (czz c j - WZ l) (czz c (j + 1) - WZ l) ≤ (x.ofLp 2 - WZ l) ^ 2
    --> z2 : (x.ofLp 2 - WZ l) ^ 2 ≤ sqhi (czz c j - WZ l) (czz c (j + 1) - WZ l)
    have := (hW l hl).1
    --> this : 0 < Wa l
    simp only [ga, nax, neg_mul]
    --> ⊢ Wv l * rexp (-(Wa l * (r2 x + (x.ofLp 2 - WZ l) ^ 2))) ≤ Wv l * rexp (-(Wa l * …))
    split_ifs with p
    --> p : 0 ≤ Wv l  ⊢ … ≤ Wv l * rexp (-(Wa l * (crr c i + …)))
    · gcongr
    --> p : ¬0 ≤ Wv l  ⊢ … ≤ Wv l * rexp (-(Wa l * (crr c (i + 1) + …)))
    · exact mul_le_mul_of_nonpos_left (by gcongr) (not_le.1 p).le
  --> h : x ∉ box 0 (nB - 1)
  · grw [← sum_nonneg nn, add_zero]
    --> ⊢ gpot nW Wv Wa WZ x ≤ bxp 0
    refine (suml fun l hl => ?_).trans out
    --> l : ℕ;  hl : l < nW  ⊢ Wv l * (fun k => ga (Wa k) (WZ k)) l x ≤ |Wv l| * rexp (-Wa l * bxp 3 ^ 2)
    obtain ⟨k, hk⟩ := not_forall.1 h
    --> k : Fin 3;  hk : x.ofLp k ∉ Set.Ico ((fun k => clo 0 ↑k) k) ((fun k => chi (nB - 1) ↑k) k)
    obtain ⟨p, q⟩ := hW l hl
    --> p : 0 < Wa l
    --> q : ∀ k < 3, (clo 0 k + bxp 3 ≤ if k = 2 then WZ l else 0) ∧ (if k = 2 then WZ l else 0) + bxp 3 ≤ chi (nB - 1) k
    have q := q k k.2
    --> q : (clo 0 ↑k + bxp 3 ≤ if ↑k = 2 then WZ l else 0) ∧ (if ↑k = 2 then WZ l else 0) + bxp 3 ≤ chi (nB - 1) ↑k
    rw [show (if (k : ℕ) = 2 then WZ l else 0) = ax (WZ l) k by fin_cases k <;> simp [ax]] at q
    --> q : clo 0 ↑k + bxp 3 ≤ (ax (WZ l)).ofLp k ∧ (ax (WZ l)).ofLp k + bxp 3 ≤ chi (nB - 1) ↑k
    have : bxp 3 ≤ ‖x - ax (WZ l)‖ := le_trans (by simp only [Set.mem_Ico] at hk; simp only [PiLp.sub_apply, norm_eq_abs]; grind) (PiLp.norm_apply_le _ k)
    simp only [ga, neg_mul]; gcongr; /-> ⊢ Wv l ≤ |Wv l| -/ exact le_abs_self _
theorem cvol_pos (hc : c < nB) : 0 < cvol c := by
  have this (k) (hk : k < 3) := sub_pos.2 (B.2.1 c hc k hk).1
  --> this : ∀ k < 3, 0 < chi c k - clo c k
  exact mul_pos (mul_pos (this 0 (by omega)) (this 1 (by omega))) (this 2 (by omega))
theorem poinc (hc : c < nB) (hv : Trial v) : cw c ^ 2 * ∫ x, ind c c x * v x ^ 2 ≤ bxp 1 / 2 * (∫ x, ind c c x * gradSq v x) + cw c ^ 2 / cvol c * ip (ind c c) v ^ 2 := by
  obtain ⟨F, hF⟩ := hv.exists_approximates
  --> F : ℕ → Space → ℝ;  hF : Approximates F v
  have w := (rapid_ind c c).weight
  --> w : Weight (ind c c)
  refine le_of_tendsto_of_tendsto' ((hF.value.sq.integral_mul w).const_mul _) (((hF.gradSq.integral_mul w).const_mul _).add (((hF.value.integral_mul w).pow 2).const_mul _)) fun n => ?_
  --> n : ℕ
  --> ⊢ cw c ^ 2 * ∫ (x : Space), ind c c x * F n x ^ 2 ≤ (bxp 1 / 2 * ∫ (x : Space), ind c c x * gradSq (F n) x) + cw c ^ 2 / cvol c * (∫ (x : Space), ind c c x * F n x) ^ 2
  have θ := B.2.2.2.1.1
  --> θ : 0 < bxp 1
  have l (k) (hk : k < 3) := sub_pos.2 (B.2.1 c hc k hk).1
  --> l : ∀ k < 3, 0 < chi c k - clo c k
  have := (expands_cosine_box (a := fun k => clo c k) (b := fun k => chi c k) (fun k => (B.2.1 c hc k k.2).1) (hF.test n)).le (E := 2 * cw c ^ 2 / bxp 1) {0} fun m hm => by
    --> m : Fin 3 → ℕ;  hm : m ∉ {0}  ⊢ 2 * cw c ^ 2 / bxp 1 ≤ ∑ k, (↑(m k) * π / (chi c ↑k - clo c ↑k)) ^ 2
    obtain ⟨k, hk⟩ := Function.ne_iff.1 (mt mem_singleton.2 hm)
    --> k : Fin 3;  hk : m k ≠ 0 k
    refine le_trans ?_ (single_le_sum (fun _ _ => sq_nonneg _) (mem_univ k))
    --> ⊢ 2 * cw c ^ 2 / bxp 1 ≤ (↑(m k) * π / (chi c ↑k - clo c ↑k)) ^ 2
    have := l k k.2
    --> this : 0 < chi c ↑k - clo c ↑k
    have m1 : (1 : ℝ) ≤ m k := mod_cast Nat.one_le_iff_ne_zero.2 hk
    grw [← m1, div_pow, div_le_div_iff₀ θ (by positivity)]; /-> ⊢ 2 * cw c ^ 2 * (chi c ↑k - clo c ↑k) ^ 2 ≤ (1 * π) ^ 2 * bxp 1 -/ linarith [(B.2.1 c hc k k.2).2]
  --> this : (2 * cw c ^ 2 / bxp 1 * ∫ (x : Space) in cuboid (fun k => clo c ↑k) fun k => chi c ↑k, F n x ^ 2) - ∑ m ∈ {0}, (2 * cw c ^ 2 / bxp 1 - ∑ k, (↑(m k) * π / (chi c ↑k - clo c ↑k)) ^ 2) * (∫ (x : Space) in cuboid (fun k => clo c ↑k) fun k => chi c ↑k, (∏ k, cosineMode (clo c ↑k) (chi c ↑k) (m k) (x.ofLp k)) * F n x) ^ 2 ≤ ∫ (x : Space) in cuboid (fun k => clo c ↑k) fun k => chi c ↑k, gradSq (F n) x
  have e (x : Space) : ∏ k : Fin 3, cosineMode (clo c k) (chi c k) 0 (x k) = 1 / √(cvol c) := by
    rw [cvol, sqrt_mul' _ (l 2 (by omega)).le, sqrt_mul' _ (l 1 (by omega)).le]; /-> ⊢ … = 1 / (√(chi c 0 - clo c 0) * √(chi c 1 - clo c 1) * √(chi c 2 - clo c 2)) -/ simp [cosineMode, Fin.prod_univ_three]
  have p := cvol_pos B hc
  --> p : 0 < cvol c
  simp only [sum_singleton, Pi.zero_apply, e, integral_const_mul, mul_pow, div_pow, sq_sqrt p.le, Nat.cast_zero, zero_pow two_ne_zero, zero_mul, zero_div, sum_const_zero, sub_zero] at this
  --> this : … - 2 * cw c ^ 2 / bxp 1 * (1 ^ 2 / cvol c * (∫ (a : Space) in …, F n a) ^ 2) ≤ …
  simp only [int_ind, box]
  --> ⊢ cw c ^ 2 * ∫ (x : Space) in cuboid (fun k => clo c ↑k) fun k => chi c ↑k, F n x ^ 2 ≤ (bxp 1 / 2 * ∫ (x : Space) in cuboid (fun k => clo c ↑k) fun k => chi c ↑k, gradSq (F n) x) + cw c ^ 2 / cvol c * (∫ (x : Space) in cuboid (fun k => clo c ↑k) fun k => chi c ↑k, F n x) ^ 2
  grw [← this]; apply le_of_eq; field_simp; /-> ⊢ (cw c ^ 2 * …) * cvol c = cw c ^ 2 * ((∫ (x : Space) in …, F n x ^ 2) * cvol c - (∫ (a : Space) in …, F n a) ^ 2 + (∫ (a : Space) in cuboid (fun k => clo c ↑k) fun k => chi c ↑k, F n a) ^ 2) -/ ring
theorem bxG_eq (P : Pw.Facts) {a b} (ha : a < nB) (hb : b < nB) : GB (nG 0) (Gc 0) (Gt 0) (ind a a) (ind b b) = bxG a b := by
  refine sumc fun j hj => ?_
  --> j : ℕ;  hj : j < nG 0
  --> ⊢ Gc 0 j * HG (Gt 0 j) (ind a a) (ind b b) = Gc 0 j * (ivG 0 (civ a 0) (civ b 0) j * ivG 0 (civ a 1) (civ b 1) j * ivG 1 (civ a 2) (civ b 2) j)
  congr 1
  --> ⊢ HG (Gt 0 j) (ind a a) (ind b b) = … * ivG 1 (civ a 2) (civ b 2) j
  have o {c} (hc : c < nB) (k) (hk : k < 3 := by omega) := (B.2.1 c hc k hk).1.le
  --> o : ∀ {c : ℕ}, c < nB → ∀ (k : ℕ), autoParam (k < 3) bxG_eq._auto_1_1 → clo c k ≤ chi c k
  rcases Nat.eq_zero_or_pos j with rfl | j0
  --> hj : 0 < nG 0
  --> ⊢ HG (Gt 0 0) (ind a a) (ind b b) = ivG 0 (civ a 0) (civ b 0) 0 * ivG 0 (civ a 1) (civ b 1) 0 * ivG 1 (civ a 2) (civ b 2) 0
  · rw [(P.2.1 0 (by omega)).2.2.1, HG_zero (rapid_ind _ _) (rapid_ind _ _)]
    --> ⊢ ip (ind a a) (ind b b) = …
    convert int_prod a fun k => (Set.Ico (clo b k) (chi b k)).indicator 1 using 1
    --> ⊢ ip (ind a a) (ind b b) = ∫ (x : Space), ind a a x * ((Set.Ico (clo b ↑0) (chi b ↑0)).indicator 1 (x.ofLp 0) * (Set.Ico (clo b ↑1) (chi b ↑1)).indicator 1 (x.ofLp 1) * (Set.Ico (clo b ↑2) (chi b ↑2)).indicator 1 (x.ofLp 2))
    · unfold ip; congr! 3 with x
      --> x : Space  ⊢ ind b b x = … * …
      simp only [ind, box, cuboid, Set.indicator, Set.mem_setOf, Fin.forall_fin_succ]; simp; /-> ⊢ (if (clo b 0 ≤ x.ofLp 0 ∧ x.ofLp 0 < chi b 0) ∧ (clo b 1 ≤ x.ofLp 1 ∧ x.ofLp 1 < chi b 1) ∧ clo b 2 ≤ x.ofLp 2 ∧ x.ofLp 2 < chi b 2 then 1 else 0) = if clo b 2 ≤ x.ofLp 2 ∧ x.ofLp 2 < chi b 2 then if clo b 1 ≤ x.ofLp 1 ∧ x.ofLp 1 < chi b 1 then if clo b 0 ≤ x.ofLp 0 ∧ x.ofLp 0 < chi b 0 then 1 else 0 else 0 else 0 -/ grind
    --> ⊢ … = ((∫ (t : ℝ) in Set.Ico (clo a 0) (chi a 0), (Set.Ico (clo b ↑0) (chi b ↑0)).indicator 1 t) * ∫ (t : ℝ) in Set.Ico (clo a 1) (chi a 1), (Set.Ico (clo b ↑1) (chi b ↑1)).indicator 1 t) * ∫ (t : ℝ) in Set.Ico (clo a 2) (chi a 2), (Set.Ico (clo b ↑2) (chi b ↑2)).indicator 1 t
    · have this (a b c d : ℝ) : ∫ t in Set.Ico a b, (Set.Ico c d).indicator (1 : ℝ → ℝ) t = max (min b d - max a c) 0 := by
        rw [setIntegral_indicator measurableSet_Ico, Set.Ico_inter_Ico]; /-> ⊢ ∫ (x : ℝ) in Set.Ico (max a c) (min b d), 1 x = max (min b d - max a c) 0 -/ simp
      simp only [this]; /-> ⊢ … = max (min (chi a 0) (chi b ↑0) - max (clo a 0) (clo b ↑0)) 0 * max (min (chi a 1) (chi b ↑1) - max (clo a 1) (clo b ↑1)) 0 * max (min (chi a 2) (chi b ↑2) - max (clo a 2) (clo b ↑2)) 0 -/ rfl
  --> j0 : j > 0
  have ht := (B.2.2.2.2.2.1.1 j hj).resolve_left j0.ne'
  --> ht : 0 < Gt 0 j
  simp only [ivG, PsiT, if_pos j0]
  generalize Gt 0 j = t at *
  --> t : ℝ;  ht : 0 < t  ⊢ (long)
  have d := d_anti (a := 1 / t) (by positivity) 0
  --> d : ∀ (x : ℝ), HasDerivAt (anti 0 (1 / t)) (x ^ 0 * rexp (-(1 / t) * x ^ 2)) x  ⊢ (long)
  let G (l h x : ℝ) := anti 0 (1 / t) (x - l) / √(π * t) - anti 0 (1 / t) (x - h) / √(π * t)
  have i1 {l h : ℝ} (o : l ≤ h) (x) : ∫ y in Set.Ico l h, exp (-(1 / t) * (x - y) ^ 2) / √(π * t) = G l h x := by
    rw [ftc (F := fun y => -(anti 0 (1 / t) (x - y) / √(π * t))) (fun y => (((d _).comp_const_sub x y).div_const _).fun_neg.congr_deriv (by ring)) (by fun_prop) o]; simp only [G]; /-> ⊢ -(anti 0 (1 / t) (x - h) / √(π * t)) - -(anti 0 (1 / t) (x - l) / √(π * t)) = anti 0 (1 / t) (x - l) / √(π * t) - anti 0 (1 / t) (x - h) / √(π * t) -/ ring
  have i2 {l h : ℝ} (o : l ≤ h) (c e) : ∫ x in Set.Ico l h, G c e x = _ :=
    ftc (fun x => ((d_Psi ht _).comp_sub_const x c).fun_sub ((d_Psi ht _).comp_sub_const x e))
      (by have : Continuous (anti 0 (1 / t)) := continuous_iff_continuousAt.2 fun x => (d x).continuousAt; fun_prop) o
  --> i2 : ∀ {l h : ℝ}, l ≤ h → ∀ (c e : ℝ), ∫ (x : ℝ) in Set.Ico l h, G c e x = Psi t (h - c) - Psi t (h - e) - (Psi t (l - c) - Psi t (l - e))
  --> ⊢ (long)
  have e (x : Space) : Gop t (ind b b) x = G (clo b 0) (chi b 0) (x 0) * G (clo b 1) (chi b 1) (x 1) * G (clo b 2) (chi b 2) (x 2) := by
    rw [← i1 (o hb 0 (by omega)), ← i1 (o hb 1 (by omega)), ← i1 (o hb 2 (by omega)), Gop, if_neg ht.ne']
    --> ⊢ ∫ (y : Space), hk t (x - y) * ind b b y = ((∫ (y : ℝ) in Set.Ico (clo b 0) (chi b 0), rexp (-(1 / t) * (x.ofLp 0 - y) ^ 2) / √(π * t)) * ∫ (y : ℝ) in Set.Ico (clo b 1) (chi b 1), rexp (-(1 / t) * (x.ofLp 1 - y) ^ 2) / √(π * t)) * ∫ (y : ℝ) in Set.Ico (clo b 2) (chi b 2), rexp (-(1 / t) * (x.ofLp 2 - y) ^ 2) / √(π * t)
    refine Eq.trans ?_ (int_prod b fun k y => exp (-(1 / t) * (x k - y) ^ 2) / √(π * t))
    --> ⊢ … = ∫ (x_1 : Space), ind b b x_1 * (rexp (-(1 / t) * (x.ofLp 0 - x_1.ofLp 0) ^ 2) / √(π * t) * (rexp (-(1 / t) * (x.ofLp 1 - x_1.ofLp 1) ^ 2) / √(π * t)) * (rexp (-(1 / t) * (x.ofLp 2 - x_1.ofLp 2) ^ 2) / √(π * t)))
    congr 1; ext y; simp only [hk, nsq, mul_add, exp_add, PiLp.sub_apply, one_div]; /-> y : Space  ⊢ rexp (-t⁻¹ * (x.ofLp 0 - y.ofLp 0) ^ 2) * rexp (-t⁻¹ * (x.ofLp 1 - y.ofLp 1) ^ 2) * rexp (-t⁻¹ * (x.ofLp 2 - y.ofLp 2) ^ 2) / √(π * t) ^ 3 * ind b b y = ind b b y * (rexp (-t⁻¹ * (x.ofLp 0 - y.ofLp 0) ^ 2) / √(π * t) * (rexp (-t⁻¹ * (x.ofLp 1 - y.ofLp 1) ^ 2) / √(π * t)) * (rexp (-t⁻¹ * (x.ofLp 2 - y.ofLp 2) ^ 2) / √(π * t))) -/ ring
  rw [← ip_Gop ht.le (rapid_ind _ _) (rapid_ind _ _), ip]; simp only [e]
  refine (int_prod a fun k => G (clo b k) (chi b k)).trans ?_
  rw [i2 (o ha 0 (by omega)), i2 (o ha 1 (by omega)), i2 (o ha 2 (by omega))]; rfl
variable (H : Ch.Facts)
include H
theorem bxg_eq {b p} (hb : b < nB) (hc : c < nC) (hp : p < n0 (mc c)) : ip (ch c (gb (mc c) p)) (ind b b) = bxg b c p := by
  have ha := ba_pos0 H (mc_lt hc) hp
  --> ha : 0 < ba (mc c) p
  have hc (j) (z : ℂ) : hco j z.re z.im = (z * I ^ j).re := by
    induction j generalizing z with
    --> ⊢ hco 0 z.re z.im = (z * I ^ 0).re
    | zero => rw [hco]; /-> ⊢ (if 0 = 0 then z.re else hco (0 - 1) (-z.im) z.re) = (z * I ^ 0).re -/ simp
    --> ih : ∀ (z : ℂ), hco j z.re z.im = (z * I ^ j).re  ⊢ hco (j + 1) z.re z.im = (z * I ^ (j + 1)).re
    | succ j ih => rw [hco, pow_succ', ← mul_assoc, ← ih]; /-> ⊢ (if j + 1 = 0 then z.re else hco (j + 1 - 1) (-z.im) z.re) = hco j (z * I).re (z * I).im -/ simp
  have hz (j) : hcc c j = (mc c).choose j * (zc c * I ^ j).re := by rw [← hc, hcc, zc]; /-> ⊢ ↑((mc c).choose j) * hco j 1 (if c = 0 then 0 else if c % 2 = 1 then 1 else -1) = ↑((mc c).choose j) * hco j (if c = 0 then 1 else if c % 2 = 1 then 1 + I else 1 - I).re (if c = 0 then 1 else if c % 2 = 1 then 1 + I else 1 - I).im -/ split_ifs <;> simp
  let F (j : ℕ) (k : Fin 3) (x : ℝ) := (x - ![0, 0, bZ (mc c) p] k) ^ (![mc c - j, j, 0] k) * exp (-ba (mc c) p * (x - ![0, 0, bZ (mc c) p] k) ^ 2)
  have eF (j) (x : Space) : F j 0 (x 0) * F j 1 (x 1) * F j 2 (x 2) = x 0 ^ (mc c - j) * x 1 ^ j * gb (mc c) p x := by
    simp only [gb, ga, nax, r2, mul_add, exp_add]; simp [F]; /-> ⊢ x.ofLp 0 ^ (mc c - j) * rexp (-(ba (mc c) p * x.ofLp 0 ^ 2)) * (x.ofLp 1 ^ j * rexp (-(ba (mc c) p * x.ofLp 1 ^ 2))) * rexp (-(ba (mc c) p * (x.ofLp 2 - bZ (mc c) p) ^ 2)) = … * (rexp (-(ba (mc c) p * x.ofLp 0 ^ 2)) * rexp (-(ba (mc c) p * x.ofLp 1 ^ 2)) * rexp (-(ba (mc c) p * (x.ofLp 2 - bZ (mc c) p) ^ 2))) -/ ring
  have R (j) : Rep (fun x => ind b b x * (F j 0 (x 0) * F j 1 (x 1) * F j 2 (x 2))) _ :=
    ⟨by simp only [eF]; exact ((rapid_ind b b).mul_slow (ttm (by fun_prop) (rad_ga ha _).tr).slow).integrable, int_prod b (F j)⟩
  --> R : ∀ (j : ℕ), Rep (fun x => ind b b x * (F j 0 (x.ofLp 0) * F j 1 (x.ofLp 1) * F j 2 (x.ofLp 2))) (((∫ (t : ℝ) in Set.Ico (clo b 0) (chi b 0), F j 0 t) * ∫ (t : ℝ) in Set.Ico (clo b 1) (chi b 1), F j 1 t) * ∫ (t : ℝ) in Set.Ico (clo b 2) (chi b 2), F j 2 t)
  rw [ip, (Rep.sumr (n := mc c + 1) fun j _ => (R j).mul (hcc c j)).val fun x => ?_]
  --> ⊢ ∑ i ∈ range (mc c + 1), hcc c i * (((∫ (t : ℝ) in Set.Ico (clo b 0) (chi b 0), F i 0 t) * ∫ (t : ℝ) in Set.Ico (clo b 1) (chi b 1), F i 1 t) * ∫ (t : ℝ) in Set.Ico (clo b 2) (chi b 2), F i 2 t) = bxg b c p
  · have i (k) (hk : k < 3) (j l) : ∫ t in Set.Ico (clo b k) (chi b k), F j l t = _ := ftc (fun x => (d_anti ha _ _).comp_sub_const x _) (by fun_prop) (B.2.1 b hb k hk).1.le
    --> i : ∀ k < 3, ∀ (j : ℕ) (l : Fin 3), ∫ (t : ℝ) in Set.Ico (clo b k) (chi b k), F j l t = anti (![mc c - j, j, 0] l) (ba (mc c) p) (chi b k - ![0, 0, bZ (mc c) p] l) - anti (![mc c - j, j, 0] l) (ba (mc c) p) (clo b k - ![0, 0, bZ (mc c) p] l)
    simp only [i 0 (by omega), i 1 (by omega), i 2 (by omega)]; rfl
  --> x : Space
  --> ⊢ ch c (gb (mc c) p) x * ind b b x = ∑ i ∈ range (mc c + 1), hcc c i * (ind b b x * (F i 0 (x.ofLp 0) * F i 1 (x.ofLp 1) * F i 2 (x.ofLp 2)))
  · simp only [eF, hz, ch, Fm, ze]
    --> ⊢ (zc c * (↑(x.ofLp 0) + ↑(x.ofLp 1) * I) ^ mc c).re * gb (mc c) p x * ind b b x = ∑ x_1 ∈ range (mc c + 1), ↑((mc c).choose x_1) * (zc c * I ^ x_1).re * (ind b b x * (x.ofLp 0 ^ (mc c - x_1) * x.ofLp 1 ^ x_1 * gb (mc c) p x))
    rw [add_comm (x 0 : ℂ), add_pow, mul_sum, Complex.re_sum, sum_mul, sum_mul]; refine sumc fun j _ => ?_
    --> j : ℕ;  x✝ : j < mc c + 1
    --> ⊢ (zc c * ((↑(x.ofLp 1) * I) ^ j * ↑(x.ofLp 0) ^ (mc c - j) * ↑((mc c).choose j))).re * gb (mc c) p x * ind b b x = ↑((mc c).choose j) * (zc c * I ^ j).re * (ind b b x * (x.ofLp 0 ^ (mc c - j) * x.ofLp 1 ^ j * gb (mc c) p x))
    rw [show zc c * ((x 1 * I) ^ j * (x 0 : ℂ) ^ (mc c - j) * ((mc c).choose j)) = zc c * I ^ j * (x 1 ^ j * x 0 ^ (mc c - j) * (mc c).choose j : ℝ) by push_cast; ring, Complex.re_mul_ofReal]; /-> ⊢ (zc c * I ^ j).re * (x.ofLp 1 ^ j * x.ofLp 0 ^ (mc c - j) * ↑((mc c).choose j)) * gb (mc c) p x * ind b b x = … -/ ring
omit B in
theorem Pm_eq (hm : m < nM) : ∀ k < n0 m, ∀ l < n0 m, Bh (Pf kap) m (bb m k) (bb m l) = Pm m k l :=
  tab H ((mP kap).h m) hm (n0_le H hm) (Pm0 m) (Pm1 m) (Pm m) fun i hi l hl h => by
    --> ⊢ Bh (Pf kap) m (gb m i) (gb m l) = Pm0 m i l
    rw [Pm0, if_pos h, ← ip_ga (ba_pos0 H hm hi) (ba_pos0 H hm hl), ← T_ga (ba_pos0 H hm hi) (ba_pos0 H hm hl)]; simp only [Bh, Pf, gb]; ring
theorem count (P : Pw.Facts) (hv : Trial v) (perp : ∀ x, Pf kap (syn n0 x) v = 0) :
    pf (gpot nW Wv Wa WZ) v v ≤ bxp 0 * ip v v + bxp 1 * Tf v v + bxp 2 * Pf kap v v := by
  obtain ⟨θ1, θ, -, hW, -⟩ := B.2.2.2.1
  --> θ1 : 0 < bxp 1;  θ : 0 < bxp 2
  --> hW : ∀ j < nW, 0 < Wa j ∧ ∀ k < 3, (clo 0 k + bxp 3 ≤ if k = 2 then WZ j else 0) ∧ (if k = 2 then WZ j else 0) + bxp 3 ≤ chi (nB - 1) k
  have rv := hv.rapid
  --> rv : Rapid v
  let E := ∑ c ∈ range nB, cw c ^ 2 / cvol c * ip (ind c c) v ^ 2
  have s1 : pf (gpot nW Wv Wa WZ) v v ≤ bxp 0 * ip v v + bxp 1 * Tf v v + E := by
    have a := (rpf (rad_gpot (fun k hk => (hW k hk).1) Wv WZ).ra.weight rv rv).le (((rip rv rv).mul (bxp 0)).add (Rep.sumr (n := nB) fun c _ =>
      (Rep.of (F := fun x => ind c c x * v x ^ 2) ((rapid_ind c c).mul_slow (by fun_prop)).integrable).mul (cw c ^ 2))) fun x => by
        --> x : Space
        --> ⊢ gpot nW Wv Wa WZ x * (v x * v x) ≤ bxp 0 * (v x * v x) + ∑ i ∈ range nB, cw i ^ 2 * (ind i i x * v x ^ 2)
        simp only [← mul_assoc (cw _ ^ 2), ← sum_mul]; /-> ⊢ gpot nW Wv Wa WZ x * (v x * v x) ≤ bxp 0 * (v x * v x) + (∑ i ∈ range nB, cw i ^ 2 * ind i i x) * v x ^ 2 -/ nlinarith [mul_le_mul_of_nonneg_right (W_le B x) (sq_nonneg (v x))]
    --> a : pf (gpot nW Wv Wa WZ) v v ≤ bxp 0 * ip v v + ∑ i ∈ range nB, cw i ^ 2 * ∫ (x : Space), ind i i x * v x ^ 2
    have G : Rapid (gradSq v) := by fun_prop
    have b := (Rep.sumr (n := nB) fun c _ => Rep.of ((rapid_ind c c).mul_slow G.slow).integrable).le (Rep.of G.integrable) fun x => by
      --> x : Space  ⊢ ∑ i ∈ range nB, ind i i x * gradSq v x ≤ gradSq v x
      rw [← sum_mul, tiles B]; /-> ⊢ ind 0 (nB - 1) x * gradSq v x ≤ gradSq v x -/ exact mul_le_of_le_one_left (by unfold gradSq; positivity) (ind_nn _ _ _).2
    --> b : ∑ i ∈ range nB, ∫ (x : Space), ind i i x * gradSq v x ≤ ∫ (x : Space), gradSq v x
    grw [a, suml fun c hc => poinc B hc hv, sum_add_distrib, ← mul_sum, b, Tf_self]; simp only [E]; /-> ⊢ bxp 0 * ip v v + ((bxp 1 / 2 * ∫ (x : Space), gradSq v x) + ∑ x ∈ range nB, cw x ^ 2 / cvol x * ip (ind x x) v ^ 2) ≤ bxp 0 * ip v v + bxp 1 * ((∫ (x : Space), gradSq v x) / 2) + ∑ c ∈ range nB, cw c ^ 2 / cvol c * ip (ind c c) v ^ 2 -/ linarith
  let x (c) := cw c * ip (ind c c) v / cvol c
  let s := lc nB (fun c => x c * cw c) fun c => ind c c
  have ri : ∀ c < nB, Rapid (ind c c) := fun _ _ => rapid_ind _ _
  have rs : Rapid s := bip.dlc ri _
  have e1 : ip s v = E := (bip.lcl ri rv _).trans (sumc fun c _ => by simp only [x]; /-> c : ℕ;  x✝ : c < nB  ⊢ cw c * ip (ind c c) v / cvol c * cw c * ip (ind c c) v = cw c ^ 2 / cvol c * ip (ind c c) v ^ 2 -/ ring)
  let β (c j) := ∑ b ∈ range nB, bxu b c j * (x b * cw b)
  let U (m j) := lc (n0 m) (cU m j) (bb m)
  have rU (c) (hc : c < nC) : ∀ j < nU (mc c), Rad (U (mc c) j) := fun _ _ => rad_lc (rad_bb0 H (mc_lt hc)) _
  have rr (c) (hc : c < nC) := rad_lc (rU c hc) (β c)
  --> rr : ∀ c < nC, Rad (lc (nU (mc c)) (β c) (U (mc c)))
  let u := Asm fun c => lc (nU (mc c)) (β c) (U (mc c))
  have tu : Trial u := trial_Asm rr
  let N := ∑ c ∈ range nC, ∑ j ∈ range (nU (mc c)), β c j * β c j
  have e2 : ip u s = N := (bip.suml (rng fun c hc => ((rr c hc).ch c).rapid) rs).trans (sumc fun c hc => by
    --> c : ℕ;  hc : c < nC
    --> ⊢ ip (ch c (lc (nU (mc c)) (β c) (U (mc c)))) s = ∑ j ∈ range (nU (mc c)), β c j * β c j
    rw [ch_lc, bip.lcl (fun j hj => ((rU c hc j hj).ch c).rapid) rs]
    --> ⊢ ∑ i ∈ range (nU (mc c)), β c i * ip (ch c (U (mc c) i)) s = ∑ j ∈ range (nU (mc c)), β c j * β c j
    refine sumc fun j hj => ?_
    --> j : ℕ;  hj : j < nU (mc c)  ⊢ β c j * ip (ch c (U (mc c) j)) s = β c j * β c j
    rw [bip.lcr ri ((rU c hc j hj).ch c).rapid]; congr 1; refine sumc fun b hb => ?_
    --> b : ℕ;  hb : b < nB  ⊢ ip (ch c (U (mc c) j)) (ind b b) * (x b * cw b) = bxu b c j * (x b * cw b)
    simp only [U]; rw [lc_bb, ch_lc, bip.lcl (fun p hp => ((rad_gb0 H (mc_lt hc) p hp).ch c).rapid) (ri b hb)]; congr 1
    --> ⊢ ∑ i ∈ range (n0 (mc c)), (∑ k ∈ range (n0 (mc c)), if i ≤ k then cU (mc c) j k * bC (mc c) k i else 0) * ip (ch c (gb (mc c) i)) (ind b b) = bxu b c j
    exact sumc fun p hp => by rw [bxg_eq B H hb hc hp]; /-> p : ℕ;  hp : p < n0 (mc c)  ⊢ (∑ k ∈ range (n0 (mc c)), if p ≤ k then cU (mc c) j k * bC (mc c) k p else 0) * bxg b c p = cUr (mc c) j p * bxg b c p -/ rfl)
  have e3 : Pf kap u u ≤ N := ((mP kap).AA rr rr).trans_le (suml fun c hc => by
    --> c : ℕ;  hc : c < nC
    --> ⊢ Bh (Pf kap) (mc c) (lc (nU (mc c)) (β c) (U (mc c))) (lc (nU (mc c)) (β c) (U (mc c))) ≤ ∑ j ∈ range (nU (mc c)), β c j * β c j
    have r := rad_bb0 H (mc_lt hc)
    --> r : ∀ k < n0 (mc c), Rad (bb (mc c) k)
    rw [((mP kap).h _).lcd (rU c hc) (rU c hc) fun i _ j _ => ((mP kap).h _).lc2 r r (Pm_eq H (mc_lt hc)) _ _, ← quad_dot]
    --> ⊢ quad (nU (mc c)) (fun i j => ∑ i_1 ∈ range (n0 (mc c)), cU (mc c) i i_1 * ∑ j_1 ∈ range (n0 (mc c)), Pm (mc c) i_1 j_1 * cU (mc c) j j_1) (β c) ≤ …
    exact (quad_le (B.2.2.2.2.2.1.2 _ (mc_lt hc)) (β c)).trans_eq (by simp [quad_diagonal, sq]))
  have e4 : Pf kap u v = 0 := by
    rw [← perp fun c k => ∑ j ∈ range (nU (mc c)), β c j * cU (mc c) j k]; congr 1; simp only [u, syn]; congr 1; ext c y
    --> c : ℕ;  y : Space
    --> ⊢ lc (nU (mc c)) (β c) (U (mc c)) y = lc (n0 (mc c)) (fun k => ∑ j ∈ range (nU (mc c)), β c j * cU (mc c) j k) (bb (mc c)) y
    simp only [lc, U, mul_sum, sum_mul, mul_assoc]; /-> ⊢ ∑ x ∈ range (nU (mc c)), ∑ i ∈ range (n0 (mc c)), β c x * (cU (mc c) x i * bb (mc c) i y) = ∑ x ∈ range (n0 (mc c)), ∑ x_1 ∈ range (nU (mc c)), β c x_1 * (cU (mc c) x_1 x * bb (mc c) x y) -/ exact sum_comm
  have IG := invG P 0 (by omega)
  --> IG : Inv kap (nG 0) (Gc 0) (Gt 0)
  have e5 : GB (nG 0) (Gc 0) (Gt 0) s s - N ≤ bxp 2 * E := by
    have := quad_le B.2.2.2.2.2.2.1 x
    --> this : quad nB (fun i j => if j < i then 2 * (cw i * bxM i j * cw j) else if i = j then cw i * bxM i j * cw j else 0) x ≤ quad nB (fun i j => if i = j then bxp 2 * cvol i else 0) x
    rw [quad_tri nB (M := fun a b => cw a * bxM a b * cw b) fun a ha b hb => by
      --> a : ℕ;  ha : a < nB;  b : ℕ;  hb : b < nB  ⊢ cw a * bxM a b * cw b = cw b * bxM b a * cw a
      simp only [bxM, ← bxG_eq B P ha hb, ← bxG_eq B P hb ha, (bGB IG.t0).symm (ind a a), mul_comm (bxu a _ _)]; ring, quad_diagonal] at this
    --> this : quad nB (fun a b => cw a * bxM a b * cw b) x ≤ ∑ i ∈ range nB, bxp 2 * cvol i * x i ^ 2
    convert this using 1
    --> ⊢ GB (nG 0) (Gc 0) (Gt 0) s s - N = quad nB (fun a b => cw a * bxM a b * cw b) x
    · trans quad nB bxM fun c => x c * cw c
      --> ⊢ GB (nG 0) (Gc 0) (Gt 0) s s - N = quad nB bxM fun c => x c * cw c
      · unfold bxM
        --> ⊢ GB (nG 0) (Gc 0) (Gt 0) s s - N = quad nB (fun a b => bxG a b - ∑ c ∈ range nC, ∑ j ∈ range (nU (mc c)), bxu a c j * bxu b c j) fun c => x c * cw c
        rw [quad_sub, (bGB IG.t0).lcd ri ri fun a ha b hb => bxG_eq B P ha hb, ← quad_dot, quad_sum]; simp only [quad_mm]; /-> ⊢ (quad nB bxG fun c => x c * cw c) - N = (quad nB bxG fun c => x c * cw c) - ∑ x_1 ∈ range nC, dot (nU (mc x_1)) (mv nB (fun k i => bxu i x_1 k) fun c => x c * cw c) (mv nB (fun k i => bxu i x_1 k) fun c => x c * cw c) -/ rfl
      --> ⊢ (quad nB bxM fun c => x c * cw c) = quad nB (fun a b => cw a * bxM a b * cw b) x
      · unfold quad; congr! 2; /-> x✝¹ : ℕ;  a✝¹ : x✝¹ ∈ range nB;  x✝ : ℕ;  a✝ : x✝ ∈ range nB  ⊢ (fun c => x c * cw c) x✝¹ * bxM x✝¹ x✝ * (fun c => x c * cw c) x✝ = x x✝¹ * (fun a b => cw a * bxM a b * cw b) x✝¹ x✝ * x x✝ -/ ring
    --> ⊢ bxp 2 * E = ∑ i ∈ range nB, bxp 2 * cvol i * x i ^ 2
    · rw [mul_sum]; /-> ⊢ ∑ i ∈ range nB, bxp 2 * (cw i ^ 2 / cvol i * ip (ind i i) v ^ 2) = ∑ i ∈ range nB, bxp 2 * cvol i * x i ^ 2 -/ exact sumc fun c hc => by have := cvol_pos B hc; simp only [x]; /-> c : ℕ;  hc : c < nB;  this : 0 < cvol c  ⊢ bxp 2 * (cw c ^ 2 / cvol c * ip (ind c c) v ^ 2) = bxp 2 * cvol c * (cw c * ip (ind c c) v / cvol c) ^ 2 -/ field_simp
  have d := IG.dual rs (bT.cl (1 / bxp 2) u v tu hv) θ
  --> d : (2 * ip s fun x => 1 / bxp 2 * u x + v x) ≤ 1 / bxp 2 * GB (nG 0) (Gc 0) (Gt 0) s s + bxp 2 * Pf kap (fun x => 1 / bxp 2 * u x + v x) fun x => 1 / bxp 2 * u x + v x
  rw [(bP kap).sq tu hv, bip.symm, bip.lin _ _ _ _ tu.rapid rv rs, bip.symm v s, e1, e2, e4] at d
  --> d : 2 * (1 / bxp 2 * N + E) ≤ … + bxp 2 * ((1 / bxp 2) ^ 2 * Pf kap u u + 2 * (1 / bxp 2) * 0 + Pf kap v v)
  have : bxp 2 * E ≤ bxp 2 * (bxp 2 * Pf kap v v) := by field_simp at d; /-> d : 2 * (N + bxp 2 * E) ≤ GB (nG 0) (Gc 0) (Gt 0) s s + (Pf kap u u + 2 * bxp 2 * 0 + bxp 2 ^ 2 * Pf kap v v) -/ linarith
  linarith [le_of_mul_le_mul_left this θ]
end HF
end
end

-- Module Sc0
section
noncomputable section
namespace HF
open QM Real Finset Numerics
variable {f g u v : Fn} {m n c : ℕ} {a b t h Z : ℝ}
theorem ga_zero (Z x) : ga 0 Z x = 1 := by simp [ga]
theorem SW_zero (Z t f g) : SW Z 0 0 t f g = HG t f g := by simp [SW, ga_zero]
theorem SW_swap (Z a b t v) : SW Z a b t v v = SW Z b a t v v := HG_symm _ _ _
theorem env_le (hb : 0 ≤ b) (Z) (hv : Rapid v) : ip (fun x => ga b Z x * v x) (fun x => ga b Z x * v x) ≤ ip v v :=
  (rip (rga hb Z hv) (rga hb Z hv)).le (rip hv hv) fun x => by
    --> ⊢ ga b Z x * v x * (ga b Z x * v x) ≤ v x * v x
    have : ga b Z x ^ 2 ≤ 1 := pow_le_one₀ (exp_nonneg _) (exp_le1 hb _)
    nlinarith [mul_le_mul_of_nonneg_right this (sq_nonneg (v x))]
theorem Adm.env {W q Φ} (A : Adm W q Φ) (hb : 0 ≤ b) (Z) : Adm W (fun f g => q (fun x => ga b Z x * f x) fun x => ga b Z x * g x) fun v => Φ fun x => ga b Z x * v x := by
  obtain ⟨C, c, hC⟩ := A.bd
  --> C : ℝ;  c : 0 ≤ C;  hC : ∀ (v : Space → ℝ), Rapid v → |q v v| ≤ C * ip v v
  refine ⟨mkBil (fun _ _ => A.bil.symm _ _) fun t f g h hf hg hh => ?_, ⟨C, c, fun v hv => (hC _ (rga hb Z hv)).trans (by gcongr; exact env_le hb Z hv)⟩, fun F v hv => ?_⟩
  --> t : ℝ;  f g h : Space → ℝ;  hf : Rapid f;  hg : Rapid g;  hh : Rapid h
  --> ⊢ (q (fun x => ga b Z x * (fun x => t * f x + g x) x) fun x => ga b Z x * h x) = (t * q (fun x => ga b Z x * f x) fun x => ga b Z x * h x) + q (fun x => ga b Z x * g x) fun x => ga b Z x * h x
  · rw [← A.bil.lin t _ _ _ (rga hb Z hf) (rga hb Z hg) (rga hb Z hh)]; congr 1; ext; /-> x✝ : Space  ⊢ ga b Z x✝ * (fun x => t * f x + g x) x✝ = t * (ga b Z x✝ * f x✝) + ga b Z x✝ * g x✝ -/ ring
  --> F : Fam W;  v : Space → ℝ;  hv : Rapid v
  --> ⊢ Filter.Tendsto (fun N => ∑ i ∈ F.s N, F.w i * q (fun x => ga b Z x * (fun x => F.g i x * v x) x) fun x => ga b Z x * (fun x => F.g i x * v x) x) Filter.atTop (nhds (Φ fun x => ga b Z x * v x))
  · simpa only [mul_left_comm (ga b Z _)] using A.lim F _ (rga hb Z hv)
theorem SW_comp (hh : 0 < h) (ht : 0 < t) (hb : 0 ≤ b) (hu : Rapid u) (hv : Rapid v) (Z) :
    SW Z b b t (Gop h u) v = SW Z (b * t / (h + t + b * h * t)) (b + b * h / (h + t + b * h * t)) (h + t + b * h * t) u v := by
  have hD : 0 < h + t + b * h * t := by positivity
  have rv := rga hb Z hv
  --> rv : Rapid fun x => ga b Z x * v x
  have r1 := rga hb Z (rapid_Gop ht.le rv)
  --> r1 : Rapid fun x => ga b Z x * Gop t (fun x => ga b Z x * v x) x
  have mo (b) (f g : Fn) : ip (fun x => ga b Z x * f x) g = ip f fun x => ga b Z x * g x := by unfold ip; congr! 2; /-> x✝ : Space  ⊢ (fun x => ga b Z x * f x) x✝ * g x✝ = f x✝ * (fun x => ga b Z x * g x) x✝ -/ ring
  rw [SW, ← ip_Gop ht.le (rga hb Z (rapid_Gop hh.le hu)) rv, mo, bip.symm, ip_Gop hh.le r1 hu, HG_symm, ← ip_Gop hh.le hu r1,
    SW, ← ip_Gop hD.le (rga (by positivity) Z hu) (rga (by positivity) Z hv), mo]
  --> ⊢ ip u (Gop h fun x => ga b Z x * Gop t (fun x => ga b Z x * v x) x) = ip u fun x => ga (b * t / (h + t + b * h * t)) Z x * Gop (h + t + b * h * t) (fun x => ga (b + b * h / (h + t + b * h * t)) Z x * v x) x
  congr 1; ext x
  --> x : Space  ⊢ Gop h (fun x => …) x = …
  have r2 := rga hb Z (hk_rapid hh x)
  --> r2 : Rapid fun x_1 => ga b Z x_1 * hk h (x - x_1)
  rw [show Gop h (fun x => ga b Z x * Gop t (fun x => ga b Z x * v x) x) x = ip (fun y => hk h (x - y)) (fun x => ga b Z x * Gop t (fun x => ga b Z x * v x) x) from congrFun (if_neg hh.ne') x,
    ← mo, ip_Gop ht.le r2 rv, HG_symm, ← ip_Gop ht.le rv r2]
  --> ⊢ ip (fun x => ga b Z x * v x) (Gop t fun x_1 => ga b Z x_1 * hk h (x - x_1)) = …
  simp only [Gop, if_neg ht.ne', if_neg hD.ne', ip]
  --> ⊢ ∫ (x_1 : Space), ga b Z x_1 * v x_1 * ∫ (y : Space), hk t (x_1 - y) * (ga b Z y * hk h (x - y)) = … * ∫ (y : Space), hk (h + t + b * h * t) (x - y) * (ga (b + b * h / (h + t + b * h * t)) Z y * v y)
  rw [← integral_const_mul]; congr 1; ext y
  --> y : Space
  --> ⊢ ga b Z y * v y * ∫ (y_1 : Space), hk t (y - y_1) * (ga b Z y_1 * hk h (x - y_1)) = … * (hk (h + t + b * h * t) (x - y) * …)
  set D := h + t + b * h * t with eD
  --> ⊢ … = ga (b * t / D) Z x * (hk D (x - y) * (ga (b + b * h / D) Z y * v y))
  let P : Space := D⁻¹ • (t • x + h • y + (b * h * t) • ax Z)
  have e (z) : ga b Z y * (hk t (y - z) * (ga b Z z * hk h (x - z))) = exp (-(D / (h * t)) * ‖z - P‖ ^ 2) * (ga (b * t / D) Z x * ga (b + b * h / D) Z y * exp (-D⁻¹ * ‖x - y‖ ^ 2) / (√(π * t) ^ 3 * √(π * h) ^ 3)) := by
    simp only [hk, ga, ← mul_div_assoc, div_mul_eq_mul_div, div_div, ← exp_add]; congr 2
    --> ⊢ -b * ‖y - ax Z‖ ^ 2 + (-t⁻¹ * ‖y - z‖ ^ 2 + (-b * ‖z - ax Z‖ ^ 2 + -h⁻¹ * ‖x - z‖ ^ 2)) = -(D / (h * t)) * ‖z - P‖ ^ 2 + (-(b * t / D) * ‖x - ax Z‖ ^ 2 + -(b + b * h / D) * ‖y - ax Z‖ ^ 2 + -D⁻¹ * ‖x - y‖ ^ 2)
    simp only [nsq, P, PiLp.sub_apply, PiLp.add_apply, PiLp.smul_apply, smul_eq_mul]; field_simp; rw [eD]; ring
  rw [mul_right_comm, ← integral_const_mul]; simp only [e]
  --> ⊢ (∫ (a : Space), rexp (-(D / (h * t)) * ‖a - P‖ ^ 2) * (ga (b * t / D) Z x * ga (b + b * h / D) Z y * rexp (-D⁻¹ * ‖x - y‖ ^ 2) / (√(π * t) ^ 3 * √(π * h) ^ 3))) * v y = …
  rw [integral_mul_const, integral_sub_right_eq_self (fun z : Space => exp (-(D / (h * t)) * ‖z‖ ^ 2)), gauss_int (by positivity), hk]
  --> ⊢ √(π / (D / (h * t))) ^ 3 * … * v y = ga (b * t / D) Z x * (rexp (-D⁻¹ * ‖x - y‖ ^ 2) / √(π * D) ^ 3 * (ga (b + b * h / D) Z y * v y))
  simp only [sqrt_mul pi_pos.le, sqrt_div pi_pos.le, sqrt_div hD.le, sqrt_mul hh.le]; /-> ⊢ (√π / (√D / (√h * √t))) ^ 3 * (… / ((√π * √t) ^ 3 * (√π * √h) ^ 3)) * v y = ga (b * t / D) Z x * (rexp (-D⁻¹ * ‖x - y‖ ^ 2) / (√π * √D) ^ 3 * (ga (b + b * h / D) Z y * v y)) -/ field_simp
theorem HG_comp (hh : 0 ≤ h) (ht : 0 ≤ t) (hu : Rapid u) (hv : Rapid v) : HG t (Gop h u) v = HG (h + t) u v := by
  rcases hh.eq_or_lt with rfl | hh
  --> hh : 0 ≤ 0  ⊢ HG t (Gop 0 u) v = HG (0 + t) u v
  · simp [Gop]
  --> hh : 0 < h
  rcases ht.eq_or_lt with rfl | ht
  --> ht : 0 ≤ 0  ⊢ HG 0 (Gop h u) v = HG (h + 0) u v
  · rw [HG_symm, HG_zero hv (rapid_Gop hh.le hu), ip_Gop hh.le hv hu, HG_symm, add_zero]
  --> ht : 0 < t
  simpa [SW_zero] using SW_comp hh ht le_rfl hu hv 0
def Ps (Z b t a : ℝ) (v : Fn) : ℝ := 1 / √(1 + a * t) ^ 3 * SW Z (b - a) (b - a) (t / (1 + a * t)) v v
theorem Ps_pos {ι : Type} [Fintype ι] (α a : ι → ℝ) (ha : ∀ i, 0 ≤ a i ∧ a i ≤ b) (hα : ∀ n, 0 ≤ ∑ i, α i * a i ^ n) (ht : 0 < t) (hv : Rapid v) (Z) :
    0 ≤ ∑ i, α i * Ps Z b t (a i) v := by
  let K (x y : Space) := (ga b Z x * ga b Z y * exp (-t⁻¹ * ‖x - y‖ ^ 2)) * ∑ i, α i * exp (a i * (2 * inner ℝ (x - ax Z) (y - ax Z)))
  have e (x y) : K x y = ∑ i, α i * (exp (-a i * ‖x - y‖ ^ 2) * exp (-t⁻¹ * ‖x - y‖ ^ 2) * (ga (b - a i) Z x * ga (b - a i) Z y)) := by
    simp only [K]; rw [mul_sum]; congr! 1; rw [mul_left_comm]; simp only [ga, ← exp_add, nsq, inn, PiLp.sub_apply]; congr 2; /-> x✝ : ι;  a✝ : x✝ ∈ univ  ⊢ (long) -/ ring
  have P0 : PosKernel fun x y : Space => 2 * inner ℝ (x - ax Z) (y - ax Z) := by
    have this (k) := posKernel_rank_one fun x : Space => (x - ax Z) k
    --> this : ∀ (k : Fin 3), PosKernel fun x y => (x - ax Z).ofLp k * (y - ax Z).ofLp k
    have := ((this 0).add (this 1)).add (this 2)
    --> this : PosKernel fun x y => (x - ax Z).ofLp 0 * (y - ax Z).ofLp 0 + (x - ax Z).ofLp 1 * (y - ax Z).ofLp 1 + (x - ax Z).ofLp 2 * (y - ax Z).ofLp 2
    simpa only [inn, two_mul] using this.add this
  have P : PosKernel K := ((posKernel_rank_one _).mul (posKernel_gaussian (by positivity))).mul
    (PosKernel.of_tendsto (F := fun N x y => ∑ k ∈ range N, (∑ i, α i * a i ^ k) / k.factorial * (2 * inner ℝ (x - ax Z) (y - ax Z)) ^ k)
      (fun N => PosKernel.sum fun k _ => (P0.pow k).const_mul (div_nonneg (hα k) (by positivity))) fun x y =>
      (tendsto_finsetSum _ fun i _ => (exp_lim _).const_mul (α i)).congr fun N => by
        --> x y : Space;  N : ℕ
        --> ⊢ ∑ c, α c * ∑ k ∈ range N, (a c * (2 * inner ℝ (x - ax Z) (y - ax Z))) ^ k / ↑k.factorial = ∑ k ∈ range N, (∑ i, α i * a i ^ k) / ↑k.factorial * (2 * inner ℝ (x - ax Z) (y - ax Z)) ^ k
        simp only [mul_sum, sum_div, sum_mul]; rw [sum_comm]; congr! 2; /-> a✝¹ : x✝¹ ∈ range N;  x✝ : ι;  a✝ : x✝ ∈ univ  ⊢ α x✝ * ((a x✝ * (2 * inner ℝ (x - ax Z) (y - ax Z))) ^ x✝¹ / ↑x✝¹.factorial) = α x✝ * a x✝ ^ x✝¹ / ↑x✝¹.factorial * (2 * inner ℝ (x - ax Z) (y - ax Z)) ^ x✝¹ -/ ring)
  have R : Rep (fun q : Space × Space => v q.1 * (K q.1 q.2 * v q.2)) (√(π * t) ^ 3 * ∑ i, α i * Ps Z b t (a i) v) :=
    ((Rep.sum fun i _ => ((rSW (sub_nonneg.2 (ha i).2) (sub_nonneg.2 (ha i).2) (by have := (ha i).1; positivity) Z hv hv).mul _).mul _).mul _).congr fun q => by
      --> q : Space × Space
      --> ⊢ v q.1 * (K q.1 q.2 * v q.2) = √(π * t) ^ 3 * ∑ i, α i * (1 / √(1 + a i * t) ^ 3 * (sk Z (b - a i) (b - a i) (t / (1 + a i * t)) q * (v q.1 * v q.2)))
      simp only [e, sum_mul, mul_sum]; congr! 1 with i
      --> i : ι;  a✝ : i ∈ univ
      --> ⊢ v q.1 * (α i * (rexp (-a i * ‖q.1 - q.2‖ ^ 2) * rexp (-t⁻¹ * ‖q.1 - q.2‖ ^ 2) * (ga (b - a i) Z q.1 * ga (b - a i) Z q.2)) * v q.2) = √(π * t) ^ 3 * (α i * …)
      have := hk_mul ht (ha i).1 (q.1 - q.2)
      --> this : rexp (-a i * ‖q.1 - q.2‖ ^ 2) * hk t (q.1 - q.2) = 1 / √(1 + a i * t) ^ 3 * hk (t / (1 + a i * t)) (q.1 - q.2)
      rw [sk, ← mul_assoc (1 / _), ← mul_assoc (1 / _), ← this, hk]; /-> ⊢ … = √(π * t) ^ 3 * (α i * (rexp (-a i * ‖q.1 - q.2‖ ^ 2) * (rexp (-t⁻¹ * ‖q.1 - q.2‖ ^ 2) / √(π * t) ^ 3) * (ga (b - a i) Z q.1 * ga (b - a i) Z q.2) * (v q.1 * v q.2))) -/ field_simp
  refine nonneg_of_mul_nonneg_right (a := √(π * t) ^ 3) ?_ (by positivity)
  --> ⊢ 0 ≤ √(π * t) ^ 3 * ∑ i, α i * Ps Z b t (a i) v
  rw [← R.2, Measure.volume_eq_prod, integral_prod _ R.1]; simp only [integral_const_mul]
  --> ⊢ 0 ≤ ∫ (x : Space), v x * ∫ (a : Space), K x a * v a
  refine P.integral_nonneg (C := ∑ i, |α i|) (by simp only [K, ga]; fun_prop) (fun x y => ?_) hv.integrable
  --> x y : Space  ⊢ |K x y| ≤ ∑ i, |α i|
  rw [e]; refine (abs_sum_le_sum_abs _ _).trans (sum_le_sum fun i _ => ?_)
  --> i : ι;  x✝ : i ∈ univ
  --> ⊢ |α i * (rexp (-a i * ‖x - y‖ ^ 2) * rexp (-t⁻¹ * ‖x - y‖ ^ 2) * (ga (b - a i) Z x * ga (b - a i) Z y))| ≤ |α i|
  simp only [abs_mul, ga, abs_exp]
  --> ⊢ |α i| * (… * (rexp (-(b - a i) * ‖x - ax Z‖ ^ 2) * rexp (-(b - a i) * ‖y - ax Z‖ ^ 2))) ≤ |α i|
  grw [exp_le1 (ha i).1, exp_le1 (inv_pos.2 ht).le, exp_le1 (sub_nonneg.2 (ha i).2), exp_le1 (sub_nonneg.2 (ha i).2)]; /-> ⊢ |α i| * (1 * 1 * (1 * 1)) ≤ |α i| -/ simp
theorem Ps_zero (Z b t v) : Ps Z b t 0 v = SW Z b b t v v := by simp [Ps]
theorem Ps_mono (ha : 0 ≤ a) (hb : a ≤ b) (ht : 0 < t) (hv : Rapid v) (Z) : SW Z b b t v v ≤ Ps Z b t a v := by
  simpa [Ps_zero] using Ps_pos (b := b) ![1, -1] ![a, 0] (by simp [ha, hb, ha.trans hb]) (fun n => by simpa using pow_le_pow_left₀ le_rfl ha n) ht hv Z
theorem Ps_conv {θ : ℝ} (ha : 0 ≤ a) (hb : a ≤ b) (h0 : 0 ≤ θ) (h1 : θ ≤ 1) (ht : 0 < t) (hv : Rapid v) (Z) :
    Ps Z b t (θ * a) v ≤ (1 - θ) * SW Z b b t v v + θ * Ps Z b t a v := by
  simpa [Ps_zero, Fin.sum_univ_three] using Ps_pos (b := b) ![1 - θ, θ, -1] ![0, a, θ * a] (by intro i; fin_cases i <;> simp <;> (try constructor) <;> nlinarith) (fun n => by
    --> n : ℕ  ⊢ 0 ≤ ∑ i, ![1 - θ, θ, -1] i * ![0, a, θ * a] i ^ n
    rcases n with _ | n <;> simp [Fin.sum_univ_three, mul_pow]; gcongr; exact pow_le_of_le_one h0 h1 (by simp)) ht hv Z

/-- A Fourier multiplier with cell-wise minorant `P`, whose form at `v` is `q`. -/
def MF (v : Fn) (P : ℝ → ℝ → ℕ → ℝ) (q : ℝ) : Prop := ∃ F, Minorant 0 6 F P ∧ Rep (fun p : Space => F ‖p‖ * sp v v p) q
theorem MF.gs (hv : Rapid v) (c : ℝ) (ht : 0 ≤ t) : MF v (pg c t) (c * HG t v v) :=
  ⟨_, minorant_gaussian c ht, ((FHG ht hv hv).mul c).congr fun _ => mul_assoc _ _ _⟩
theorem MF.add {P Q p q} (h : MF v P p) (k : MF v Q q) : MF v (fun r R k => P r R k + Q r R k) (p + q) :=
  let ⟨_, a, b⟩ := h; let ⟨_, c, d⟩ := k; ⟨_, a.add c, (b.add d).congr fun _ => add_mul _ _ _⟩
theorem MF.sum {P : ℕ → ℝ → ℝ → ℕ → ℝ} {q : ℕ → ℝ} (h : ∀ j < n, MF v (P j) (q j)) : MF v (fun r R k => ∑ j ∈ range n, P j r R k) (∑ j ∈ range n, q j) := by
  choose! F a b using h; /-> F : ℕ → ℝ → ℝ;  a : ∀ j < n, Minorant 0 6 (F j) (P j);  b : ∀ j < n, Rep (fun p => F j ‖p‖ * sp v v p) (q j) -/ exact ⟨_, .sum a, (Rep.sumr b).congr fun _ => sum_mul _ _ _⟩
theorem MF.ite {P q} (c : Prop) [Decidable c] (h : MF v P q) : MF v (fun r R k => if c then P r R k else 0) (if c then q else 0) := by
  split_ifs; /-> h✝ : c  ⊢ MF v (fun r R k => P r R k) q -/ exacts [h, MF.sum (n := 0) fun _ _ => h]
theorem MF.df (hv : Rapid v) (c d : ℝ) (ht : 0 < t) (hh : 0 < h) :
    MF v (fun r R k => pg (c - d) h r R k + psh (c * (h - t)) (if 0 ≤ c then h else t) r R k) (c * HG t v v - d * HG h v v) := by
  refine ⟨fun r => c * exp (-t * r ^ 2) - d * exp (-h * r ^ 2), fun r R x a1 a2 a3 a4 a5 => ?_, (((FHG ht.le hv hv).mul c).sub ((FHG hh.le hv hv).mul d)).congr fun _ => by ring⟩
  --> r R x : ℝ;  a1 : 0 ≤ 0;  a2 : 0 ≤ r;  a3 : 0 < x;  a4 : r ≤ x;  a5 : r < R → x ≤ R
  --> ⊢ ∑ k ∈ range (6 + 1), … r R k * (if r < R then (x ^ 2 - r ^ 2) / (R ^ 2 - r ^ 2) else 0) ^ k ≤ (fun r => c * rexp (-t * r ^ 2) - d * rexp (-h * r ^ 2)) x
  refine ((minorant_gaussian (c - d) hh.le).add (minorant_shell (a := if 0 ≤ c then h else t) (c * (h - t)) (by split_ifs <;> assumption)) r R x a1 a2 a3 a4 a5).trans ?_
  --> ⊢ (fun x => (c - d) * rexp (-h * x ^ 2) + c * (h - t) * x ^ 2 * rexp ((-if 0 ≤ c then h else t) * x ^ 2)) x ≤ …
  have k (a b : ℝ) : (a - b + 1) * exp b ≤ exp a := by grw [add_one_le_exp, ← exp_add]; /-> ⊢ rexp (a - b + b) ≤ rexp a -/ simp
  split_ifs with p
  --> p : 0 ≤ c  ⊢ (fun x => (c - d) * rexp (-h * x ^ 2) + c * (h - t) * x ^ 2 * rexp (-h * x ^ 2)) x ≤ …
  · linarith [mul_le_mul_of_nonneg_left (k (-t * x ^ 2) (-h * x ^ 2)) p]
  --> p : ¬0 ≤ c  ⊢ (fun x => (c - d) * rexp (-h * x ^ 2) + c * (h - t) * x ^ 2 * rexp (-t * x ^ 2)) x ≤ …
  · linarith [mul_le_mul_of_nonpos_left (k (-h * x ^ 2) (-t * x ^ 2)) (not_le.1 p).le]
def Chk (j : ℕ) (B : ℝ) (P : ℝ → ℝ → ℕ → ℝ) : Prop := 0 < nmesh j ∧ mesh j 0 = 0 ∧ mesh j (nmesh j) = 0 ∧
  ∀ i < nmesh j, B ≤ P (mesh j i) (mesh j (i + 1)) 0 + ∑ k ∈ range 6, min 0 (P (mesh j i) (mesh j (i + 1)) (k + 1))
theorem chk_le {j B P F} (M : Minorant 0 6 F P) (C : Chk j B P) (hx : 0 < t) : B ≤ F t :=
  Minorant.le (g := mesh j) (by rwa [C.2.1]) C.2.2.2 C.1 C.2.1.ge hx (C.2.1.trans_le hx.le) (.inl C.2.2.1)
theorem MF.le {j B P q} (M : MF v P q) (C : Chk j B P) (hv : Rapid v) : B * ip v v ≤ q :=
  let ⟨_, a, b⟩ := M; ((Fip hv hv).mul B).lea b ((volume.ae_ne 0).mono fun _ hp => mul_le_mul_of_nonneg_right (chk_le a C (norm_pos_iff.2 hp)) (sp_nonneg _ _))
theorem Bh_GB (n c t m R R') : Bh (GB n c t) m R R' = ∑ j ∈ range n, c j * Bh (HG (t j)) m R R' := by simp only [Bh, GB, mul_add, sum_add_distrib]
theorem mv_mul (r : ℕ) (A X : ℕ → ℕ → ℝ) (z) : mv n (fun k j => ∑ l ∈ range r, A k l * X l j) z = mv r A (mv n X z) := funext fun _ => mv_mm (fun _ _ => rfl) z
theorem mv_add (A X : ℕ → ℕ → ℝ) (z) : mv n (fun k j => A k j + X k j) z = fun k => mv n A z k + mv n X z k := by ext; /-> ⊢ mv n (fun k j => A k j + X k j) z x✝ = mv n A z x✝ + mv n X z x✝ -/ simp only [mv, add_mul, sum_add_distrib]
theorem mv_sub (A X : ℕ → ℕ → ℝ) (z) : mv n (fun k j => A k j - X k j) z = fun k => mv n A z k - mv n X z k := by ext; /-> ⊢ mv n (fun k j => A k j - X k j) z x✝ = mv n A z x✝ - mv n X z x✝ -/ simp only [mv, sub_mul, sum_sub_distrib]
theorem mv_smul (t : ℝ) (X : ℕ → ℕ → ℝ) (z) : mv n (fun k j => t * X k j) z = fun k => t * mv n X z k := by ext; /-> ⊢ mv n (fun k j => t * X k j) z x✝ = t * mv n X z x✝ -/ simp only [mv, mul_sum, mul_assoc]
theorem dot_add (x y z : ℕ → ℝ) : dot n x (fun k => y k + z k) = dot n x y + dot n x z := by simp only [dot, mul_add, sum_add_distrib]
theorem dot_sub (x y z : ℕ → ℝ) : dot n x (fun k => y k - z k) = dot n x y - dot n x z := by simp only [dot, mul_sub, sum_sub_distrib]
theorem dot_smul (t : ℝ) (x y : ℕ → ℝ) : dot n x (fun k => t * y k) = t * dot n x y := by simp only [dot, mul_sum, mul_left_comm]
theorem dot_tr (A : ℕ → ℕ → ℝ) (x y : ℕ → ℝ) : dot n (mv m A x) y = dot m x (mv n (fun k l => A l k) y) := by
  simp only [dot, mv, sum_mul, mul_sum]; rw [sum_comm]; congr! 2; /-> a✝¹ : x✝¹ ∈ range m;  a✝ : x✝ ∈ range n  ⊢ A x✝ x✝¹ * x x✝¹ * y x✝ = x x✝¹ * (A x✝ x✝¹ * y x✝) -/ ring
end HF
end
end

-- Module Hv
def Hv.Facts : Prop :=
  (∀ «m» : ℕ, «m» < Numerics.«nM» → ((∀ «y» : ℕ, «y» < (4 : ℕ) → (∀ «k» : ℕ, «k» < (Numerics.«hnk» «m» «y») → ((0 : ℝ) < (Numerics.«hka» «m» «y» «k»)))) ∧ ((∀ «l» : ℕ, «l» < (Numerics.«nrf» «m») → ((0 : ℝ) < (Numerics.«rfa» «m» «l»))) ∧ ((∀ «c» : ℕ, «c» < (Numerics.«nH» «m») … (the rest restates the numerics in Lean)
section
noncomputable section
namespace HF
open QM Real Finset Numerics
variable {v : Fn} {m c s : ℕ}
def aux (m y k : ℕ) : Fn := ga (Aa (tM m y) k) (AZ (tM m y) k)
def Vd (s m y j d : ℕ) : Fn := lc (nAy m y) (cV s m y j d) (aux m y)
def Vp : Fn := gpot nV Vv Va VZ
def pat (m y q k : ℕ) : Fn := rk (y = 1) (mul (gb (hqm m y) q) (ga (hka m y k) (hkZ m y k)))
def hv (m c : ℕ) : Fn := fun x => ∑ y ∈ range 4, ∑ q ∈ range (n0 (hqm m y)), ∑ k ∈ range (hnk m y), hcf m c y q k * pat m y q k x
def ref (m l : ℕ) : Fn := att m (Ra m l) (RZ m l) (Rt m l)
def col (m c : ℕ) : Fn := lc (coln m c) (colc m c) fun i => ref m (colo m c + i)
def cat (m g i : ℕ) : Fn := att m (cla m g i) (clZ m g i) (clt m g i)
def err (m g c : ℕ) : Fn := lc (cln m g + clr m g) (fun i => clc m g c i (prK m (clof m g + i))) (cat m g)
theorem rk_ap (k) [Decidable k] (R x) : rk k R x = (if k then r2 x else 1) * R x := by unfold rk; /-> ⊢ (if k then fun x => r2 x * R x else R) x = (if k then r2 x else 1) * R x -/ split_ifs <;> simp
theorem hv_V (h : c < n0 m) (x) : hv m c x = Vp x * bb m c x := by
  rw [hv, sum_range_succ, sum_eq_zero (rng fun y hy => by simp [hcf, h, hy.ne]), zero_add, Vp, gpot, bb, lc, lc, mul_comm, sum_mul_sum, ← sum_ext (show c + 1 ≤ n0 m from h)]
  --> ⊢ ∑ q ∈ range (n0 (hqm m 3)), ∑ k ∈ range (hnk m 3), hcf m c 3 q k * pat m 3 q k x = ∑ k ∈ range (n0 m), if k < c + 1 then ∑ j ∈ range nV, bC m c k * gb m k x * (Vv j * ga (Va j) (VZ j) x) else 0
  refine sumc fun q _ => ?_
  --> q : ℕ;  x✝ : q < n0 (hqm m 3)
  --> ⊢ … = if q < c + 1 then ∑ j ∈ range nV, bC m c q * gb m q x * (Vv j * ga (Va j) (VZ j) x) else 0
  simp only [hcf, h, if_true, true_and, hnk]; split_ifs
  --> h✝ : q < c + 1  ⊢ ∑ x_1 ∈ range nV, bC m c q * Vv x_1 * pat m 3 q x_1 x = …
  · congr! 1; simp [pat, rk, mul, hqm, hka, hkZ]; /-> a✝ : x✝ ∈ range nV  ⊢ bC m c q * Vv x✝ * (gb m q x * ga (Va x✝) (VZ x✝) x) = bC m c q * gb m q x * (Vv x✝ * ga (Va x✝) (VZ x✝) x) -/ ring
  --> h✝ : ¬q < c + 1  ⊢ ∑ x_1 ∈ range nV, 0 * pat m 3 q x_1 x = 0
  · simp
theorem hv_K (m i x) : hv m (n0 m + i) x = ∑ y ∈ range 3, ∑ j ∈ range (nF (i / nd m) (min y 1)), tw m y * rk (y = 1) (mul (orb (i / nd m) (min y 1) j) (Vd (i / nd m) m y j (i % nd m))) x := by
  rw [hv, sum_range_succ, sum_eq_zero (s := range (n0 _)) (by simp [hcf]), add_zero]
  --> ⊢ ∑ x_1 ∈ range 3, ∑ q ∈ range (n0 (hqm m x_1)), ∑ k ∈ range (hnk m x_1), hcf m (n0 m + i) x_1 q k * pat m x_1 q k x = …
  refine sumc fun y hy => ?_
  --> y : ℕ;  hy : y < 3
  --> ⊢ ∑ q ∈ range (n0 (hqm m y)), ∑ k ∈ range (hnk m y), hcf m (n0 m + i) y q k * pat m y q k x = …
  simp only [hcf, add_lt_iff_neg_left, not_lt_zero, if_false, hy.ne, Nat.add_sub_cancel_left, pat, rk_ap, mul, hqm, hnk, hka, hkZ, orb, Vd, lc, aux, sum_mul_sum, show tW = tw from rfl]
  simp only [mul_sum, sum_mul]; rw [sum_comm (s := range (nF _ _))]; congr! 1; rw [sum_comm]; congr! 2; ring
theorem GB_att (P : Pw.Facts) {w} (hw : w < 3) {a b : ℝ} (ha : 0 < a) (hb : 0 < b) (m A B k l) :
    Bh (GB (nG w) (Gc w) (Gt w)) m (att m a A k) (att m b B l) = ovG w m a A k b B l := by
  rw [Bh_GB]; /-> ⊢ ∑ j ∈ range (nG w), Gc w j * Bh (HG (Gt w j)) m (att m a A k) (att m b B l) = ovG w m a A k b B l -/ exact sumc fun j hj => by rw [HG_att ((invG P w hw).t0 j hj) ha hb]
variable (H : Ch.Facts) (V : Hv.Facts) (hm : m < nM)
include H V hm
theorem Aa_pos {y k} (hy : y < 3) (hk : k < nAy m y) : 0 < Aa (tM m y) k := by
  simpa [hka, hy.ne] using (V.1 m hm).1 y (by omega) k (by simpa [hnk, hy.ne])
theorem rad_Vd {y} (hy : y < 3) (s j d) : Rad (Vd s m y j d) := rad_lc (fun _ hk => rad_ga (Aa_pos H V hm hy hk) _) _
theorem Ra_pos {l} (hl : l < nR m) : 0 < Ra m l := by
  unfold Ra nR at *; split_ifs with a b; /-> hl : l < nrf m + nb m + n0 m;  a : l < nrf m  ⊢ 0 < rfa m l -/ exacts [(V.1 m hm).2.1 l a, ba_pos H hm b, ba_pos0 H hm (by omega)]
theorem col_lt (hc : c < nCo m) {i} (hi : i < coln m c) : colo m c + i < nR m := by
  unfold colo coln nR nCo at *; /-> hc : c < nH m + (nb m + n0 m);  hi : i < if c < nH m then nrf m else if c - nH m < nb m then c - nH m + 1 else c - nH m - nb m + 1  ⊢ (if c < nH m then 0 else if c - nH m < nb m then nrf m else nrf m + nb m) + i < nrf m + nb m + n0 m -/ split_ifs at hi ⊢ <;> omega
theorem rad_col : ∀ c < nCo m, Rad (col m c) := fun _ hc => rad_lc (fun _ hi => rad_att (Ra_pos H V hm (col_lt H V hm hc hi)) _ _ _) _
theorem RG_eq (P : Pw.Facts) : ∀ c < nCo m, ∀ d < nCo m, Bh (GB (nG 1) (Gc 1) (Gt 1)) m (col m c) (col m d) = RG m c d := fun c hc d hd => by
  --> ⊢ Bh (GB (nG 1) (Gc 1) (Gt 1)) m (col m c) (col m d) = RG m c d
  have B := (mGB (c := Gc 1) (invG P 1 (by omega)).t0).h m
  --> B : Bil Rad (Bh (GB (nG 1) (Gc 1) (Gt 1)) m)
  have r {c} (hc : c < nCo m) (i) (hi : i < coln m c) : Rad (ref m (colo m c + i)) := rad_att (Ra_pos H V hm (col_lt H V hm hc hi)) _ _ _
  rw [RG, if_pos ⟨hc, hd⟩, sumc fun i hi => by rw [RT, RTf, if_pos ⟨hd, col_lt H V hm hc hi⟩]]
  --> ⊢ … = ∑ i ∈ range (coln m c), colc m c i * ∑ i_1 ∈ range (coln m d), (if m < 3 then ROa m (max (colo m c + i) (colo m d + i_1)) (min (colo m c + i) (colo m d + i_1)) else ROb m (max (colo m c + i) (colo m d + i_1)) (min (colo m c + i) (colo m d + i_1))) * colc m d i_1
  refine B.lc2 (r hc) (r hd) (fun i hi j hj => ?_) _ _
  --> i : ℕ;  hi : i < coln m c;  j : ℕ;  hj : j < coln m d
  --> ⊢ Bh (GB (nG 1) (Gc 1) (Gt 1)) m (ref m (colo m c + i)) (ref m (colo m d + j)) = if m < 3 then ROa m (max (colo m c + i) (colo m d + j)) (min (colo m c + i) (colo m d + j)) else ROb m (max (colo m c + i) (colo m d + j)) (min (colo m c + i) (colo m d + j))
  have e {i j} (hi : i < nR m) (hj : j ≤ i) : Bh (GB (nG 1) (Gc 1) (Gt 1)) m (ref m i) (ref m j) = if m < 3 then ROa m i j else ROb m i j := by
    rw [ref, ref, GB_att P (by omega) (Ra_pos H V hm hi) (Ra_pos H V hm (by omega))]; /-> ⊢ ovG 1 m (Ra m i) (RZ m i) (Rt m i) (Ra m j) (RZ m j) (Rt m j) = if m < 3 then ROa m i j else ROb m i j -/ split_ifs with h <;> simp [ROa, ROb, RO, h, hi, hj]
  rcases le_total (colo m c + i) (colo m d + j) with h | h
  --> h : colo m c + i ≤ colo m d + j
  · rw [B.symm, e (col_lt H V hm hd hj) h, max_eq_right h, min_eq_left h]
  --> h : colo m d + j ≤ colo m c + i
  · rw [e (col_lt H V hm hc hi) h, max_eq_left h, min_eq_right h]
theorem clof_le {g} (hg : g < ncl m) : clof m g + cln m g ≤ clof m (ncl m) := by
  have k := (V.1 m hm).2.2.2.2.1
  --> k : ∀ g < ncl m, clof m (g + 1) = clof m g + cln m g ∧ 0 < clw m g ∧ ∀ i < clr m g, rid (clro m g + i) < nrf m
  suffices ∀ n, g + 1 ≤ n → n ≤ ncl m → clof m g + cln m g ≤ clof m n from this _ hg le_rfl
  --> ⊢ ∀ (n : ℕ), g + 1 ≤ n → n ≤ ncl m → clof m g + cln m g ≤ clof m n
  intro n h; induction n, h using Nat.le_induction with
  --> n : ℕ  ⊢ g + 1 ≤ ncl m → clof m g + cln m g ≤ clof m (g + 1)
  | base => exact fun _ => (k g hg).1.ge
  --> n : ℕ;  hmn✝ : g + 1 ≤ n;  ih : n ≤ ncl m → clof m g + cln m g ≤ clof m n
  --> ⊢ n + 1 ≤ ncl m → clof m g + cln m g ≤ clof m (n + 1)
  | succ n _ ih => intro h; have := (k n h).1; /-> h : n + 1 ≤ ncl m;  this : clof m (n + 1) = clof m n + cln m n -/ omega
theorem pra_pos {a} (ha : a < clof m (ncl m)) : 0 < pra m a := by
  obtain ⟨a, b, c, -⟩ := (V.1 m hm).2.2.2.2.2.2 a ha
  --> ha : a✝ < clof m (ncl m);  a : cly m a✝ < 4;  b : clq m a✝ < n0 (hqm m (cly m a✝))
  --> c : clk m a✝ < hnk m (cly m a✝)  ⊢ 0 < pra m a✝
  exact add_pos (ba_pos0 H (by have := H.1; unfold hqm; split_ifs <;> omega) b) ((V.1 m hm).1 _ a _ c)
theorem cla_pos {g i} (hg : g < ncl m) (hi : i < cln m g + clr m g) : 0 < cla m g i := by
  have := clof_le H V hm hg
  --> this : clof m g + cln m g ≤ clof m (ncl m)
  unfold cla; split_ifs; /-> h✝ : i < cln m g  ⊢ 0 < pra m (clof m g + i) -/ exacts [pra_pos H V hm (by omega), (V.1 m hm).2.1 _ (((V.1 m hm).2.2.2.2.1 g hg).2.2 _ (by omega))]
theorem hv_split (hc : c < nH m) (x) : hv m c x = col m c x + ∑ g ∈ range (ncl m), err m g c x := by
  obtain ⟨-, -, -, z, k, f1, f2⟩ := V.1 m hm
  --> z : clof m 0 = 0
  --> k : ∀ g < ncl m, clof m (g + 1) = clof m g + cln m g ∧ 0 < clw m g ∧ ∀ i < clr m g, rid (clro m g + i) < nrf m
  --> f1 : ∀ y < 4, ∀ q < n0 (hqm m y), ∀ k < hnk m y, clp m y q k < clof m (ncl m) ∧ cly m (clp m y q k) = y ∧ clq m (clp m y q k) = q ∧ clk m (clp m y q k) = k
  --> f2 : ∀ a < clof m (ncl m), cly m a < 4 ∧ clq m a < n0 (hqm m (cly m a)) ∧ clk m a < hnk m (cly m a) ∧ clp m (cly m a) (clq m a) (clk m a) = a
  let F (a) := hcf m c (cly m a) (clq m a) (clk m a) * pat m (cly m a) (clq m a) (clk m a) x
  have e1 : hv m c x = ∑ a ∈ range (clof m (ncl m)), F a := by
    simp only [hv, ← sum_product']; rw [sum_sigma']
    --> ⊢ ∑ x_1 ∈ (range 4).sigma fun x => range (n0 (hqm m x)) ×ˢ range (hnk m x), hcf m c x_1.fst x_1.snd.1 x_1.snd.2 * pat m x_1.fst x_1.snd.1 x_1.snd.2 x = ∑ a ∈ range (clof m (ncl m)), F a
    refine sum_nbij' (fun p => clp m p.1 p.2.1 p.2.2) (fun a => ⟨cly m a, clq m a, clk m a⟩) ?_ ?_ ?_ ?_ ?_
    --> ⊢ ∀ a ∈ …, clp m a.fst a.snd.1 a.snd.2 ∈ range (clof m (ncl m))
    · rintro ⟨y, q, k⟩ h; simp at h; /-> y q k : ℕ;  h : y < 4 ∧ q < n0 (hqm m y) ∧ k < hnk m y  ⊢ clp m ⟨y, (q, k)⟩.fst ⟨y, (q, k)⟩.snd.1 ⟨y, (q, k)⟩.snd.2 ∈ range (clof m (ncl m)) -/ simp [F, f1 y h.1 q h.2.1 k h.2.2]
    --> ⊢ ∀ a ∈ range (clof m (ncl m)), ⟨cly m a, (clq m a, clk m a)⟩ ∈ …
    · intro a h; simp at h; /-> a : ℕ;  h : a < clof m (ncl m) -/ simp [f2 a h]
    --> ⊢ ∀ a ∈ …, ⟨cly m (clp m a.fst a.snd.1 a.snd.2), (clq m (clp m a.fst a.snd.1 a.snd.2), clk m (clp m a.fst a.snd.1 a.snd.2))⟩ = a
    · rintro ⟨y, q, k⟩ h; simp at h; /-> y q k : ℕ;  h : y < 4 ∧ q < n0 (hqm m y) ∧ k < hnk m y  ⊢ ⟨cly m (clp m ⟨y, (q, k)⟩.fst ⟨y, (q, k)⟩.snd.1 ⟨y, (q, k)⟩.snd.2), (clq m (clp m ⟨y, (q, k)⟩.fst ⟨y, (q, k)⟩.snd.1 ⟨y, (q, k)⟩.snd.2), clk m (clp m ⟨y, (q, k)⟩.fst ⟨y, (q, k)⟩.snd.1 ⟨y, (q, k)⟩.snd.2))⟩ = ⟨y, (q, k)⟩ -/ simp [F, f1 y h.1 q h.2.1 k h.2.2]
    --> ⊢ ∀ a ∈ range (clof m (ncl m)), clp m ⟨cly m a, (clq m a, clk m a)⟩.fst ⟨cly m a, (clq m a, clk m a)⟩.snd.1 ⟨cly m a, (clq m a, clk m a)⟩.snd.2 = a
    · intro a h; simp at h; simp [f2 a h]
    --> ⊢ ∀ a ∈ …, hcf m c a.fst a.snd.1 a.snd.2 * pat m a.fst a.snd.1 a.snd.2 x = F (clp m a.fst a.snd.1 a.snd.2)
    · rintro ⟨y, q, k⟩ h; simp at h; /-> y q k : ℕ;  h : y < 4 ∧ q < n0 (hqm m y) ∧ k < hnk m y  ⊢ hcf m c ⟨y, (q, k)⟩.fst ⟨y, (q, k)⟩.snd.1 ⟨y, (q, k)⟩.snd.2 * pat m ⟨y, (q, k)⟩.fst ⟨y, (q, k)⟩.snd.1 ⟨y, (q, k)⟩.snd.2 x = F (clp m ⟨y, (q, k)⟩.fst ⟨y, (q, k)⟩.snd.1 ⟨y, (q, k)⟩.snd.2) -/ simp [F, f1 y h.1 q h.2.1 k h.2.2]
  have e2 (n) (h : n ≤ ncl m) : ∑ a ∈ range (clof m n), F a = ∑ g ∈ range n, ∑ i ∈ range (cln m g), F (clof m g + i) := by
    induction n with
    --> h : 0 ≤ ncl m  ⊢ ∑ a ∈ range (clof m 0), F a = ∑ g ∈ range 0, ∑ i ∈ range (cln m g), F (clof m g + i)
    | zero => simp [z]
    --> ih : n ≤ ncl m → ∑ a ∈ range (clof m n), F a = ∑ g ∈ range n, ∑ i ∈ range (cln m g), F (clof m g + i)
    --> h : n + 1 ≤ ncl m
    --> ⊢ ∑ a ∈ range (clof m (n + 1)), F a = ∑ g ∈ range (n + 1), ∑ i ∈ range (cln m g), F (clof m g + i)
    | succ n ih => rw [(k n h).1, sum_range_add, ih (by omega), sum_range_succ]
  have e3 : col m c x = ∑ g ∈ range (ncl m), ∑ i ∈ range (clr m g), rfit (clro m g + i) c * ref m (rid (clro m g + i)) x := by
    simp only [col, lc, coln, colc, colo, hc, if_true, zero_add]
    --> ⊢ ∑ x_1 ∈ range (nrf m), FTot m c x_1 * ref m x_1 x = …
    rw [sumc fun l hl => by rw [FTot, if_pos ⟨hc, hl⟩]]; simp only [sum_mul]
    --> ⊢ ∑ x_1 ∈ range (nrf m), ∑ x_2 ∈ range (ncl m), ∑ i ∈ range (clr m x_2), (if rid (clro m x_2 + i) = x_1 then rfit (clro m x_2 + i) c else 0) * ref m x_1 x = …
    rw [sum_comm]; refine sumc fun g hg => ?_; rw [sum_comm]; /-> g : ℕ;  hg : g < ncl m  ⊢ ∑ y ∈ range (clr m g), ∑ x_1 ∈ range (nrf m), (if rid (clro m g + y) = x_1 then rfit (clro m g + y) c else 0) * ref m x_1 x = … -/ exact sumc fun i hi => by simp [(k g hg).2.2 i hi]
  rw [e1, e2 _ le_rfl, e3, ← sum_add_distrib]; refine sumc fun g hg => ?_
  --> g : ℕ;  hg : g < ncl m
  --> ⊢ ∑ i ∈ range (cln m g), F (clof m g + i) = ∑ i ∈ range (clr m g), rfit (clro m g + i) c * ref m (rid (clro m g + i)) x + err m g c x
  rw [err, lc, sum_range_add, add_left_comm, ← sum_add_distrib, sum_eq_zero (s := range (clr m g)) (rng fun i hi => by
    --> i : ℕ;  hi : i < clr m g
    --> ⊢ … + clc m g c (cln m g + i) (prK m (clof m g + (cln m g + i))) * cat m g (cln m g + i) x = 0
    simp [clc, cat, cla, clZ, clt, ref, Ra, RZ, Rt, (k g hg).2.2 i hi]), add_zero]
  --> ⊢ … = ∑ x_1 ∈ range (cln m g), clc m g c x_1 (prK m (clof m g + x_1)) * cat m g x_1 x
  refine sumc fun i hi => ?_
  --> i : ℕ;  hi : i < cln m g  ⊢ F (clof m g + i) = clc m g c i (prK m (clof m g + i)) * cat m g i x
  have p := pra_pos H V hm (a := clof m g + i) (by have := clof_le H V hm hg; /-> this : clof m g + cln m g ≤ clof m (ncl m)  ⊢ clof m g + i < clof m (ncl m) -/ omega)
  --> p : 0 < pra m (clof m g + i)
  simp only [F, clc, cat, cla, clZ, clt, hi, if_true, pat, gb, rk_ga _ p, mul_assoc]
  congr 2; unfold rk; split_ifs
  --> h✝ : cly m (clof m g + i) = 1  ⊢ (long)
  · rw [att1 p]; rfl
  --> h✝ : ¬cly m (clof m g + i) = 1
  --> ⊢ ga (ba (hqm m (cly m (clof m g + i))) (clq m (clof m g + i)) + hka m (cly m (clof m g + i)) (clk m (clof m g + i))) (pZ (ba (hqm m (cly m (clof m g + i))) (clq m (clof m g + i))) (bZ (hqm m (cly m (clof m g + i))) (clq m (clof m g + i))) (hka m (cly m (clof m g + i)) (clk m (clof m g + i))) (hkZ m (cly m (clof m g + i)) (clk m (clof m g + i)))) x = att m (pra m (clof m g + i)) (prZ m (clof m g + i)) 0 x
  · rw [att0]; /-> ⊢ … = ga (pra m (clof m g + i)) (prZ m (clof m g + i)) x -/ rfl
omit hm in
theorem heavy (P : Pw.Facts) (hc : c < nC) (tv : Trial v) (x : ℕ → ℝ) : 2 * ip (ch c (lc (nH (mc c)) x (hv (mc c)))) v ≤
    2 * dot (nH (mc c)) x (fun i => ip (ch c (col (mc c) i)) v) + dot (nH (mc c)) x (fun i => hW (mc c) / hlam (mc c) i * x i) + hTh (mc c) * Pf kap v v := by
  have hm := mc_lt hc
  --> hm : mc c < nM
  have IG := invG P 2 (by omega)
  --> IG : Inv kap (nG 2) (Gc 2) (Gt 2)
  have M := mGB (c := Gc 2) IG.t0
  --> M : Mult (GB (nG 2) (Gc 2) (Gt 2))
  have rc {g} (hg : g < ncl (mc c)) (i) (hi : i < cln (mc c) g + clr (mc c) g) : Rad (cat (mc c) g i) := rad_att (cla_pos H V hm hg hi) _ _ _
  have re {g} (hg : g < ncl (mc c)) (i) : Rad (err (mc c) g i) := rad_lc (rc hg) _
  have e : ip (ch c (lc (nH (mc c)) x (hv (mc c)))) v = _ := ((Rep.sumr (n := nH (mc c)) fun i hi => (rip ((rad_col H V hm i (by unfold nCo; omega)).ch c).rapid tv.rapid).mul (x i)).add
    (Rep.sumr fun g hg => Rep.sumr (n := nH (mc c)) fun i _ => (rip ((re hg i).ch c).rapid tv.rapid).mul (x i))).val fun z => by
      --> z : Space
      --> ⊢ ch c (lc (nH (mc c)) x (hv (mc c))) z * v z = ∑ i ∈ range (nH (mc c)), x i * (ch c (col (mc c) i) z * v z) + ∑ i ∈ range (ncl (mc c)), ∑ i_1 ∈ range (nH (mc c)), x i_1 * (ch c (err (mc c) i i_1) z * v z)
      rw [sum_comm, ← sum_add_distrib, ch_lc, lc, sum_mul]; refine sumc fun i hi => ?_
      --> i : ℕ;  hi : i < nH (mc c)
      --> ⊢ x i * ch c (hv (mc c) i) z * v z = x i * (ch c (col (mc c) i) z * v z) + ∑ x_1 ∈ range (ncl (mc c)), x i * (ch c (err (mc c) x_1 i) z * v z)
      simp only [ch, Fm, hv_split H V hm hi, ← mul_sum, ← sum_mul]; /-> ⊢ x i * ((zc c * ze z ^ mc c).re * (col (mc c) i z + ∑ g ∈ range (ncl (mc c)), err (mc c) g i z)) * v z = x i * ((zc c * ze z ^ mc c).re * col (mc c) i z * v z) + x i * (((zc c * ze z ^ mc c).re * ∑ g ∈ range (ncl (mc c)), err (mc c) g i z) * v z) -/ ring
  --> e : ip (ch c (lc (nH (mc c)) x (hv (mc c)))) v = ∑ i ∈ range (nH (mc c)), x i * ip (ch c (col (mc c) i)) v + ∑ i ∈ range (ncl (mc c)), ∑ i_1 ∈ range (nH (mc c)), x i_1 * ip (ch c (err (mc c) i i_1)) v
  rw [e, mul_add, add_assoc]; refine add_le_add le_rfl ?_
  --> ⊢ 2 * ∑ i ∈ range (ncl (mc c)), ∑ i_1 ∈ range (nH (mc c)), x i_1 * ip (ch c (err (mc c) i i_1)) v ≤ (dot (nH (mc c)) x …) + hTh (mc c) * Pf kap v v
  simp only [dot, hW, hTh, sum_div, sum_mul, mul_sum]
  --> ⊢ ∑ x_1 ∈ range (ncl (mc c)), ∑ i ∈ range (nH (mc c)), 2 * (x i * ip (ch c (err (mc c) x_1 i)) v) ≤ ∑ x_1 ∈ range (nH (mc c)), ∑ i ∈ range (ncl (mc c)), x x_1 * (clw (mc c) i / hlam (mc c) x_1 * x x_1) + ∑ i ∈ range (ncl (mc c)), clT i (mc c) * Pf kap v v
  rw [sum_comm (s := range (nH _)), ← sum_add_distrib]; refine suml fun g hg => ?_
  --> g : ℕ;  hg : g < ncl (mc c)
  --> ⊢ ∑ i ∈ range (nH (mc c)), 2 * (x i * ip (ch c (err (mc c) g i)) v) ≤ ∑ x_1 ∈ range (nH (mc c)), x x_1 * (clw (mc c) g / hlam (mc c) x_1 * x x_1) + clT g (mc c) * Pf kap v v
  have eO : ∀ i < cln (mc c) g + clr (mc c) g, ∀ j < cln (mc c) g + clr (mc c) g, Bh (GB (nG 2) (Gc 2) (Gt 2)) (mc c) (cat (mc c) g i) (cat (mc c) g j) =
      ovG 2 (mc c) (cla (mc c) g i) (clZ (mc c) g i) (clt (mc c) g i) (cla (mc c) g j) (clZ (mc c) g j) (clt (mc c) g j) :=
    fun i hi j hj => GB_att P (by omega) (cla_pos H V hm hg hi) (cla_pos H V hm hg hj) _ _ _ _ _
  have eE : clE (mc c) g = ∑ i ∈ range (nH (mc c)), hlam (mc c) i * Bh (GB (nG 2) (Gc 2) (Gt 2)) (mc c) (err (mc c) g i) (err (mc c) g i) := by
    have := quad_tri (cln (mc c) g + clr (mc c) g) (M := fun i j => ovG 2 (mc c) (cla (mc c) g i) (clZ (mc c) g i) (clt (mc c) g i) (cla (mc c) g j) (clZ (mc c) g j) (clt (mc c) g j) *
      ∑ k ∈ range (nH (mc c)), hlam (mc c) k * clc (mc c) g k i (prK (mc c) (clof (mc c) g + i)) * clc (mc c) g k j (prK (mc c) (clof (mc c) g + j)))
      (fun i hi j hj => by rw [← eO i hi j hj, ← eO j hj i hi, (M.h _).symm]; congr! 2; ring) fun _ => 1
    simp only [quad, one_mul, mul_one] at this
    refine this.trans ?_
    --> ⊢ ∑ x ∈ range (cln (mc c) g + clr (mc c) g), ∑ x_1 ∈ range (cln (mc c) g + clr (mc c) g), ovG 2 (mc c) (cla (mc c) g x) (clZ (mc c) g x) (clt (mc c) g x) (cla (mc c) g x_1) (clZ (mc c) g x_1) (clt (mc c) g x_1) * ∑ k ∈ range (nH (mc c)), hlam (mc c) k * clc (mc c) g k x (prK (mc c) (clof (mc c) g + x)) * clc (mc c) g k x_1 (prK (mc c) (clof (mc c) g + x_1)) = …
    simp only [err, (M.h _).lc2 (rc hg) (rc hg) eO, mul_sum]
    rw [sum_comm (s := range (nH _))]; congr! 1; rw [sum_comm]; congr! 2; /-> a✝² : x✝² ∈ range (cln (mc c) g + clr (mc c) g);  a✝¹ : x✝¹ ∈ range (nH (mc c));  a✝ : x✝ ∈ range (cln (mc c) g + clr (mc c) g)  ⊢ (long) -/ ring
  rw [clT, if_pos hg, eE, sum_div, sum_mul, ← sum_add_distrib]; refine suml fun i hi => ?_
  --> i : ℕ;  hi : i < nH (mc c)
  --> ⊢ … ≤ x i * (clw (mc c) g / hlam (mc c) i * x i) + hlam (mc c) i * Bh (GB (nG 2) (Gc 2) (Gt 2)) (mc c) (err (mc c) g i) (err (mc c) g i) / clw (mc c) g * Pf kap v v
  have l := (V.1 _ hm).2.2.1 i hi; have w := ((V.1 _ hm).2.2.2.2.1 g hg).2.1
  --> l : 0 < hlam (mc c) i;  w : 0 < clw (mc c) g
  have r := ((re hg i).ch c).rapid
  --> r : Rapid (ch c (err (mc c) g i))
  have n := IG.nonneg _ r
  --> n : 0 ≤ GB (nG 2) (Gc 2) (Gt 2) (ch c (err (mc c) g i)) (ch c (err (mc c) g i))
  have := discrim_le_zero (a := GB (nG 2) (Gc 2) (Gt 2) (ch c (err (mc c) g i)) (ch c (err (mc c) g i))) (b := -2 * ip (ch c (err (mc c) g i)) v) (c := Pf kap v v) fun t => by
    --> t : ℝ
    --> ⊢ 0 ≤ GB (nG 2) (Gc 2) (Gt 2) (ch c (err (mc c) g i)) (ch c (err (mc c) g i)) * (t * t) + -2 * ip (ch c (err (mc c) g i)) v * t + Pf kap v v
    have := IG.dual (r.const_mul t) tv one_pos
    --> this : 2 * ip (fun x => t * ch c (err (mc c) g i) x) v ≤ (1 / 1 * GB (nG 2) (Gc 2) (Gt 2) (fun x => t * ch c (err (mc c) g i) x) fun x => t * ch c (err (mc c) g i) x) + 1 * Pf kap v v
    rw [bip.mull r tv.rapid, (bGB IG.t0).mul2 r r] at this; /-> this : 2 * (t * ip (ch c (err (mc c) g i)) v) ≤ 1 / 1 * (t * t * GB (nG 2) (Gc 2) (Gt 2) (ch c (err (mc c) g i)) (ch c (err (mc c) g i))) + 1 * Pf kap v v -/ linarith
  --> this : discrim (GB (nG 2) (Gc 2) (Gt 2) (ch c (err (mc c) g i)) (ch c (err (mc c) g i))) (-2 * ip (ch c (err (mc c) g i)) v) (Pf kap v v) ≤ 0
  rw [M.ch (re hg i) (re hg i), if_pos rfl, discrim] at this
  --> this : (-2 * ip (ch c (err (mc c) g i)) v) ^ 2 - 4 * Bh (GB (nG 2) (Gc 2) (Gt 2)) (mc c) (err (mc c) g i) (err (mc c) g i) * Pf kap v v ≤ 0
  generalize ip (ch c (err (mc c) g i)) v = z at *
  --> z : ℝ
  --> this : (-2 * z) ^ 2 - 4 * Bh (GB (nG 2) (Gc 2) (Gt 2)) (mc c) (err (mc c) g i) (err (mc c) g i) * Pf kap v v ≤ 0
  --> ⊢ 2 * (x i * z) ≤ …
  field_simp
  --> ⊢ 2 * x i * z * clw (mc c) g * hlam (mc c) i ≤ x i ^ 2 * clw (mc c) g ^ 2 + hlam (mc c) i ^ 2 * … * Pf kap v v
  nlinarith [sq_nonneg (x i * clw (mc c) g - hlam (mc c) i * z), mul_nonpos_of_nonneg_of_nonpos (sq_nonneg (hlam (mc c) i)) this]
theorem df_mats (s) (u ξ : ℕ → ℝ) :
    (∑ y ∈ range 3, ∑ j ∈ range (nF s (min y 1)), tw m y * Bh Tf (tm m y) (lc (nd m) ξ (Vd s m y j)) (lc (nd m) ξ (Vd s m y j)) = dot (nd m) ξ (mv (nd m) (Tx s m) ξ)) ∧
    ∑ y ∈ range 3, ∑ j ∈ range (nF s (min y 1)), tw m y * Bh ip (tm m y) (lc (nd m) ξ (Vd s m y j)) (dn s y j (lc (n0 m) u (bb m))) = dot (nd m) ξ (mv (n0 m) (Bxo s m) u) := by
  have ra {y} (hy : y < 3) (k) (hk : k < nAy m y) : Rad (aux m y k) := rad_ga (Aa_pos H V hm hy hk) _
  have rV {y} (hy : y < 3) (j) : ∀ d < nd m, Rad (Vd s m y j d) := fun d _ => rad_Vd H V hm hy s j d
  have sw (n) (X : ℕ → ℕ → ℕ → ℕ → ℝ) (u : ℕ → ℝ) : ∑ y ∈ range 3, ∑ j ∈ range (nF s (min y 1)), tw m y * dot (nd m) ξ (mv n (X y j) u) =
      dot (nd m) ξ (mv n (fun d e => ∑ y ∈ range 3, ∑ j ∈ range (nF s (min y 1)), tw m y * X y j d e) u) := by
    simp only [dot, mv, sum_sigma' (range 3)]; simp only [mul_sum, sum_mul]; rw [sum_comm]; congr! 1; rw [sum_comm]; congr! 2; /-> a✝² : x✝² ∈ range (nd m);  a✝¹ : x✝¹ ∈ range n;  x✝ : (_ : ℕ) × ℕ;  a✝ : x✝ ∈ (range 3).sigma fun a => range (nF s (min a 1))  ⊢ tw m x✝.fst * (ξ x✝² * (X x✝.fst x✝.snd x✝² x✝¹ * u x✝¹)) = ξ x✝² * (tw m x✝.fst * X x✝.fst x✝.snd x✝² x✝¹ * u x✝¹) -/ ring
  constructor
  --> ⊢ ∑ y ∈ range 3, ∑ j ∈ range (nF s (min y 1)), tw m y * Bh Tf (tm m y) (lc (nd m) ξ (Vd s m y j)) (lc (nd m) ξ (Vd s m y j)) = dot (nd m) ξ (mv (nd m) (Tx s m) ξ)
  · refine Eq.trans (sumc fun y hy => sumc fun j _ => ?_) (sw _ (fun y j d e => ∑ k ∈ range (nAy m y), cV s m y j d k * TcV s m y j e k) ξ)
    --> y : ℕ;  hy : y < 3;  j : ℕ;  x✝ : j < nF s (min y 1)
    --> ⊢ … = tw m y * dot (nd m) ξ (mv (nd m) (fun d e => ∑ k ∈ range (nAy m y), cV s m y j d k * TcV s m y j e k) ξ)
    exact congrArg _ ((mT.h _).lcd (rV hy j) (rV hy j) (fun d _ e _ => (mT.h _).lc2 (M := TA m y) (ra hy) (ra hy) (fun k hk l hl => T_ga (Aa_pos H V hm hy hk) (Aa_pos H V hm hy hl) _ _ _) _ _) _ _)
  --> ⊢ ∑ y ∈ range 3, ∑ j ∈ range (nF s (min y 1)), tw m y * Bh ip (tm m y) (lc (nd m) ξ (Vd s m y j)) (dn s y j (lc (n0 m) u (bb m))) = dot (nd m) ξ (mv (n0 m) (Bxo s m) u)
  have dl (y j n x u) : dn s y j (lc n x u) = lc n x fun i => dn s y j (u i) := by simp only [dn, mulc (orb _ _ _), rk_lc]
  rw [lc_bb]
  --> ⊢ ∑ y ∈ range 3, ∑ j ∈ range (nF s (min y 1)), tw m y * Bh ip (tm m y) (lc (nd m) ξ (Vd s m y j)) (dn s y j (lc (n0 m) (fun i => ∑ k ∈ range (n0 m), if i ≤ k then u k * bC m k i else 0) (gb m))) = …
  refine Eq.trans (sumc fun y hy => sumc fun j _ => ?_) ((sw (n0 m) (fun y j d p => ∑ k ∈ range (nAy m y), cV s m y j d k * B3 s m y j k p)
    fun i => ∑ k ∈ range (n0 m), if i ≤ k then u k * bC m k i else 0).trans (dotc (fun _ _ => rfl) fun d _ => ?_))
  --> y : ℕ;  hy : y < 3;  j : ℕ;  x✝ : j < nF s (min y 1)
  --> ⊢ … = tw m y * dot (nd m) ξ (mv (n0 m) (fun d p => ∑ k ∈ range (nAy m y), cV s m y j d k * B3 s m y j k p) fun i => ∑ k ∈ range (n0 m), if i ≤ k then u k * bC m k i else 0)
  · have rd (p) (hp : p < n0 m) := rad_dn H (rad_gb0 H hm p hp) s y j
    --> rd : ∀ p < n0 m, Rad (dn s y j (gb m p))
    rw [dl]; refine congrArg _ ((mip.h _).lcd (rV hy j) rd (fun d _ p hp => ((mip.h _).lcl (ra hy) (rd p hp) _).trans (sumc fun k hk => congrArg _ ?_)) _ _)
    --> d : ℕ;  x✝ : d < nd m;  p : ℕ;  hp : p < n0 m;  k : ℕ;  hk : k < nAy m y
    --> ⊢ Bh ip (tm m y) (aux m y k) (dn s y j (gb m p)) = B3 s m y j k p
    have ho : min y 1 < nM := lt5 H (by omega)
    rw [B3, if_pos ⟨hk, hp⟩, dn, orb, rk_lc]
    --> ⊢ Bh ip (tm m y) (aux m y k) (lc (n0 (min y 1)) (ph s (min y 1) j) fun i => rk (y = 2) (mul (gb (min y 1) i) (gb m p))) = ∑ q ∈ range (n0 (min y 1)), O3 m y k p q * ph s (min y 1) j q
    refine ((mip.h _).lcr (fun q hq => ((rad_gb0 H ho q hq).mul (rad_gb0 H hm p hp)).rk _) (ra hy k hk) _).trans (sumc fun q hq => ?_)
    --> q : ℕ;  hq : q < n0 (min y 1)
    --> ⊢ Bh ip (tm m y) (aux m y k) (rk (y = 2) fun x => gb (min y 1) q x * gb m p x) * ph s (min y 1) j q = O3 m y k p q * ph s (min y 1) j q
    have a := add_pos (ba_pos0 H ho hq) (ba_pos0 H hm hp)
    --> a : 0 < ba (min y 1) q + ba m p
    congr 1
    --> ⊢ Bh ip (tm m y) (aux m y k) (rk (y = 2) fun x => gb (min y 1) q x * gb m p x) = O3 m y k p q
    erw [rk_ga (y = 2) a]
    --> ⊢ (Bh ip (tm m y) (aux m y k) fun x => pK (ba (min y 1) q) (bZ (min y 1) q) (ba m p) (bZ m p) * rk (y = 2) (ga (ba (min y 1) q + ba m p) (pZ (ba (min y 1) q) (bZ (min y 1) q) (ba m p) (bZ m p))) x) = O3 m y k p q
    rw [(mip.h _).mulr ((rad_ga a _).rk _) (ra hy k hk), O3, if_pos ⟨hk, hp, hq⟩, ← ip_att (Aa_pos H V hm hy hk) a, att0]
    --> ⊢ … * Bh ip (tm m y) (aux m y k) (rk (y = 2) …) = pK (ba (min y 1) q) (bZ (min y 1) q) (ba m p) (bZ m p) * Bh ip (tM m y) (ga (Aa (tM m y) k) (AZ (tM m y) k)) (att (tM m y) (ba (min y 1) q + ba m p) (qZ m (min y 1) p q) (if y = 2 then 1 else 0))
    unfold rk; split_ifs
    --> h✝ : y = 2
    --> ⊢ (… * Bh ip (tm m y) (aux m y k) fun x => r2 x * ga (ba (min y 1) q + ba m p) … x) = … * Bh ip (tM m y) … (att (tM m y) (ba (min y 1) q + ba m p) (qZ m (min y 1) p q) 1)
    · rw [att1 a]; /-> ⊢ … = … * Bh ip (tM m y) … fun x => r2 x * ga (ba (min y 1) q + ba m p) (qZ m (min y 1) p q) x -/ rfl
    --> h✝ : ¬y = 2
    --> ⊢ … * Bh ip (tm m y) (aux m y k) … = … * Bh ip (tM m y) … (att (tM m y) (ba (min y 1) q + ba m p) (qZ m (min y 1) p q) 0)
    · rw [att0]; /-> ⊢ … = … * Bh ip (tM m y) … (ga (ba (min y 1) q + ba m p) (qZ m (min y 1) p q)) -/ rfl
  --> d : ℕ;  x✝ : d < nd m
  --> ⊢ mv (n0 m) (fun d e => ∑ y ∈ range 3, ∑ j ∈ range (nF s (min y 1)), tw m y * ∑ k ∈ range (nAy m y), cV s m y j d k * B3 s m y j k e) … d = mv (n0 m) (Bxo s m) u d
  · change mv (n0 m) (Bxr s m) _ d = _
    --> ⊢ mv (n0 m) (Bxr s m) … d = mv (n0 m) (Bxo s m) u d
    simp only [mv, mul_sum]; rw [sum_comm]; refine sumc fun k hk => ?_
    --> k : ℕ;  hk : k < n0 m
    --> ⊢ (∑ x ∈ range (n0 m), Bxr s m d x * if x ≤ k then u k * bC m k x else 0) = Bxo s m d k * u k
    rw [Bxo, sum_mul, ← sum_ext (show k + 1 ≤ n0 m from hk)]; congr! 1; /-> a✝ : x✝ ∈ range (n0 m)  ⊢ (Bxr s m d x✝ * if x✝ ≤ k then u k * bC m k x✝ else 0) = if x✝ < k + 1 then Bxr s m d x✝ * bC m k x✝ * u k else 0 -/ split_ifs <;> first | omega | ring1
end HF
end
end

-- Module Sch
def Sch.Facts : Prop :=
  (((0 : ℝ) < Numerics.«tB») ∧ (((0 : ℝ) < Numerics.«tP») ∧ (((0 : ℝ) < Numerics.«hB») ∧ (((Numerics.«wa» (0 : ℕ)) = (0 : ℝ)) ∧ (((Numerics.«it» (0 : ℕ)) = (0 : ℝ)) ∧ (((Numerics.«eb» Numerics.«nE») = (0 : ℝ)) ∧ ((∀ «j» : ℕ, «j» < (Numerics.«nw» + (1 : ℕ)) → (((0 : ℝ) ≤ … (the rest restates the numerics in Lean)
section
noncomputable section
namespace HF
open QM Real Finset Numerics
variable {f g u v : Fn} {e j : ℕ}
def ev (e : ℕ) (v : Fn) : Fn := fun x => ga (eb e) (eZ e) x * v x
def PH (t : ℝ) (v : Fn) : ℝ := ∑ j ∈ range (nw + 1), wc j / √(1 + wa j * t) ^ 3 * HG (t / (1 + wa j * t)) v v
def qf (u v : Fn) : ℝ := GB (nI + 1) iy it u v + (∑ e ∈ range nE, GB (nlo e) (loy e) (lot e) (ev e u) (ev e v) + ∑ e ∈ range nE, GB (nhi e) (hiy e) (hit e) (ev e u) (ev e v))
def Φf (v : Fn) : ℝ := ∑ j ∈ range (nI + 1), iy j * PH (it j) v + (∑ e ∈ range nE, ∑ j ∈ range (nlo e), loy e j * PH (lot e j) (ev e v) +
  ∑ e ∈ range nE, ∑ j ∈ range (nhi e), hiy e j * PH (hit e j) (ev e v))
def Nx (v : Fn) (c : ℕ) : ℕ → ℝ := mv (nb (mc c)) (Nm (mc c)) (co v c)
def Nf (u v : Fn) : ℝ := ∑ c ∈ range nC, dot (nb (mc c)) (co u c) (Nx v c)
theorem Nf_symm (u v) : Nf u v = Nf v u := sumc fun c _ => by rw [dot_comm, Nx, dot_tr, Nx]; congr 2; ext k l; /-> k l : ℕ  ⊢ Nm (mc c) l k = Nm (mc c) k l -/ simp only [Nm, max_comm, min_comm]
def Af (u v : Fn) : ℝ := (tB + tP) * Tf u v + cB * ip u v - Nf u v
def LR : KL := ⟨nE, fun e => nre e + (nlo e + nlo e), Rlw, eZ, Rla, Rlb, Rlt⟩
variable (S : Sch.Facts)
include S
theorem eb_pos (he : e < nE) : 0 < eb e := by obtain ⟨-, a, b, -⟩ := S.2.1 e he; unfold dE at b; /-> a : 0 ≤ eb (epa e);  b : 0 < eb e - eb (epa e) -/ linarith
theorem lot_pos (he : e < nE) (hj : j < nlo e) : 0 < lot e j := (S.2.1 e he).2.2.2.2.2.2.2.2.1 j hj
theorem ret_pos (he : e < nE) (hj : j < nre e) : 0 < ret e j := (S.2.1 e he).2.2.2.2.2.2.2.2.2.1 j hj
theorem hit_pos (he : e < nE) (hj : j < nhi e) : 0 < hit e j := ((S.2.1 e he).2.2.2.2.2.2.2.2.2.2 j hj).1
theorem ht1_pos (he : e < nE) (hj : j < nhi e) : 0 < ht1 e j := by
  obtain ⟨a, -, -, -, -, b, -⟩ := (S.2.1 e he).2.2.2.2.2.2.2.2.2.2 j hj
  --> a : 0 < hit e j;  b : dH (eb e) (hit e j) * cD (eb e) (hit e j) < 1
  have := eb_pos S he; have := S.1.2.2.1
  --> this✝ : 0 < eb e;  this : 0 < hB
  exact div_pos (by unfold cD; positivity) (sub_pos.2 b)
theorem it_nn : ∀ j < nI + 1, 0 ≤ it j
  | 0, _ => S.1.2.2.2.2.1.ge
  | j + 1, h => (S.1.2.2.2.2.2.2.2.1 j (by omega)).le
theorem rev (he : e < nE) (hv : Rapid v) : Rapid (ev e v) := rga (eb_pos S he).le _ hv
theorem ev_root (v) : ev nE v = v := by ext; /-> x✝ : Space  ⊢ ev nE v x✝ = v x✝ -/ simp [ev, S.1.2.2.2.2.2.1, ga_zero]
theorem Ps_pa (he : e < nE) (t v) : Ps (eZ e) (eb e) t (dE e) v = fac (dE e) t * HG (t / (1 + dE e * t)) (ev (epa e) v) (ev (epa e) v) := by
  rw [Ps, show eb e - dE e = eb (epa e) by simp [dE]]
  --> ⊢ 1 / √(1 + dE e * t) ^ 3 * SW (eZ e) (eb (epa e)) (eb (epa e)) (t / (1 + dE e * t)) v v = …
  unfold ev SW fac
  --> ⊢ (1 / √(1 + dE e * t) ^ 3 * HG (t / (1 + dE e * t)) (fun x => ga (eb (epa e)) (eZ e) x * v x) fun x => ga (eb (epa e)) (eZ e) x * v x) = 1 / √(1 + dE e * t) ^ 3 * HG (t / (1 + dE e * t)) (fun x => ga (eb (epa e)) (eZ (epa e)) x * v x) fun x => ga (eb (epa e)) (eZ (epa e)) x * v x
  rcases (S.2.1 e he).2.2.2.1 with h | h <;> simp only [h, ga_zero]
theorem kids (X : ℕ → Fn → ℝ) (v) : ∑ e ∈ range nE, ∑ f ∈ range nE, (if epa f = e then X f (ev e v) else 0) + ∑ f ∈ range nE, (if epa f = nE then X f v else 0) =
    ∑ f ∈ range nE, X f (ev (epa f) v) := by
  have := sum_range_succ (fun e => ∑ f ∈ range nE, if epa f = e then X f (ev e v) else 0) nE
  --> this : (∑ x ∈ range (nE + 1), ∑ f ∈ range nE, if epa f = x then X f (ev x v) else 0) = (∑ x ∈ range nE, ∑ f ∈ range nE, if epa f = x then X f (ev x v) else 0) + ∑ f ∈ range nE, if epa f = nE then X f (ev nE v) else 0
  rw [ev_root S] at this
  --> this : … = … + ∑ f ∈ range nE, if epa f = nE then X f v else 0
  rw [← this, sum_comm]; /-> ⊢ (∑ y ∈ range nE, ∑ x ∈ range (nE + 1), if epa y = x then X y (ev x v) else 0) = ∑ f ∈ range nE, X f (ev (epa f) v) -/ exact sumc fun f hf => by rw [sum_ite_eq, if_pos (mem_range.2 (S.2.1 f hf).1)]
theorem adm_qf : Adm (gsum (nw + 1) wc wa) qf Φf := by
  have A {t} (ht : 0 ≤ t) := adm_HG (c := wc) (fun j hj => (S.1.2.2.2.2.2.2.1 j hj).2) ht
  --> A : ∀ {t : ℝ}, 0 ≤ t → Adm (gsum (nw + 1) wc wa) (HG t) fun v => ∑ j ∈ range (nw + 1), wc j / √(1 + wa j * t) ^ 3 * HG (t / (1 + wa j * t)) v v
  exact (Adm.sum fun j hj => (A (it_nn S j hj)).mul (iy j)).add
    ((Adm.sum fun e he => Adm.sum fun j hj => ((A (lot_pos S he hj).le).env (eb_pos S he).le (eZ e)).mul (loy e j)).add
      (Adm.sum fun e he => Adm.sum fun j hj => ((A (hit_pos S he hj).le).env (eb_pos S he).le (eZ e)).mul (hiy e j)))
theorem qf_pos (v) (hv : Rapid v) : (iy 0 - ∑ e ∈ range (nE + 1), eps e) * ip v v ≤ qf v v := by
  have tr (e : ℕ) {v} (hv : Rapid v) := MF.sum (n := nE) fun f hf => (MF.gs hv (-(xw f * fac (dE f) (xt f))) (t := xt f / (1 + dE f * xt f)) (by
    --> hv✝ : Rapid v✝;  e f : ℕ;  hf : f < nE  ⊢ 0 ≤ xt f / (1 + dE f * xt f)
    obtain ⟨-, -, a, -, -, b, -⟩ := S.2.1 f hf; positivity)).ite (epa f = e)
  --> tr : ∀ (e : ℕ) {v : Space → ℝ}, Rapid v → MF v (fun r R k => ∑ j ∈ range nE, if epa j = e then pg (-(xw j * fac (dE j) (xt j))) (xt j / (1 + dE j * xt j)) r R k else 0) (∑ j ∈ range nE, if epa j = e then -(xw j * fac (dE j) (xt j)) * HG (xt j / (1 + dE j * xt j)) v v else 0)
  have a := suml fun e he => ((((MF.sum fun j hj => MF.gs (rev S he hv) (loy e j) (lot_pos S he hj).le).add (MF.sum fun j hj => MF.gs (rev S he hv) (hiy e j) (hit_pos S he hj).le)).add
    (MF.gs (rev S he hv) (xw e) (S.2.1 e he).2.2.2.2.2.1.le)).add (tr e (rev S he hv))).le (S.2.2.2.2.2.2.1 e he) (rev S he hv)
  --> a : ∑ i ∈ range nE, -eps i * ip (ev i v) (ev i v) ≤ ∑ i ∈ range nE, (∑ j ∈ range (nlo i), loy i j * HG (lot i j) (ev i v) (ev i v) + ∑ j ∈ range (nhi i), hiy i j * HG (hit i j) (ev i v) (ev i v) + xw i * HG (xt i) (ev i v) (ev i v) + ∑ j ∈ range nE, if epa j = i then -(xw j * fac (dE j) (xt j)) * HG (xt j / (1 + dE j * xt j)) (ev i v) (ev i v) else 0)
  have b := ((MF.sum (n := nI) fun j hj => MF.gs hv (iy (j + 1)) (it_nn S (j + 1) (by omega))).add (tr nE hv)).le S.2.2.2.2.1 hv
  --> b : -eps nE * ip v v ≤ ∑ j ∈ range nI, iy (j + 1) * HG (it (j + 1)) v v + ∑ j ∈ range nE, if epa j = nE then -(xw j * fac (dE j) (xt j)) * HG (xt j / (1 + dE j * xt j)) v v else 0
  have c := kids S (fun f v => -(xw f * fac (dE f) (xt f)) * HG (xt f / (1 + dE f * xt f)) v v) v
  --> c : ((∑ e ∈ range nE, ∑ f ∈ range nE, if epa f = e then -(xw f * fac (dE f) (xt f)) * HG (xt f / (1 + dE f * xt f)) (ev e v) (ev e v) else 0) + ∑ f ∈ range nE, if epa f = nE then -(xw f * fac (dE f) (xt f)) * HG (xt f / (1 + dE f * xt f)) v v else 0) = ∑ f ∈ range nE, -(xw f * fac (dE f) (xt f)) * HG (xt f / (1 + dE f * xt f)) (ev (epa f) v) (ev (epa f) v)
  have d := suml (n := nE) fun e he => mul_le_mul_of_nonneg_left (env_le (eb_pos S he).le (eZ e) hv) (S.2.1 e he).2.2.2.2.2.2.2.1
  --> d : (∑ i ∈ range nE, eps i * ip (fun x => ga (eb i) (eZ i) x * v x) fun x => ga (eb i) (eZ i) x * v x) ≤ ∑ i ∈ range nE, eps i * ip v v
  have k := suml (n := nE) (a := fun e => xw e * HG (xt e) (ev e v) (ev e v)) (b := fun f => xw f * fac (dE f) (xt f) * HG (xt f / (1 + dE f * xt f)) (ev (epa f) v) (ev (epa f) v)) fun e he => by
    --> e : ℕ;  he : e < nE
    --> ⊢ xw e * HG (xt e) (ev e v) (ev e v) ≤ xw e * fac (dE e) (xt e) * HG (xt e / (1 + dE e * xt e)) (ev (epa e) v) (ev (epa e) v)
    obtain ⟨-, p, a, -, w, b, -⟩ := S.2.1 e he
    --> p : 0 ≤ eb (epa e);  a : 0 < dE e;  w : 0 ≤ xw e;  b : 0 < xt e
    rw [mul_assoc, ← Ps_pa S he]; /-> ⊢ xw e * HG (xt e) (ev e v) (ev e v) ≤ xw e * Ps (eZ e) (eb e) (xt e) (dE e) v -/ exact mul_le_mul_of_nonneg_left (Ps_mono a.le (sub_le_self _ p) b hv _) w
  --> k : ∑ i ∈ range nE, xw i * HG (xt i) (ev i v) (ev i v) ≤ ∑ i ∈ range nE, xw i * fac (dE i) (xt i) * HG (xt i / (1 + dE i * xt i)) (ev (epa i) v) (ev (epa i) v)
  rw [qf, GB, sum_range_succ eps, sum_range_succ', S.1.2.2.2.2.1, HG_zero hv hv]
  --> ⊢ (iy 0 - (∑ x ∈ range nE, eps x + eps nE)) * ip v v ≤ ∑ k ∈ range nI, iy (k + 1) * HG (it (k + 1)) v v + iy 0 * ip v v + (∑ e ∈ range nE, GB (nlo e) (loy e) (lot e) (ev e v) (ev e v) + ∑ e ∈ range nE, GB (nhi e) (hiy e) (hit e) (ev e v) (ev e v))
  simp only [sum_add_distrib, neg_mul, sum_neg_distrib, ← sum_mul, GB] at a b c d ⊢
  --> a : -∑ x ∈ range nE, eps x * ip (ev x v) (ev x v) ≤ ∑ x ∈ range nE, ∑ j ∈ range (nlo x), loy x j * HG (lot x j) (ev x v) (ev x v) + ∑ x ∈ range nE, ∑ j ∈ range (nhi x), hiy x j * HG (hit x j) (ev x v) (ev x v) + ∑ x ∈ range nE, xw x * HG (xt x) (ev x v) (ev x v) + ∑ x ∈ range nE, ∑ x_1 ∈ range nE, if epa x_1 = x then -(xw x_1 * fac (dE x_1) (xt x_1) * HG (xt x_1 / (1 + dE x_1 * xt x_1)) (ev x v) (ev x v)) else 0
  --> b : -(eps nE * ip v v) ≤ … + ∑ x ∈ range nE, if epa x = nE then -(xw x * fac (dE x) (xt x) * HG (xt x / (1 + dE x * xt x)) v v) else 0
  --> c : ((∑ x ∈ range nE, ∑ x_1 ∈ range nE, if epa x_1 = x then -(xw x_1 * fac (dE x_1) (xt x_1) * HG (xt x_1 / (1 + dE x_1 * xt x_1)) (ev x v) (ev x v)) else 0) + ∑ x ∈ range nE, if epa x = nE then -(xw x * fac (dE x) (xt x) * HG (xt x / (1 + dE x * xt x)) v v) else 0) = -∑ x ∈ range nE, xw x * fac (dE x) (xt x) * HG (xt x / (1 + dE x * xt x)) (ev (epa x) v) (ev (epa x) v)
  --> d : … ≤ (∑ i ∈ range nE, eps i) * ip v v
  --> ⊢ … ≤ … + (∑ e ∈ range nE, ∑ j ∈ range (nlo e), loy e j * HG (lot e j) (ev e v) (ev e v) + ∑ e ∈ range nE, ∑ j ∈ range (nhi e), hiy e j * HG (hit e j) (ev e v) (ev e v))
  unfold ev at *; linarith
theorem hi_le (he : e < nE) (hj : j < nhi e) (hv : Rapid v) : 2 * bB * (hiy e j * HG (hit e j) (ev e (Gop hB v)) (ev e v)) ≤
    2 * bB * hiy e j * hie e j * ip v v + hc2 e j * (1 - hth e j) * HG (ht1 e j) (ev e v) (ev e v) +
      hc2 e j * hth e j * fac (dE e) (ht1 e j) * HG (ht1 e j / (1 + dE e * ht1 e j)) (ev (epa e) v) (ev (epa e) v) := by
  obtain ⟨-, p, d, -, -, -, -, -, -, -, k⟩ := S.2.1 e he
  --> p : 0 ≤ eb (epa e);  d : 0 < dE e
  --> k : ∀ j < nhi e, 0 < hit e j ∧ 0 ≤ hiy e j ∧ 0 < hin e j ∧ 0 ≤ hie e j ∧ dH (eb e) (hit e j) < dE e ∧ dH (eb e) (hit e j) * cD (eb e) (hit e j) < 1 ∧ hs2 (eZ e) (eb e) (hit e j) ≤ hie e j ^ 2
  obtain ⟨ht, hy, -, h0, h1, h2, h3⟩ := k j hj
  --> ht : 0 < hit e j;  hy : 0 ≤ hiy e j;  h0 : 0 ≤ hie e j;  h1 : dH (eb e) (hit e j) < dE e
  --> h2 : dH (eb e) (hit e j) * cD (eb e) (hit e j) < 1;  h3 : hs2 (eZ e) (eb e) (hit e j) ≤ hie e j ^ 2
  have hb := eb_pos S he; have hh := S.1.2.2.1; have t1 := ht1_pos S he hj
  --> hb : 0 < eb e;  hh : 0 < hB;  t1 : 0 < ht1 e j
  have hD : 0 < cD (eb e) (hit e j) := by unfold cD; /-> ⊢ 0 < hB + hit e j + eb e * hB * hit e j -/ positivity
  have hd : 0 < dH (eb e) (hit e j) := by unfold dH; /-> ⊢ 0 < eb e ^ 2 * hB * hit e j / (2 * cD (eb e) (hit e j)) -/ positivity
  have hbb : 0 < bB := by have := S.1.1; unfold bB; /-> this : 0 < tB  ⊢ 0 < 2 * tB / hB -/ positivity
  let L : KL := ⟨1, fun _ => 2, fun _ k => if k = 0 then 1 else -1, fun _ => eZ e, fun _ k => if k = 0 then cA (eb e) (hit e j) else eb e - dH (eb e) (hit e j),
    fun _ k => if k = 0 then cC (eb e) (hit e j) else eb e - dH (eb e) (hit e j), fun _ _ => cD (eb e) (hit e j)⟩
  have ok : L.ok := fun _ _ k _ => by
    --> x✝¹ : x✝² < L.ne;  k : ℕ;  x✝ : k < L.nj x✝²  ⊢ 0 < L.a x✝² k ∧ 0 < L.b x✝² k ∧ 0 < L.t x✝² k
    have : 0 < eb e - dH (eb e) (hit e j) := by unfold dE at h1; /-> h1 : dH (eb e) (hit e j) < eb e - eb (epa e) -/ linarith
    simp only [L, cA, cC]; /-> ⊢ (0 < if k = 0 then eb e * hit e j / cD (eb e) (hit e j) else eb e - dH (eb e) (hit e j)) ∧ (0 < if k = 0 then eb e + eb e * hB / cD (eb e) (hit e j) else eb e - dH (eb e) (hit e j)) ∧ 0 < cD (eb e) (hit e j) -/ split_ifs <;> exact ⟨by positivity, by positivity, hD⟩
  have cs := cauchy_schwarz ok.rapid.memLp (hv.tensor hv).memLp
  --> cs : (∫ (x : Space × Space), L.K x * (v x.1 * v x.2)) ^ 2 ≤ (∫ (x : Space × Space), L.K x ^ 2) * ∫ (x : Space × Space), (v x.1 * v x.2) ^ 2
  rw [ok.norm, tens_sq] at cs
  --> cs : (∫ (x : Space × Space), L.K x * (v x.1 * v x.2)) ^ 2 ≤ L.hs * (ip v v * ip v v)
  have a : kf L.K v v ≤ hie e j * ip v v := le_of_sq_le_sq (cs.trans ((mul_le_mul_of_nonneg_right h3 (mul_self_nonneg _)).trans_eq (by ring))) (mul_nonneg h0 (ip_nonneg _))
  rw [ok.form hv hv] at a
  --> a : ∑ e ∈ range L.ne, ∑ j ∈ range (L.nj e), L.w e j * ((SW (L.Z e) (L.a e j) (L.b e j) (L.t e j) v v + SW (L.Z e) (L.b e j) (L.a e j) (L.t e j) v v) / 2) ≤ hie e j * ip v v
  simp only [L, sum_range_succ, sum_range_zero, if_true, one_ne_zero, if_false, SW_swap _ (cC _ _)] at a
  --> a : 0 + (0 + 1 * ((SW (eZ e) (cA (eb e) (hit e j)) (cC (eb e) (hit e j)) (cD (eb e) (hit e j)) v v + SW (eZ e) (cA (eb e) (hit e j)) (cC (eb e) (hit e j)) (cD (eb e) (hit e j)) v v) / 2) + -1 * ((SW (eZ e) (eb e - dH (eb e) (hit e j)) (eb e - dH (eb e) (hit e j)) (cD (eb e) (hit e j)) v v + SW (eZ e) (eb e - dH (eb e) (hit e j)) (eb e - dH (eb e) (hit e j)) (cD (eb e) (hit e j)) v v) / 2)) ≤ hie e j * ip v v
  have b := Ps_conv (θ := hth e j) (b := eb e) d.le (sub_le_self _ p) (div_pos hd d).le ((div_le_one d).2 h1.le) t1 hv (eZ e)
  --> b : Ps (eZ e) (eb e) (ht1 e j) (hth e j * dE e) v ≤ (1 - hth e j) * SW (eZ e) (eb e) (eb e) (ht1 e j) v v + hth e j * Ps (eZ e) (eb e) (ht1 e j) (dE e) v
  rw [Ps_pa S he, show hth e j * dE e = dH (eb e) (hit e j) from div_mul_cancel₀ _ d.ne', Ps, ← fac,
    show ht1 e j / (1 + dH (eb e) (hit e j) * ht1 e j) = cD (eb e) (hit e j) by
      rw [div_eq_iff (by positivity)]; have : ht1 e j * _ = _ := div_mul_cancel₀ _ (sub_pos.2 h2).ne'; linarith] at b
  --> b : fac (dH (eb e) (hit e j)) (ht1 e j) * SW (eZ e) (eb e - dH (eb e) (hit e j)) (eb e - dH (eb e) (hit e j)) (cD (eb e) (hit e j)) v v ≤ … + hth e j * (fac (dE e) (ht1 e j) * HG (ht1 e j / (1 + dE e * ht1 e j)) (ev (epa e) v) (ev (epa e) v))
  have fp : 0 < fac (dH (eb e) (hit e j)) (ht1 e j) := by unfold fac; /-> ⊢ 0 < 1 / √(1 + dH (eb e) (hit e j) * ht1 e j) ^ 3 -/ positivity
  have b := mul_le_mul_of_nonneg_left b (show 0 ≤ hc2 e j by unfold hc2; /-> ⊢ 0 ≤ 2 * bB * hiy e j / fac (dH (eb e) (hit e j)) (ht1 e j) -/ positivity)
  --> b : hc2 e j * (fac (dH (eb e) (hit e j)) (ht1 e j) * …) ≤ hc2 e j * (… + …)
  rw [← mul_assoc, show hc2 e j * fac (dH (eb e) (hit e j)) (ht1 e j) = 2 * bB * hiy e j from div_mul_cancel₀ _ fp.ne'] at b
  --> b : 2 * bB * hiy e j * … ≤ …
  rw [show HG (hit e j) (ev e (Gop hB v)) (ev e v) = SW (eZ e) (cA (eb e) (hit e j)) (cC (eb e) (hit e j)) (cD (eb e) (hit e j)) v v from SW_comp hh ht hb.le hv hv _,
    show HG (ht1 e j) (ev e v) (ev e v) = SW (eZ e) (eb e) (eb e) (ht1 e j) v v from rfl]
  --> ⊢ 2 * bB * (hiy e j * SW (eZ e) (cA (eb e) (hit e j)) (cC (eb e) (hit e j)) (cD (eb e) (hit e j)) v v) ≤ 2 * bB * hiy e j * hie e j * ip v v + hc2 e j * (1 - hth e j) * SW (eZ e) (eb e) (eb e) (ht1 e j) v v + …
  linarith [mul_le_mul_of_nonneg_left a (show 0 ≤ 2 * bB * hiy e j by positivity)]
theorem LR_ok : LR.ok := fun e he j hj => by
  --> ⊢ 0 < LR.a e j ∧ 0 < LR.b e j ∧ 0 < LR.t e j
  have hb := eb_pos S he; have hh := S.1.2.2.1
  --> hb : 0 < eb e;  hh : 0 < hB
  simp only [LR, Rla, Rlb, Rlt, cA, cC, cD] at hj ⊢
  --> hj : j < nre e + (nlo e + nlo e)  ⊢ (long)
  split_ifs with a b
  --> a : j < nre e  ⊢ 0 < eb e ∧ 0 < eb e ∧ 0 < ret e j
  exacts [⟨hb, hb, ret_pos S he a⟩, ⟨hb, hb, lot_pos S he b⟩, have := lot_pos S he (j := j - nre e - nlo e) (by omega); ⟨by positivity, by positivity, by positivity⟩]
theorem O_low (hv : Rapid v) : kf LR.K v v + (sp0 1 + sp0 2 + sp0 3) * ip v v + ∑ e ∈ range nE, ∑ j ∈ range (nhi e), hia e j * HG (hit e j) (ev e v) (ev e v) ≤
    2 * (cB + bB) * qf v v - 2 * bB * qf (Gop hB v) v - Φf v := by
  obtain ⟨-, -, hh, -, i0, -, hw, ip0, -⟩ := S.1
  --> hh : 0 < hB;  i0 : it 0 = 0;  hw : ∀ j < nw + 1, 0 ≤ wc j ∧ 0 ≤ wa j;  ip0 : ∀ j < nI, 0 < it (j + 1)
  have ph {v} (hv : Rapid v) (y : ℝ) {t : ℝ} (ht : 0 < t) : MF v (pphi y t) (-(y * PH t v)) := by
    convert MF.sum fun j hj => MF.gs hv (-y * (wc j / √(1 + wa j * t) ^ 3)) (t := t / (1 + wa j * t)) (by have := (hw j hj).2; positivity) using 1
    --> ⊢ pphi y t = fun r R k => ∑ j ∈ range (nw + 1), pg (-y * (wc j / √(1 + wa j * t) ^ 3)) (t / (1 + wa j * t)) r R k
    all_goals first | rfl | simp only [PH, mul_sum, ← sum_neg_distrib, neg_mul, mul_assoc]
  have kd (e : ℕ) {v} (hv : Rapid v) := MF.sum (n := nE) fun f hf => (MF.sum (n := nhi f) fun j hj => MF.gs hv (-(hc2 f j * hth f j * fac (dE f) (ht1 f j))) (t := ht1 f j / (1 + dE f * ht1 f j)) (by
    --> hv✝ : Rapid v✝;  e f : ℕ;  hf : f < nE;  j : ℕ;  hj : j < nhi f  ⊢ 0 ≤ ht1 f j / (1 + dE f * ht1 f j)
    have := (S.2.1 f hf).2.2.1; have := ht1_pos S hf hj; positivity)).ite (epa f = e)
  --> kd : ∀ (e : ℕ) {v : Space → ℝ}, Rapid v → MF v (fun r R k => ∑ j ∈ range nE, if epa j = e then ∑ j_1 ∈ range (nhi j), pg (-(hc2 j j_1 * hth j j_1 * fac (dE j) (ht1 j j_1))) (ht1 j j_1 / (1 + dE j * ht1 j j_1)) r R k else 0) (∑ j ∈ range nE, if epa j = e then ∑ j_1 ∈ range (nhi j), -(hc2 j j_1 * hth j j_1 * fac (dE j) (ht1 j j_1)) * HG (ht1 j j_1 / (1 + dE j * ht1 j j_1)) v v else 0)
  have a := suml fun e he => ((((MF.sum fun j hj => ph (rev S he hv) (loy e j) (lot_pos S he hj)).add (MF.sum fun j hj =>
    (MF.df (rev S he hv) (2 * (cB + bB) * hiy e j - hia e j) (hc2 e j * (1 - hth e j)) (hit_pos S he hj) (ht1_pos S he hj)).add (ph (rev S he hv) (hiy e j) (hit_pos S he hj)))).add
    (MF.sum fun j hj => MF.gs (rev S he hv) (-rey e j) (ret_pos S he hj).le)).add (kd e (rev S he hv))).le (S.2.2.2.2.2.1 e he) (rev S he hv)
  have b := (((MF.sum fun j hj => (MF.df hv (2 * (cB + bB) * iy (j + 1)) (2 * bB * iy (j + 1)) (ip0 j hj) (add_pos hh (ip0 j hj))).add (ph hv (iy (j + 1)) (ip0 j hj))).add
    (MF.gs hv (-(2 * bB * iy 0)) hh.le)).add (kd nE hv)).le S.2.2.2.1 hv
  --> b : (sp0 0 - iy 0 * (2 * (cB + bB) - ∑ j ∈ range (nw + 1), wc j)) * ip v v ≤ ∑ j ∈ range nI, (2 * (cB + bB) * iy (j + 1) * HG (it (j + 1)) v v - 2 * bB * iy (j + 1) * HG (hB + it (j + 1)) v v + -(iy (j + 1) * PH (it (j + 1)) v)) + -(2 * bB * iy 0) * HG hB v v + ∑ j ∈ range nE, if epa j = nE then ∑ j_1 ∈ range (nhi j), -(hc2 j j_1 * hth j j_1 * fac (dE j) (ht1 j j_1)) * HG (ht1 j j_1 / (1 + dE j * ht1 j j_1)) v v else 0
  have c := kids S (fun f v => ∑ j ∈ range (nhi f), -(hc2 f j * hth f j * fac (dE f) (ht1 f j)) * HG (ht1 f j / (1 + dE f * ht1 f j)) v v) v
  have d := suml (n := nE) (a := fun e => esl e * ip (ev e v) (ev e v)) fun e he => mul_le_mul_of_nonneg_left (env_le (eb_pos S he).le (eZ e) hv) (S.2.1 e he).2.2.2.2.2.2.1
  --> d : ∑ i ∈ range nE, esl i * ip (ev i v) (ev i v) ≤ ∑ i ∈ range nE, esl i * ip v v
  have k := suml fun e he => suml fun j hj => hi_le S (e := e) (j := j) he hj hv
  --> k : ∑ i ∈ range nE, ∑ i_1 ∈ range (nhi i), 2 * bB * (hiy i i_1 * HG (hit i i_1) (ev i (Gop hB v)) (ev i v)) ≤ ∑ i ∈ range nE, ∑ i_1 ∈ range (nhi i), (2 * bB * hiy i i_1 * hie i i_1 * ip v v + hc2 i i_1 * (1 - hth i i_1) * HG (ht1 i i_1) (ev i v) (ev i v) + hc2 i i_1 * hth i i_1 * fac (dE i) (ht1 i i_1) * HG (ht1 i i_1 / (1 + dE i * ht1 i i_1)) (ev (epa i) v) (ev (epa i) v))
  have bu := mul_le_mul_of_nonneg_right S.2.2.2.2.2.2.2.1.2 (ip_nonneg v)
  --> bu : (∑ e ∈ range nE, (esl e + ∑ j ∈ range (nhi e), 2 * bB * hiy e j * hie e j) + sp0 1 + sp0 2 + sp0 3) * ip v v ≤ sp0 0 * ip v v
  have r : kf LR.K v v = ∑ e ∈ range nE, (∑ j ∈ range (nre e), rey e j * HG (ret e j) (ev e v) (ev e v) + (∑ j ∈ range (nlo e), 2 * (cB + bB) * loy e j * HG (lot e j) (ev e v) (ev e v) +
      ∑ j ∈ range (nlo e), -(2 * bB * loy e j) * HG (lot e j) (ev e (Gop hB v)) (ev e v))) := by
    rw [(LR_ok S).form hv hv]; refine sumc fun e he => ?_
    --> e : ℕ;  he : e < LR.ne
    --> ⊢ ∑ j ∈ range (LR.nj e), LR.w e j * ((SW (LR.Z e) (LR.a e j) (LR.b e j) (LR.t e j) v v + SW (LR.Z e) (LR.b e j) (LR.a e j) (LR.t e j) v v) / 2) = … + …
    simp only [LR, sum_range_add, SW_swap _ (Rlb _ _), add_self_div_two]
    --> ⊢ ∑ j ∈ range (nre e), Rlw e j * SW (eZ e) (Rla e j) (Rlb e j) (Rlt e j) v v + (∑ x ∈ range (nlo e), Rlw e (nre e + x) * SW (eZ e) (Rla e (nre e + x)) (Rlb e (nre e + x)) (Rlt e (nre e + x)) v v + ∑ x ∈ range (nlo e), Rlw e (nre e + (nlo e + x)) * SW (eZ e) (Rla e (nre e + (nlo e + x))) (Rlb e (nre e + (nlo e + x))) (Rlt e (nre e + (nlo e + x))) v v) = …
    refine congr($(sumc fun j hj => ?_) + ($(sumc fun j hj => ?_) + $(sumc fun j hj => ?_))) <;>
      simp only [Rlw, Rla, Rlb, Rlt, hj, if_true, add_lt_iff_neg_left, not_lt_zero, if_false, Nat.add_sub_cancel_left]
    --> j : ℕ;  hj : j < nre e
    --> ⊢ rey e j * SW (eZ e) (eb e) (eb e) (ret e j) v v = rey e j * HG (ret e j) (ev e v) (ev e v)
    exacts [rfl, rfl, congrArg _ (SW_comp hh (lot_pos S he hj) (eb_pos S he).le hv hv _).symm]
  have i : GB (nI + 1) iy it (Gop hB v) v = ∑ j ∈ range (nI + 1), iy j * HG (hB + it j) v v := sumc fun j hj => by rw [HG_comp hh.le (it_nn S j hj) hv hv]
  have p0 : PH 0 v = (∑ j ∈ range (nw + 1), wc j) * ip v v := by simp [PH, HG_zero hv hv, sum_mul]
  simp only [r, qf, i, Φf]
  simp only [GB, sum_range_succ' _ nI, i0, HG_zero hv hv, p0, add_zero]
  clear r i p0 ph kd
  generalize ∑ j ∈ range (nw + 1), wc j = w0 at *
  --> w0 : ℝ;  b : (sp0 0 - iy 0 * (2 * (cB + bB) - w0)) * ip v v ≤ …  ⊢ (long)
  generalize cB + bB = C at *
  --> C : ℝ
  --> b : (sp0 0 - iy 0 * (2 * C - w0)) * ip v v ≤ ∑ j ∈ range nI, (2 * C * iy (j + 1) * HG (it (j + 1)) v v - … + -(iy (j + 1) * PH (it (j + 1)) v)) + -(2 * bB * iy 0) * HG hB v v + …
  --> ⊢ (long)
  simp only [sum_add_distrib, sum_sub_distrib, sub_mul, add_mul, neg_mul, sum_neg_distrib, sum_mul, mul_assoc] at a b c d k bu ⊢
  --> bu : ∑ i ∈ range nE, esl i * ip v v + ∑ x ∈ range nE, ∑ x_1 ∈ range (nhi x), 2 * (bB * (hiy x x_1 * (hie x x_1 * ip v v))) + sp0 1 * ip v v + sp0 2 * ip v v + sp0 3 * ip v v ≤ sp0 0 * ip v v
  --> ⊢ (long)
  simp only [← mul_sum] at a b c d k bu ⊢
  --> bu : ∑ i ∈ range nE, esl i * ip v v + 2 * (bB * ∑ i ∈ range nE, ∑ i_1 ∈ range (nhi i), hiy i i_1 * (hie i i_1 * ip v v)) + sp0 1 * ip v v + sp0 2 * ip v v + sp0 3 * ip v v ≤ sp0 0 * ip v v
  --> ⊢ (long)
  linarith
variable (H : Ch.Facts)
include H
theorem cross (hv : Rapid v) : 2 * qf (syn nb (Nx v)) v ≤
    kf LR.K v v + (sp0 1 + sp0 2 + sp0 3) * ip v v + ∑ e ∈ range nE, ∑ j ∈ range (nhi e), hia e j * HG (hit e j) (ev e v) (ev e v) := by
  obtain ⟨h1, h2, ps, bd, -⟩ := S.2.2.2.2.2.2.2.2
  --> h1 : Rmhs + ∑ c ∈ range nC, ∑ k ∈ range (nb (mc c)), ∑ l ∈ range (nb (mc c)), -Rm (mc c) k l ^ 2 ≤ sp0 1 * sp0 1
  --> h2 : Flhs + ∑ c ∈ range nC, ∑ k ∈ range (nb (mc c)), ∑ l ∈ range (nb (mc c)), -Fl (mc c) k l ^ 2 ≤ sp0 4 * sp0 2
  --> ps : ∀ m < nM, psd (nb m) fun i j => (Rm m i j + if i = j then sp0 3 else 0) - ∑ k ∈ range (nb m), Nm m k i * Yt m k j
  --> bd : ∀ e < nE, nmi e ≤ nhi e ∧ hib e (nhi e) = 0 ∧ ∀ j < nhi e, 0 ≤ hib e j ∧ (j = 0 ∨ hit e j ≤ hit e (j - 1))
  have sp (j) (hj : j < 5 := by omega) := S.1.2.2.2.2.2.2.2.2 j hj
  --> sp : ∀ (j : ℕ), autoParam (j < 5) cross._auto_1_1 → 0 < sp0 j
  have rn := rapid_syn H (Nx v)
  --> rn : Rapid (syn nb (Nx v))
  let L1 : KL := ⟨nE, fun e => nlo e + nmi e, fly, eZ, fun e _ => eb e, fun e _ => eb e, flt⟩
  let L2 : KL := ⟨nE, nhi, hiq, eZ, fun e _ => eb e, fun e _ => eb e, hit⟩
  have o1 : L1.ok := fun e he j hj => ⟨eb_pos S he, eb_pos S he, by
    --> e : ℕ;  he : e < L1.ne;  j : ℕ;  hj : j < L1.nj e  ⊢ 0 < L1.t e j
    have := (bd e he).1; simp only [L1, flt] at hj ⊢; split_ifs with h; /-> hj : j < nlo e + nmi e;  this : nmi e ≤ nhi e;  h : j < nlo e  ⊢ 0 < lot e j -/ exacts [lot_pos S he h, hit_pos S he (by omega)]⟩
  have o2 : L2.ok := fun e he j hj => ⟨eb_pos S he, eb_pos S he, hit_pos S he hj⟩
  have t1 := ktab H o1 Fl0 Fl1 Fl fun m i l h => by rw [Fl0, if_pos h]; simp only [L1, add_self_div_two]; /-> m i l : ℕ;  h : i < nb m ∧ l ≤ i  ⊢ ∑ e ∈ range nE, ∑ j ∈ range (nlo e + nmi e), fly e j * (FlaK m i e * FlaK m l e * ov m (flt e j) (FlaE m i e) (FlaZ m i e) (FlaE m l e) (FlaZ m l e)) = ∑ x ∈ range nE, ∑ x_1 ∈ range (nlo x + nmi x), fly x x_1 * kel m (eZ x) (eb x) (eb x) (flt x x_1) i l -/ rfl
  --> t1 : ∀ c < nC, ∀ k < nb (mc c), ∀ l < nb (mc c), kf L1.K (bc c k) (bc c l) = Fl (mc c) k l
  have t2 := ktab H o2 Qm0 Qm1 Qm fun m i l h => by rw [Qm0, if_pos h]; simp only [L2, add_self_div_two]; /-> m i l : ℕ;  h : i < nb m ∧ l ≤ i  ⊢ ∑ e ∈ range nE, ∑ j ∈ range (nhi e), hiq e j * (QmaK m i e * QmaK m l e * ov m (hit e j) (QmaE m i e) (QmaZ m i e) (QmaE m l e) (QmaZ m l e)) = ∑ x ∈ range nE, ∑ x_1 ∈ range (nhi x), hiq x x_1 * kel m (eZ x) (eb x) (eb x) (hit x x_1) i l -/ rfl
  --> t2 : ∀ c < nC, ∀ k < nb (mc c), ∀ l < nb (mc c), kf L2.K (bc c k) (bc c l) = Qm (mc c) k l
  have t0 := ktab H (LR_ok S) Rm0 Rm1 Rm fun m i l h => by
    --> m i l : ℕ;  h : i < nb m ∧ l ≤ i
    --> ⊢ Rm0 m i l = ∑ e ∈ range LR.ne, ∑ j ∈ range (LR.nj e), LR.w e j * ((kel m (LR.Z e) (LR.a e j) (LR.b e j) (LR.t e j) i l + kel m (LR.Z e) (LR.b e j) (LR.a e j) (LR.t e j) i l) / 2)
    rw [Rm0, if_pos h]; refine sumc fun e _ => sumc fun j _ => ?_
    --> e : ℕ;  x✝¹ : e < nE;  j : ℕ;  x✝ : j < nre e + (nlo e + nlo e)
    --> ⊢ (Rlw e j * if j < nre e + nlo e then RmaK m i e j * RmaK m l e j * ov m (Rlt e j) (RmaE m i e j) (RmaZ m i e j) (RmaE m l e j) (RmaZ m l e j) else (RmaK m i e j * RmbK m l e j * ov m (Rlt e j) (RmaE m i e j) (RmaZ m i e j) (RmbE m l e j) (RmbZ m l e j) + RmbK m i e j * RmaK m l e j * ov m (Rlt e j) (RmbE m i e j) (RmbZ m i e j) (RmaE m l e j) (RmaZ m l e j)) / 2) = …
    split_ifs with k
    --> k : j < nre e + nlo e  ⊢ Rlw e j * (RmaK m i e j * RmaK m l e j * …) = …
    · have : Rlb e j = Rla e j := by unfold Rla Rlb; /-> ⊢ (if j < nre e then eb e else if j - nre e < nlo e then eb e else cC (eb e) (lot e (j - nre e - nlo e))) = if j < nre e then eb e else if j - nre e < nlo e then eb e else cA (eb e) (lot e (j - nre e - nlo e)) -/ split_ifs <;> first | rfl | omega
      simp only [LR, this, add_self_div_two]; /-> ⊢ … = Rlw e j * kel m (eZ e) (Rla e j) (Rla e j) (Rlt e j) i l -/ rfl
    --> k : ¬j < nre e + nlo e  ⊢ Rlw e j * (… / 2) = …
    · rfl
  --> t0 : ∀ c < nC, ∀ k < nb (mc c), ∀ l < nb (mc c), kf LR.K (bc c k) (bc c l) = Rm (mc c) k l
  have a0 := (mul_le_mul_of_nonneg_left (neg_le_abs _) zero_le_two).trans (hs_form H (LR_ok S) Rm t0 hv hv (sp 1 (by omega)).le (sp 1 (by omega)).le h1)
  --> a0 : 2 * -(kf LR.K v v - ∑ c ∈ range nC, dot (nb (mc c)) (co v c) (mv (nb (mc c)) (Rm (mc c)) (co v c))) ≤ sp0 1 * ip v v + sp0 1 * ip v v
  have a1 := (mul_le_mul_of_nonneg_left (le_abs_self _) zero_le_two).trans (hs_form H o1 Fl t1 rn hv (sp 4 (by omega)).le (sp 2 (by omega)).le h2)
  --> a1 : 2 * (kf L1.K (syn nb (Nx v)) v - ∑ c ∈ range nC, dot (nb (mc c)) (co (syn nb (Nx v)) c) (mv (nb (mc c)) (Fl (mc c)) (co v c))) ≤ sp0 4 * ip (syn nb (Nx v)) (syn nb (Nx v)) + sp0 2 * ip v v
  rw [sumc fun c hc => (dotc (x := co (syn nb (Nx v)) c) (mip.bsyn H hc (Sm_eq H (mc_lt hc)) (Nx v)) fun _ _ => rfl).trans (dot_tr _ _ _)] at a1
  --> a1 : 2 * (kf L1.K (syn nb (Nx v)) v - ∑ i ∈ range nC, dot (nb (mc i)) (Nx v i) (mv (nb (mc i)) (fun k l => Sm (mc i) l k) (mv (nb (mc i)) (Fl (mc i)) (co v i)))) ≤ …
  let BD (w : ℕ → ℝ) (e : ℕ) (f g : Fn) := ∑ j ∈ range (nhi e), (w j - w (j + 1)) * HG (hit e j) (ev e f) (ev e g)
  have a2 : 2 * ∑ e ∈ range nE, BD (hib e) e (syn nb (Nx v)) v ≤
      kf L2.K (syn nb (Nx v)) (syn nb (Nx v)) + ∑ e ∈ range nE, ∑ j ∈ range (nhi e), hia e j * HG (hit e j) (ev e v) (ev e v) := by
    rw [o2.form rn rn, mul_sum, ← sum_add_distrib]; simp only [L2, add_self_div_two]
    --> ⊢ ∑ i ∈ range nE, 2 * BD (hib i) i (syn nb (Nx v)) v ≤ ∑ x ∈ range nE, (∑ x_1 ∈ range (nhi x), hiq x x_1 * SW (eZ x) (eb x) (eb x) (hit x x_1) (syn nb (Nx v)) (syn nb (Nx v)) + ∑ j ∈ range (nhi x), hia x j * HG (hit x j) (ev x v) (ev x v))
    refine suml fun e he => ?_
    --> e : ℕ;  he : e < nE
    --> ⊢ 2 * BD (hib e) e (syn nb (Nx v)) v ≤ ∑ x ∈ range (nhi e), hiq e x * SW (eZ e) (eb e) (eb e) (hit e x) (syn nb (Nx v)) (syn nb (Nx v)) + ∑ j ∈ range (nhi e), hia e j * HG (hit e j) (ev e v) (ev e v)
    obtain ⟨-, z, k⟩ := bd e he
    --> z : hib e (nhi e) = 0;  k : ∀ j < nhi e, 0 ≤ hib e j ∧ (j = 0 ∨ hit e j ≤ hit e (j - 1))
    let Q (j : ℕ) (f g : Fn) := HG (hit e j) f g + (if j = 0 then 0 else -1) * HG (hit e (j - 1)) f g
    have ab (w : ℕ → ℝ) (z : w (nhi e) = 0) (f g) : BD w e f g = ∑ j ∈ range (nhi e), w j * Q j (ev e f) (ev e g) := by
      have := (sum_range_succ (fun j => w j * ((if j = 0 then 0 else -1) * HG (hit e (j - 1)) (ev e f) (ev e g))) (nhi e)).symm.trans (sum_range_succ' _ _)
      --> this : ∑ x ∈ range (nhi e), w x * ((if x = 0 then 0 else -1) * HG (hit e (x - 1)) (ev e f) (ev e g)) + w (nhi e) * ((if nhi e = 0 then 0 else -1) * HG (hit e (nhi e - 1)) (ev e f) (ev e g)) = ∑ k ∈ range (nhi e), w (k + 1) * ((if k + 1 = 0 then 0 else -1) * HG (hit e (k + 1 - 1)) (ev e f) (ev e g)) + w 0 * ((if 0 = 0 then 0 else -1) * HG (hit e (0 - 1)) (ev e f) (ev e g))
      rw [z, zero_mul, add_zero] at this
      --> this : ∑ x ∈ range (nhi e), w x * ((if x = 0 then 0 else -1) * HG (hit e (x - 1)) (ev e f) (ev e g)) = ∑ k ∈ range (nhi e), w (k + 1) * ((if k + 1 = 0 then 0 else -1) * HG (hit e (k + 1 - 1)) (ev e f) (ev e g)) + w 0 * ((if 0 = 0 then 0 else -1) * HG (hit e (0 - 1)) (ev e f) (ev e g))
      simp only [BD, Q, mul_add, sum_add_distrib, this, sub_mul]; /-> ⊢ ∑ x ∈ range (nhi e), (w x * HG (hit e x) (ev e f) (ev e g) - w (x + 1) * HG (hit e x) (ev e f) (ev e g)) = ∑ x ∈ range (nhi e), w x * HG (hit e x) (ev e f) (ev e g) + (∑ k ∈ range (nhi e), w (k + 1) * ((if k + 1 = 0 then 0 else -1) * HG (hit e (k + 1 - 1)) (ev e f) (ev e g)) + w 0 * ((if True then 0 else -1) * HG (hit e (0 - 1)) (ev e f) (ev e g))) -/ simp [sub_eq_add_neg, sum_add_distrib]
    change _ ≤ BD (fun j => hib e j / hin e j) e _ _ + BD (fun j => hib e j * hin e j) e v v
    --> ⊢ 2 * BD (hib e) e (syn nb (Nx v)) v ≤ BD (fun j => hib e j / hin e j) e (syn nb (Nx v)) (syn nb (Nx v)) + BD (fun j => hib e j * hin e j) e v v
    rw [ab _ z, ab _ (by simp [z]), ab _ (by simp [z]), mul_sum, ← sum_add_distrib]
    --> ⊢ ∑ i ∈ range (nhi e), 2 * (hib e i * Q i (ev e (syn nb (Nx v))) (ev e v)) ≤ ∑ x ∈ range (nhi e), (hib e x / hin e x * Q x (ev e (syn nb (Nx v))) (ev e (syn nb (Nx v))) + hib e x * hin e x * Q x (ev e v) (ev e v))
    refine suml fun j hj => ?_
    --> j : ℕ;  hj : j < nhi e
    --> ⊢ 2 * (hib e j * Q j (ev e (syn nb (Nx v))) (ev e v)) ≤ hib e j / hin e j * Q j (ev e (syn nb (Nx v))) (ev e (syn nb (Nx v))) + hib e j * hin e j * Q j (ev e v) (ev e v)
    obtain ⟨a, -, c, -⟩ := (S.2.1 e he).2.2.2.2.2.2.2.2.2.2 j hj
    --> a : 0 < hit e j;  c : 0 < hin e j
    obtain ⟨b, l⟩ := k j hj
    --> b : 0 ≤ hib e j;  l : j = 0 ∨ hit e j ≤ hit e (j - 1)
    have a' := hit_pos S he (j := j - 1) (by omega)
    --> a' : 0 < hit e (j - 1)
    have := Bil.young (Q := Q j) ((bHG a.le).plus (bHG a'.le) _) (fun f hf => by
      --> f : Space → ℝ;  hf : Rapid f  ⊢ 0 ≤ Q j f f
      simp only [Q]; split_ifs with h
      --> h : j = 0  ⊢ 0 ≤ HG (hit e j) f f + 0 * HG (hit e (j - 1)) f f
      · simpa using HG_nonneg _ _
      --> h : ¬j = 0  ⊢ 0 ≤ HG (hit e j) f f + -1 * HG (hit e (j - 1)) f f
      · have l := l.resolve_left h
        --> l : hit e j ≤ hit e (j - 1)
        linarith [(FHG a'.le hf hf).le (FHG a.le hf hf) fun p => by have := sp_nonneg f p; gcongr]) (rev S he rn) (rev S he hv) c
    --> this : 2 * |Q j (ev e (syn nb (Nx v))) (ev e v)| ≤ Q j (ev e (syn nb (Nx v))) (ev e (syn nb (Nx v))) / hin e j + hin e j * Q j (ev e v) (ev e v)
    rw [mul_left_comm]
    --> ⊢ hib e j * (2 * Q j (ev e (syn nb (Nx v))) (ev e v)) ≤ …
    grw [le_abs_self (Q j (ev e (syn _ _)) (ev e v)), this]
    --> ⊢ hib e j * (… / hin e j + hin e j * Q j (ev e v) (ev e v)) ≤ hib e j / hin e j * Q j (ev e (syn nb (Nx v))) (ev e (syn nb (Nx v))) + …
    apply le_of_eq; /-> ⊢ hib e j * (Q j (ev e (syn nb (Nx v))) (ev e (syn nb (Nx v))) / hin e j + hin e j * Q j (ev e v) (ev e v)) = hib e j / hin e j * Q j (ev e (syn nb (Nx v))) (ev e (syn nb (Nx v))) + hib e j * hin e j * Q j (ev e v) (ev e v) -/ ring
  rw [k_syn H o2 Qm t2] at a2
  --> a2 : … ≤ ∑ c ∈ range nC, dot (nb (mc c)) (Nx v c) (mv (nb (mc c)) (Qm (mc c)) (Nx v c)) + …
  have T := it_nn S
  --> T : ∀ j < nI + 1, 0 ≤ it j
  have T2 : ∀ j < (nI + 1) * (nI + 1), 0 ≤ it (j / (nI + 1)) + it (j % (nI + 1)) := fun j hj => add_nonneg (T _ (Nat.div_lt_of_lt_mul hj)) (T _ (Nat.mod_lt _ (by omega)))
  have rg := fun j hj => rapid_Gop (T j hj) rn
  --> rg : ∀ j < nI + 1, Rapid (Gop (it j) (syn nb (Nx v)))
  have rF := bip.dlc rg iy
  --> rF : Rapid (lc (nI + 1) iy fun i => Gop (it i) (syn nb (Nx v)))
  set F := lc (nI + 1) iy fun j => Gop (it j) (syn nb (Nx v))
  have eF {u} (hu : Rapid u) : ip u F = GB (nI + 1) iy it u (syn nb (Nx v)) := (bip.lcr rg hu _).trans (sumc fun j hj => by rw [ip_Gop (T j hj) hu rn, mul_comm])
  have tF (c) (hc : c < nC) := tab H ((mGB (c := iy) T).h (mc c)) (mc_lt hc) le_rfl (Fi0 (mc c)) (Fi1 (mc c)) (Fi (mc c)) fun i hi l hl h => by
      --> c : ℕ;  hc : c < nC;  i : ℕ;  hi : i < nb (mc c);  l : ℕ;  hl : l < nb (mc c)
      --> h : i < nb (mc c) ∧ l ≤ i
      --> ⊢ Bh (GB (nI + 1) iy it) (mc c) (gb (mc c) i) (gb (mc c) l) = Fi0 (mc c) i l
      rw [Fi0, if_pos h, Bh_GB]; /-> ⊢ ∑ j ∈ range (nI + 1), iy j * Bh (HG (it j)) (mc c) (gb (mc c) i) (gb (mc c) l) = ∑ j ∈ range (nI + 1), iy j * ov (mc c) (it j) (ba (mc c) i) (bZ (mc c) i) (ba (mc c) l) (bZ (mc c) l) -/ exact sumc fun j hj => by rw [gb, gb, HG_ga (T j hj) (ba_pos H (mc_lt hc) hi) (ba_pos H (mc_lt hc) hl)]
  --> tF : ∀ c < nC, ∀ k < nb (mc c), ∀ l < nb (mc c), Bh (GB (nI + 1) iy it) (mc c) (bb (mc c) k) (bb (mc c) l) = Fi (mc c) k l
  have cF (c) (hc : c < nC) (k) (hk : k < nb (mc c)) : co F c k = mv (nb (mc c)) (Fi (mc c)) (Nx v c) k :=
    (eF (rapid_bc H hc k hk)).trans ((mGB T).bsyn H hc (tF c hc) _ k hk)
  have FF : ip F F = ∑ c ∈ range nC, dot (nb (mc c)) (Nx v c) (mv (nb (mc c)) (Fj (mc c)) (Nx v c)) := by
    have M := mGB (c := fun j => iy (j / (nI + 1)) * iy (j % (nI + 1))) T2
    --> M : Mult (GB ((nI + 1) * (nI + 1)) (fun j => iy (j / (nI + 1)) * iy (j % (nI + 1))) fun j => it (j / (nI + 1)) + it (j % (nI + 1)))
    refine Eq.trans ?_ ((M.AA (rad_syn H (Nx v)) (rad_syn H (Nx v))).trans (sumc fun c hc => (M.h _).lcd (rad_bb H (mc_lt hc)) (rad_bb H (mc_lt hc))
      (tab H (M.h _) (mc_lt hc) le_rfl (Fj0 (mc c)) (Fj1 (mc c)) (Fj (mc c)) fun i hi l hl h => by
        --> c : ℕ;  hc : c < nC;  i : ℕ;  hi : i < nb (mc c);  l : ℕ;  hl : l < nb (mc c)
        --> h : i < nb (mc c) ∧ l ≤ i
        --> ⊢ Bh (GB ((nI + 1) * (nI + 1)) (fun j => iy (j / (nI + 1)) * iy (j % (nI + 1))) fun j => it (j / (nI + 1)) + it (j % (nI + 1))) (mc c) (gb (mc c) i) (gb (mc c) l) = Fj0 (mc c) i l
        rw [Fj0, if_pos h, Bh_GB]; exact sumc fun j hj => by rw [gb, gb, HG_ga (T2 j hj) (ba_pos H (mc_lt hc) hi) (ba_pos H (mc_lt hc) hl)]) _ _))
    --> ⊢ ip F F = GB ((nI + 1) * (nI + 1)) (fun j => iy (j / (nI + 1)) * iy (j % (nI + 1))) (fun j => it (j / (nI + 1)) + it (j % (nI + 1))) (Asm fun c => lc (nb (mc c)) (Nx v c) (bb (mc c))) (Asm fun c => lc (nb (mc c)) (Nx v c) (bb (mc c)))
    refine Eq.trans ?_ (sum_range_div_mod _ _ fun i j => iy i * iy j * HG (it i + it j) (syn nb (Nx v)) (syn nb (Nx v))).symm
    --> ⊢ ip F F = ∑ i ∈ range (nI + 1), ∑ j ∈ range (nI + 1), iy i * iy j * HG (it i + it j) (syn nb (Nx v)) (syn nb (Nx v))
    rw [eF rF, (bGB T).lcl rg rn]; simp only [GB, mul_sum]
    --> ⊢ ∑ i ∈ range (nI + 1), ∑ i_1 ∈ range (nI + 1), iy i * (iy i_1 * HG (it i_1) (Gop (it i) (syn nb (Nx v))) (syn nb (Nx v))) = …
    exact sumc fun i hi => sumc fun j hj => by rw [HG_comp (T i hi) (T j hj) rn rn, mul_assoc]
  have a3 := defect H rF hv (sp 3 (by omega))
  --> a3 : 2 * (ip F v - ∑ c ∈ range nC, dot (nb (mc c)) (co F c) (co v c)) ≤ 1 / sp0 3 * (ip F F - ∑ c ∈ range nC, dot (nb (mc c)) (co F c) (co F c)) + sp0 3 * (ip v v - ∑ c ∈ range nC, dot (nb (mc c)) (co v c) (co v c))
  rw [FF, bip.symm F, eF hv, (bGB T).symm, sumc fun c hc => dotc (cF c hc) (cF c hc),
    sumc (a := fun c => dot (nb (mc c)) (co F c) (co v c)) fun c hc => (dotc (cF c hc) fun _ _ => rfl).trans (dot_tr _ _ _)] at a3
  --> a3 : 2 * (GB (nI + 1) iy it (syn nb (Nx v)) v - ∑ i ∈ range nC, dot (nb (mc i)) (Nx v i) (mv (nb (mc i)) (fun k l => Fi (mc i) l k) (co v i))) ≤ 1 / sp0 3 * (∑ c ∈ range nC, dot (nb (mc c)) (Nx v c) (mv (nb (mc c)) (Fj (mc c)) (Nx v c)) - ∑ i ∈ range nC, dot (nb (mc i)) (mv (nb (mc i)) (Fi (mc i)) (Nx v i)) (mv (nb (mc i)) (Fi (mc i)) (Nx v i))) + …
  have a4 := mul_le_mul_of_nonneg_left (gram H (Nx v)) (sp 4 (by omega)).le
  --> a4 : sp0 4 * ip (syn nb (Nx v)) (syn nb (Nx v)) ≤ sp0 4 * ∑ c ∈ range nC, dot (nb (mc c)) (Nx v c) (Nx v c)
  have a5 := suml (n := nC) fun c hc => quad_le (ps _ (mc_lt hc)) (co v c)
  --> a5 : ∑ i ∈ range nC, quad (nb (mc i)) (fun i_1 j => ∑ k ∈ range (nb (mc i)), Nm (mc i) k i_1 * Yt (mc i) k j) (co v i) ≤ ∑ i ∈ range nC, quad (nb (mc i)) (fun i_1 j => Rm (mc i) i_1 j + if i_1 = j then sp0 3 else 0) (co v i)
  have qd (n) (t : ℝ) (x) : quad n (fun i j => if i = j then t else 0) x = t * dot n x x := by simp only [quad_diagonal, dot, mul_sum, sq]
  have eQ (m x) : dot (nb m) x (mv (nb m) (Qt m) x) = dot (nb m) x (mv (nb m) (Qm m) x) + sp0 4 * dot (nb m) x x +
      1 / sp0 3 * (dot (nb m) x (mv (nb m) (Fj m) x) - dot (nb m) (mv (nb m) (Fi m) x) (mv (nb m) (Fi m) x)) := by
    simp only [← quad_dot]; unfold Qt; /-> ⊢ quad (nb m) (fun k l => (Qm m k l + if k = l then sp0 4 else 0) + 1 / sp0 3 * (Fj m k l - ∑ i ∈ range (nb m), Fi m i k * Fi m i l)) x = quad (nb m) (Qm m) x + sp0 4 * dot (nb m) x x + 1 / sp0 3 * (quad (nb m) (Fj m) x - …) -/ simp only [quad_add, quad_mul, quad_sub, quad_mm, qd]
  simp only [quad_mm, quad_add, qd] at a5
  --> a5 : ∑ x ∈ range nC, dot (nb (mc x)) (mv (nb (mc x)) (Nm (mc x)) (co v x)) (mv (nb (mc x)) (Yt (mc x)) (co v x)) ≤ ∑ x ∈ range nC, (quad (nb (mc x)) (Rm (mc x)) (co v x) + sp0 3 * dot (nb (mc x)) (co v x) (co v x))
  unfold Yt at a5
  --> a5 : ∑ x ∈ range nC, dot (nb (mc x)) … (mv (nb (mc x)) (fun k j => 2 * (∑ l ∈ range (nb (mc x)), Sm (mc x) l k * Fl (mc x) l j + Fi (mc x) k j) + ∑ l ∈ range (nb (mc x)), Qt (mc x) k l * Nm (mc x) l j) (co v x)) ≤ …
  simp only [mv_add, mv_smul, mv_mul, dot_add, dot_smul, eQ, quad_dot, sum_add_distrib, sum_sub_distrib, ← mul_sum] at a5
  have eL : kf L1.K (syn nb (Nx v)) v + ∑ e ∈ range nE, BD (hib e) e (syn nb (Nx v)) v = ∑ e ∈ range nE, GB (nlo e) (loy e) (lot e) (ev e (syn nb (Nx v))) (ev e v) +
      ∑ e ∈ range nE, GB (nhi e) (hiy e) (hit e) (ev e (syn nb (Nx v))) (ev e v) := by
    rw [o1.form rn hv, ← sum_add_distrib, ← sum_add_distrib]; refine sumc fun e he => ?_
    --> e : ℕ;  he : e < L1.ne
    --> ⊢ ∑ j ∈ range (L1.nj e), L1.w e j * ((SW (L1.Z e) (L1.a e j) (L1.b e j) (L1.t e j) (syn nb (Nx v)) v + SW (L1.Z e) (L1.b e j) (L1.a e j) (L1.t e j) (syn nb (Nx v)) v) / 2) + BD (hib e) e (syn nb (Nx v)) v = … + …
    simp only [L1, add_self_div_two, sum_range_add, GB, hiy, add_mul, sum_add_distrib, ite_mul, zero_mul, sum_ext (bd e he).1, add_assoc]
    refine congr($(sumc fun j hj => ?_) + ($(sumc fun j hj => ?_) + _)) <;>
      simp only [fly, flt, hj, if_true, add_lt_iff_neg_left, not_lt_zero, if_false, Nat.add_sub_cancel_left] <;> rfl
  rw [qf, ← eL]
  --> ⊢ 2 * (GB (nI + 1) iy it (syn nb (Nx v)) v + (kf L1.K (syn nb (Nx v)) v + ∑ e ∈ range nE, BD (hib e) e (syn nb (Nx v)) v)) ≤ …
  simp only [← Nx.eq_1] at a5
  rw [sumc (a := fun c => dot (nb (mc c)) (Nx v c) (mv (nb (mc c)) (fun k l => Fi (mc c) l k) (co v c))) (b := fun c => dot (nb (mc c)) (Nx v c) (mv (nb (mc c)) (Fi (mc c)) (co v c))) fun c hc =>
    dotc (fun _ _ => rfl) fun k hk => sumc fun l hl => by simp only [← tF c hc k hk l hl, ← tF c hc l hl k hk, ((mGB T).h _).symm (bb _ k)]] at a3
  --> a3 : 2 * (GB (nI + 1) iy it (syn nb (Nx v)) v - ∑ i ∈ range nC, dot (nb (mc i)) (Nx v i) (mv (nb (mc i)) (Fi (mc i)) (co v i))) ≤ …
  linarith
theorem exch {κ : Type} [Fintype κ] (d : κ → ℝ) {e : κ → Fn} (he : ∀ a, Trial (e a)) :
    ∑ a, ∑ b, d a * d b * Df (fun x => e a x * e b x) (fun x => e a x * e b x) ≤ 2 * ∑ a, ∑ b, d a * d b * (ip (e a) (e b) * Af (e a) (e b)) := by
  obtain ⟨ht, hp, hh, w0, -, -, hw, -⟩ := S.1
  --> ht : 0 < tB;  hp : 0 < tP;  hh : 0 < hB;  w0 : wa 0 = 0;  hw : ∀ j < nw + 1, 0 ≤ wc j ∧ 0 ≤ wa j
  obtain ⟨F⟩ := fam_ex hw
  --> F : Fam (gsum (nw + 1) wc wa)
  let A (v : Fn) : Fn := fun x => -1 * syn nb (Nx v) x + (-bB * Gop hB v x + (cB + bB) * v x)
  have r1 {v} (hv : Rapid v) := bip.cl (-bB) _ _ (rapid_Gop hh.le hv) (hv.const_mul (cB + bB))
  --> r1 : ∀ {v : Space → ℝ}, Rapid v → Rapid fun x => -bB * Gop hB v x + (cB + bB) * v x
  have rA (v) (hv : Rapid v) : Rapid (A v) := bip.cl _ _ _ (rapid_syn H _) (r1 hv)
  have eA {Q} (B : Bil Rapid Q) {v u} (hv : Rapid v) (hu : Rapid u) : Q (A v) u = (cB + bB) * Q v u - bB * Q (Gop hB v) u - Q (syn nb (Nx v)) u := by
    rw [B.lin _ _ _ _ (rapid_syn H _) (r1 hv) hu, B.lin _ _ _ _ (rapid_Gop hh.le hv) (hv.const_mul _) hu, B.mull hv hu]; /-> ⊢ -1 * Q (syn nb (Nx v)) u + (-bB * Q (Gop hB v) u + (cB + bB) * Q v u) = … -/ ring
  have iA {u v} (hu : Rapid u) (hv : Rapid v) : ip u (A v) = (cB + bB) * ip u v - bB * HG hB u v - Nf u v := by
    rw [bip.symm, eA bip hv hu, ip_syn H _ hu, bip.symm v, bip.symm (Gop _ _), ip_Gop hh.le hu hv]; /-> ⊢ (cB + bB) * ip u v - bB * HG hB u v - ∑ c ∈ range nC, dot (nb (mc c)) (Nx v c) (co u c) = … -/ simp only [Nf, dot_comm _ (Nx _ _)]
  have a := schur F (adm_qf S) (sub_pos.2 S.2.2.2.2.2.2.2.1.1) (qf_pos S) rA (fun u v hu hv => by rw [bip.symm (A u), iA hu hv, iA hv hu, Nf_symm, HG_symm, bip.symm]) ?_
    (fun v hv => by rw [eA (adm_qf S).bil hv hv]; linarith [O_low S hv, cross S H hv]) d fun a => (he a).rapid
  --> a : (∑ a, ∑ b, d a * d b * kf (fun p => gsum (nw + 1) wc wa (p.1 - p.2)) (fun x => e a x * e b x) fun x => e a x * e b x) ≤ 2 * ∑ a, ∑ b, d a * d b * (ip (e a) (e b) * ip (e a) (A (e b)))
  · have b := cusp_le (W := gsum (nw + 1) wc wa) (Slow.sum _ (rng fun j hj => (Tempered.gaussian (by fun_prop) (hw j hj).2).slow.const_mul _)) hp.le (fun z hz => by
      --> z : Space;  hz : z ≠ 0  ⊢ ‖z‖⁻¹ ≤ gsum (nw + 1) wc wa z + tP / 4 * (1 / ‖z‖ ^ 2)
      have := chk_le ((minorant_poles (tP / 4) (-1) (.inl (by positivity))).add (.sum (J := nw) fun j hj => minorant_gaussian (wc (j + 1)) (hw (j + 1) (by omega)).2)) S.2.2.1 (norm_pos_iff.2 hz)
      --> this : -wc 0 ≤ tP / 4 / ‖z‖ ^ 2 + -1 / ‖z‖ + ∑ j ∈ range nw, wc (j + 1) * rexp (-wa (j + 1) * ‖z‖ ^ 2)
      simp only [gsum, sum_range_succ', w0, neg_zero, zero_mul, exp_zero, div_eq_mul_inv] at this ⊢; linarith) d he
    --> b : (∑ a, ∑ b, d a * d b * Df (fun x => e a x * e b x) fun x => e a x * e b x) ≤ (∑ a, ∑ b, d a * d b * kf (fun p => gsum (nw + 1) wc wa (p.1 - p.2)) (fun x => e a x * e b x) fun x => e a x * e b x) + 2 * tP * ∑ a, ∑ b, d a * d b * (ip (e a) (e b) * Tf (e a) (e b))
    have c := pk_fin ((bip.posKernel (fun f _ => ip_nonneg f) fun a => (he a).rapid).mul (((bT.plus bip.trial (-(2 / hB))).plus (bHG hh.le).trial (2 / hB)).posKernel (fun f hf =>
      (((FT hf hf).add ((Fip hf.rapid hf.rapid).mul _)).add ((FHG hh.le hf.rapid hf.rapid).mul _)).nonneg fun p => by
        --> f : Space → ℝ;  hf : Trial f;  p : Space
        --> ⊢ 0 ≤ 2 * ‖p‖ ^ 2 * sp f f p + -(2 / hB) * sp f f p + 2 / hB * (rexp (-hB * ‖p‖ ^ 2) * sp f f p)
        have := sp_nonneg f p; grw [← add_one_le_exp]; apply le_of_eq; field_simp; ring) he)) d id
    --> c : 0 ≤ ∑ i, ∑ j, d i * d j * (ip (e (id i)) (e (id j)) * (Tf (e (id i)) (e (id j)) + -(2 / hB) * ip (e (id i)) (e (id j)) + 2 / hB * HG hB (e (id i)) (e (id j))))
    grw [b, a]
    --> ⊢ 2 * ∑ a, ∑ b, d a * d b * (ip (e a) (e b) * ip (e a) (A (e b))) + 2 * tP * ∑ a, ∑ b, d a * d b * (ip (e a) (e b) * Tf (e a) (e b)) ≤ …
    refine (le_add_of_nonneg_right (mul_nonneg (by positivity : 0 ≤ 2 * tB) c)).trans_eq ?_
    --> ⊢ … + 2 * tB * ∑ i, ∑ j, d i * d j * (ip (e (id i)) (e (id j)) * (Tf (e (id i)) (e (id j)) + -(2 / hB) * ip (e (id i)) (e (id j)) + 2 / hB * HG hB (e (id i)) (e (id j)))) = …
    simp only [mul_sum, ← sum_add_distrib, iA (he _).rapid (he _).rapid, Af, bB, id]; congr! 2; /-> x✝¹ : κ;  a✝¹ : x✝¹ ∈ univ;  x✝ : κ;  a✝ : x✝ ∈ univ  ⊢ (long) -/ ring
  --> ⊢ ∃ C, 0 ≤ C ∧ ∀ (v : Space → ℝ), Rapid v → ip (A v) (A v) ≤ C * ip v v
  let C := ∑ c ∈ range nC, ∑ k ∈ range (nb (mc c)), ∑ l ∈ range (nb (mc c)), Nm (mc c) k l ^ 2
  have hC : 0 ≤ C := by positivity
  refine ⟨2 * C + 4 * bB ^ 2 + 4 * (cB + bB) ^ 2, by positivity, fun v hv => ?_⟩
  --> v : Space → ℝ;  hv : Rapid v  ⊢ ip (A v) (A v) ≤ (2 * C + 4 * bB ^ 2 + 4 * (cB + bB) ^ 2) * ip v v
  have y {f g} (hf : Rapid f) (hg : Rapid g) (t : ℝ) : ip (fun x => t * f x + g x) (fun x => t * f x + g x) ≤ 2 * t ^ 2 * ip f f + 2 * ip g g := by
    linarith [bip.sq hf hg t, bip.sq hf hg (-t), ip_nonneg fun x => -t * f x + g x]
  have n : ip (syn nb (Nx v)) (syn nb (Nx v)) ≤ C * ip v v := by
    grw [gram H, ← bess H hv, mul_sum]; refine sum_le_sum fun c hc => ?_
    --> c : ℕ;  hc : c ∈ range nC
    --> ⊢ dot (nb (mc c)) (Nx v c) (Nx v c) ≤ C * dot (nb (mc c)) (co v c) (co v c)
    simp only [dot, ← sq, Nx, mv]
    --> ⊢ ∑ i ∈ range (nb (mc c)), (∑ j ∈ range (nb (mc c)), Nm (mc c) i j * co v c j) ^ 2 ≤ C * ∑ x ∈ range (nb (mc c)), co v c x ^ 2
    grw [sum_le_sum fun k _ => sum_mul_sq_le_sq_mul_sq _ _ _, ← sum_mul]
    --> ⊢ (∑ i ∈ range (nb (mc c)), ∑ i_1 ∈ range (nb (mc c)), Nm (mc c) i i_1 ^ 2) * ∑ i ∈ range (nb (mc c)), co v c i ^ 2 ≤ …
    exact mul_le_mul_of_nonneg_right (single_le_sum (f := fun c => ∑ k ∈ range (nb (mc c)), ∑ l ∈ range (nb (mc c)), Nm (mc c) k l ^ 2) (fun _ _ => by positivity) hc) (by positivity)
  refine (y (rapid_syn H _) (r1 hv) _).trans ?_
  --> ⊢ (2 * (-1) ^ 2 * ip (syn nb (Nx v)) (syn nb (Nx v)) + 2 * ip (fun x => -bB * Gop hB v x + (cB + bB) * v x) fun x => -bB * Gop hB v x + (cB + bB) * v x) ≤ …
  grw [y (rapid_Gop hh.le hv) (hv.const_mul _), n, Gop_le hh.le hv, bip.mul2 hv hv]; /-> ⊢ 2 * (-1) ^ 2 * (C * ip v v) + 2 * (2 * (-bB) ^ 2 * ip v v + 2 * ((cB + bB) * (cB + bB) * ip v v)) ≤ … -/ linarith
end HF
end
end

-- Module One
def One.Facts : Prop :=
  (((0 : ℝ) < Numerics.«thM») ∧ (((0 : ℝ) ≤ ((((Numerics.«s0» + (Numerics.«thT» * (Numerics.«kap»))) - (Numerics.«bxp» (0 : ℕ))) - (((1 : ℝ) + Numerics.«eta») * ((Numerics.«gaT» (0 : ℕ)) + (Numerics.«gaT» (2 : ℕ))))))) ∧ ((0 : ℝ) ≤ (((((Numerics.«t0» - Numerics.«thT») - (Numerics.«bxp» (2 : ℕ))) - Numerics.«thM») - ((∑ «c» ∈ Finset.range Numerics.«nC», (Numerics.«hTh» (Numerics.«mc» «c»))))))))) ∧
  (∀ «i» : ℕ, «i» < ((2 : ℕ) * Numerics.«nM») → (Numerics.psd (Numerics.«nz» («i» / (2 : ℕ))) fun «a» «b» : ℕ => (Numerics.«Fin0» («i» % (2 : ℕ)) («i» / (2 : ℕ)) «a» «b»))) ∧
  True
section
noncomputable section
namespace HF
open QM Real Finset Numerics
variable {u v y R : Fn} {m n c s : ℕ}
theorem mvg {Y : ℕ → ℕ → ℝ} (X : ℕ → ℕ → ℝ) {r k} (hk : k < r) (h : ∀ k j, Y k j = if k < r ∧ j < n then X k j else 0) (z) : mv n Y z k = mv n X z k :=
  sumc fun j hj => by rw [h, if_pos ⟨hk, hj⟩]
theorem mvc {x y : ℕ → ℝ} (h : ∀ i < n, x i = y i) (M) : mv n M x = mv n M y := funext fun _ => sumc fun j hj => by rw [h j hj]
theorem mv_cut {r} (h : r ≤ n) (M : ℕ → ℕ → ℝ) (z) : mv n (fun k j => if j < r then M k j else 0) z = mv r M z := by
  ext; /-> ⊢ mv n (fun k j => if j < r then M k j else 0) z x✝ = mv r M z x✝ -/ simp only [mv, ite_mul, zero_mul, sum_ext h]
theorem dot_split (a b : ℕ) (x y : ℕ → ℝ) : dot (a + b) x y = dot a x y + dot b (fun i => x (a + i)) fun i => y (a + i) := sum_range_add _ _ _
def oc (s c j : ℕ) : Fn := ch c (orb s (mc c) j)
def Zf (s : ℕ) (y : Fn) : ℝ := ∑ c ∈ range nC, dot nZ (mv (nb (mc c)) (zet s (mc c)) (co y c)) (mv (nb (mc c)) (zet s (mc c)) (co y c))
variable (H : Ch.Facts)
include H
theorem rad_orb' (h : m < nM) (s j) : Rad (orb s m j) := rad_lc (rad_gb0 H h) _
theorem co_oc (hs : s < 2) (hc : c < nC) {d k} (hd : d < nC) (hk : k < nb (mc d)) (j) : co (oc s c j) d k = if d = c then fS s (mc c) j k else 0 := by
  have hm := mc_lt hc
  --> hm : mc c < nM
  rw [co, bc, oc, mip.ch (rad_bb H (mc_lt hd) k hk) (rad_orb' H hm _ _)]; split_ifs with h
  --> h : d = c  ⊢ Bh ip (mc d) (bb (mc d) k) (orb s (mc c) j) = fS s (mc c) j k
  · subst h; rw [orb_eq hs, (mip.h _).lcr (rad_bb0 H hm) (rad_bb H hm k hk)]
    --> hc : d < nC;  hm : mc d < nM
    --> ⊢ ∑ i ∈ range (n0 (mc d)), Bh ip (mc d) (bb (mc d) k) (bb (mc d) i) * fC s (mc d) j i = fS s (mc d) j k
    exact sumc fun p hp => by rw [Sm_eq H hm k hk p (hp.trans_le (n0_le H hm))]
  --> h : ¬d = c  ⊢ 0 = 0
  · rfl
theorem Af_oc (hs : s < 2) (hc : c < nC) (j y) : Af (oc s c j) y = tT * Pf kap (oc s c j) y + cT * ip (oc s c j) y - dot (nb (mc c)) (fS s (mc c) j) (Nx y c) := by
  have : Nf (oc s c j) y = dot (nb (mc c)) (fS s (mc c) j) (Nx y c) := by
    rw [Nf, sumc fun d hd => dotc (fun k hk => co_oc H hs hc hd hk j) fun _ _ => rfl]; /-> ⊢ ∑ i ∈ range nC, dot (nb (mc i)) (fun k => if i = c then fS s (mc c) j k else 0) (Nx y i) = … -/ simp [dot, hc]
  rw [Af, this, Pf, cT, tT]; /-> ⊢ (tB + tP) * Tf (oc s c j) y + cB * ip (oc s c j) y - … = (tB + tP) * (Tf (oc s c j) y + kap * ip (oc s c j) y) + (cB - (tB + tP) * kap) * ip (oc s c j) y - dot (nb (mc c)) (fS s (mc c) j) (Nx y c) -/ ring
theorem Vm_eq (B : Bx.Facts) (hm : m < nM) (x) : Bh ip m (mul Vp (lc (n0 m) x (bb m))) (lc (n0 m) x (bb m)) = dot (n0 m) x (mv (n0 m) (Vm m) x) := by
  have rV : Rad Vp := rad_gpot B.1.2 _ _
  have b : Bil Rad fun R R' => Bh ip m (mul Vp R) R' := ⟨.zero, (mip.h 0).cl, fun f g => by simp only [Bh, ip, Fm, mul]; congr! 3 <;> ring, fun t f g h a b c => by
    --> t : ℝ;  f g h : Space → ℝ;  a : Rad f;  b : Rad g;  c : Rad h
    --> ⊢ Bh ip m (mul Vp fun x => t * f x + g x) h = t * Bh ip m (mul Vp f) h + Bh ip m (mul Vp g) h
    rw [← (mip.h m).lin t (mul Vp f) (mul Vp g) _ (rV.mul a) (rV.mul b) c]; congr 1; ext; simp only [mul]; /-> x✝ : Space  ⊢ Vp x✝ * (t * f x✝ + g x✝) = t * (Vp x✝ * f x✝) + Vp x✝ * g x✝ -/ ring⟩
  refine b.lcd (rad_bb0 H hm) (rad_bb0 H hm) (tab H b hm (n0_le H hm) (Vm0 m) (Vm1 m) (Vm m) fun i hi l hl h => ?_) x x
  --> i : ℕ;  hi : i < n0 m;  l : ℕ;  hl : l < n0 m;  h : i < n0 m ∧ l ≤ i
  --> ⊢ Bh ip m (mul Vp (gb m i)) (gb m l) = Vm0 m i l
  rw [Vm0, if_pos h, show mul Vp (gb m i) = rk False (mul Vp (gb m i)) from (if_neg id).symm, Vp, gpot, rk_lc]
  --> ⊢ Bh ip m (lc nV Vv fun i_1 => rk False (mul (ga (Va i_1) (VZ i_1)) (gb m i))) (gb m l) = ∑ k ∈ range nV, Vv k * (pK (Va k) (VZ k) (ba m i) (bZ m i) * ov m 0 (Va k + ba m i) (pZ (Va k) (VZ k) (ba m i) (bZ m i)) (ba m l) (bZ m l))
  refine ((mip.h m).lcl (fun k hk => ((rad_ga (B.1.2 k hk) _).mul (rad_gb0 H hm i hi)).rk _) (rad_gb0 H hm l hl) _).trans (sumc fun k hk => congrArg _ ?_)
  --> k : ℕ;  hk : k < nV
  --> ⊢ Bh ip m (rk False fun x => ga (Va k) (VZ k) x * gb m i x) (gb m l) = pK (Va k) (VZ k) (ba m i) (bZ m i) * …
  have a := add_pos (B.1.2 k hk) (ba_pos0 H hm hi)
  --> a : 0 < Va k + ba m i
  erw [rk_ga False a]
  --> ⊢ Bh ip m (fun x => pK (Va k) (VZ k) (ba m i) (bZ m i) * rk False (ga (Va k + ba m i) …) x) (gb m l) = pK (Va k) (VZ k) (ba m i) (bZ m i) * ov m 0 (Va k + ba m i) (pZ (Va k) (VZ k) (ba m i) (bZ m i)) (ba m l) (bZ m l)
  rw [rk, if_neg id, (mip.h m).mull (rad_ga a _) (rad_gb0 H hm l hl), gb, ip_ga a (ba_pos0 H hm hl)]

theorem one (P : Pw.Facts) (E : Ex.Facts) (G : Gam.Facts) (B : Bx.Facts) (V : Hv.Facts) (O : One.Facts) (hs : s < 2) (hy : Trial y) :
    pf Vp y y + K0 s y ≤ t0 * Pf kap y y + s0 * ip y y + Nf y y + Zf s y + 2 * ∑ c ∈ range nC, ∑ j ∈ range (nF s (mc c)), ip (oc s c j) y * Af (oc s c j) y := by
  have κ0 := P.1.le
  --> κ0 : 0 ≤ kap
  have tb {c} (hc : c < nC) : ∀ k < n0 (mc c), Trial (bc c k) := fun k hk => (rad_bb0 H (mc_lt hc) k hk).ch c
  choose! u hu using fun c (hc : c < nC) => (bP kap).proj (fun f _ => Pf_nonneg κ0 f) (tb hc) hy
  --> u : ℕ → ℕ → ℝ
  --> hu : ∀ c < nC, ∀ i < n0 (mc c), Pf kap (bc c i) (lc (n0 (mc c)) (u c) (bc c)) = Pf kap (bc c i) y
  let R (c) := lc (n0 (mc c)) (u c) (bb (mc c))
  have rR : ∀ c < nC, Rad (R c) := fun c hc => rad_lc (rad_bb0 H (mc_lt hc)) _
  have tR := trial_Asm rR
  --> tR : Trial (Asm R)
  obtain ⟨v, tv, ey⟩ : ∃ v, Trial v ∧ y = fun x => Asm R x + v x := ⟨_, hy.sub tR, by simp⟩
  have rv := tv.rapid
  --> rv : Rapid v
  have Pb {c} (hc : c < nC) (k) (hk : k < n0 (mc c)) : Pf kap (bc c k) y = mv (n0 (mc c)) (Pm (mc c)) (u c) k ∧ Pf kap (bc c k) v = 0 := by
    have r := rad_bb0 H (mc_lt hc)
    --> r : ∀ k < n0 (mc c), Rad (bb (mc c) k)
    have a : Pf kap (bc c k) y = Bh (Pf kap) (mc c) (bb (mc c) k) (R c) := by
      rw [← hu c hc k hk]; unfold bc; /-> ⊢ Pf kap (ch c (bb (mc c) k)) (lc (n0 (mc c)) (u c) fun k => ch c (bb (mc c) k)) = … -/ rw [← ch_lc, (mP kap).ch (r k hk) (rR c hc), if_pos rfl]
    refine ⟨a.trans ((((mP kap).h _).lcr r (r k hk) _).trans (sumc fun l hl => by rw [Pm_eq H (mc_lt hc) k hk l hl])), ?_⟩
    --> ⊢ Pf kap (bc c k) v = 0
    rw [ey, (bP kap).addr tR tv (tb hc k hk), ← (mP kap).chA (r k hk) rR hc] at a; /-> a : Pf kap (bc c k) (Asm R) + Pf kap (bc c k) v = Pf kap (ch c (bb (mc c) k)) (Asm R) -/ exact add_eq_left.1 a
  have lcb {Q} (b : Bil Trial Q) {c} (hc : c < nC) (x) {f} (hf : Trial f) : Q (ch c (lc (n0 (mc c)) x (bb (mc c)))) f = dot (n0 (mc c)) x fun k => Q (bc c k) f := by
    rw [ch_lc]; /-> ⊢ Q (lc (n0 (mc c)) x fun i => ch c (bb (mc c) i)) f = dot (n0 (mc c)) x fun k => Q (bc c k) f -/ exact b.lcl (tb hc) hf _
  have perp (x) : Pf kap (syn n0 x) v = 0 := ((bP kap).asm (fun c hc => rad_lc (rad_bb0 H (mc_lt hc)) _) tv).trans
    (sum_eq_zero (rng fun c hc => (lcb (bP kap) hc _ tv).trans (sum_eq_zero (rng fun k hk => by simp [Pb hc k hk]))))
  let z (c j) := if j < nb (mc c) then co y c j else u c (j - nb (mc c))
  let ξ (c) := mv (nz (mc c)) (XE s (mc c)) (z c)
  let x (c) := mv (nz (mc c)) (XX s (mc c)) (z c)
  let W (c y j) := lc (nd (mc c)) (ξ c) (Vd s (mc c) y j)
  have rW : ∀ y < 3, ∀ j, ∀ c < nC, Rad (W c y j) := fun y hy j c hc => rad_lc (fun d _ => rad_Vd H V (mc_lt hc) hy _ _ _) _
  have rV : Rad Vp := rad_gpot B.1.2 _ _
  have rVR : ∀ c < nC, Rad (mul Vp (R c)) := fun c hc => rV.mul (rR c hc)
  have rX (c) (hc : c < nC) := rad_lc (rad_col H V (mc_lt hc)) (x c)
  --> rX : ∀ c < nC, Rad (lc (nCo (mc c)) (x c) (col (mc c)))
  have IG := invG P 1 (by omega)
  --> IG : Inv kap (nG 1) (Gc 1) (Gt 1)
  have M := mGB (c := Gc 1) IG.t0
  --> M : Mult (GB (nG 1) (Gc 1) (Gt 1))
  have key (c) (hc : c < nC) :
      Bh ip (mc c) (mul Vp (R c)) (R c) + 2 * ip (ch c (mul Vp (R c))) v + ∑ y ∈ range 3, ∑ j ∈ range (nF s (min y 1)), dfT eta s c y j (R c) (W c y j) v +
        (1 + eta) * dot (nb (mc c)) (co v c) (mv (nb (mc c)) (Kl (mc c)) (co v c)) + 1 / thM * Bh (GB (nG 1) (Gc 1) (Gt 1)) (mc c) (lc (nCo (mc c)) (x c) (col (mc c))) (lc (nCo (mc c)) (x c) (col (mc c))) ≤
      t0 * Pf kap (ch c (R c)) y + s0 * (ip (ch c (R c)) y + ip (ch c (R c)) v) + dot (nb (mc c)) (co y c) (Nx y c) +
        dot nZ (mv (nb (mc c)) (zet s (mc c)) (co y c)) (mv (nb (mc c)) (zet s (mc c)) (co y c)) + 2 * ∑ j ∈ range (nF s (mc c)), ip (oc s c j) y * Af (oc s c j) y +
        2 * ip (ch c (lc (nCo (mc c)) (x c) (col (mc c)))) v + hTh (mc c) * Pf kap v v := by
    have hm := mc_lt hc
    --> hm : mc c < nM
    have le := n0_le H hm
    --> le : n0 (mc c) ≤ nb (mc c)
    have ps : 0 ≤ quad (nz (mc c)) (Fin0 s (mc c)) (z c) := by
      have := O.2.1 (2 * mc c + s) (by omega)
      --> this : psd (nz ((2 * mc c + s) / 2)) fun a b => Fin0 ((2 * mc c + s) % 2) ((2 * mc c + s) / 2) a b
      rw [show (2 * mc c + s) / 2 = mc c by omega, show (2 * mc c + s) % 2 = s by omega] at this; /-> this : psd (nz (mc c)) fun a b => Fin0 s (mc c) a b -/ exact this _
    have hz : ∀ k < nb (mc c), z c k = co y c k := fun k hk => if_pos hk
    have ea (k) (hk : k < nb (mc c)) : mv (nz (mc c)) Ea (z c) k = co y c k := by simp [mv, Ea, show k < nz (mc c) by unfold nz; omega, hz k hk]
    have ea0 (k) (hk : k < n0 (mc c)) := ea k (by omega)
    --> ea0 : ∀ k < n0 (mc c), mv (nz (mc c)) Ea (z c) k = co y c k
    have eu (k) (hk : k < n0 (mc c)) : mv (nz (mc c)) (Eu (mc c)) (z c) k = u c k := by simp [mv, Eu, Ea, nz, hk]; /-> ⊢ z c (nb (mc c) + k) = u c k -/ simp [z]
    have ep (k) (hk : k < nb (mc c)) : mv (nz (mc c)) (Ap (mc c)) (z c) k = co v c k := by
      rw [mvg _ hk (Ap.eq_1 _)]; simp only [mv_sub, mv_mul, mvc eu, ea k hk]
      --> ⊢ co y c k - mv (n0 (mc c)) (Sm (mc c)) (u c) k = co v c k
      rw [co, ey, bip.addr tR.rapid rv (rapid_bc H hc k hk), bc, mip.chA (rad_bb H hm k hk) rR hc, (mip.h _).lcr (rad_bb0 H hm) (rad_bb H hm k hk),
        sumc fun p hp => by rw [Sm_eq H hm k hk p (by omega)]]
      --> ⊢ ∑ i ∈ range (n0 (mc c)), Sm (mc c) k i * u c i + ip (ch c (bb (mc c) k)) v - mv (n0 (mc c)) (Sm (mc c)) (u c) k = co v c k
      exact add_sub_cancel_left _ _
    have ep0 (k) (hk : k < n0 (mc c)) := ep k (by omega)
    --> ep0 : ∀ k < n0 (mc c), mv (nz (mc c)) (Ap (mc c)) (z c) k = co v c k
    have en (k) (hk : k < nb (mc c)) : mv (nz (mc c)) (NE (mc c)) (z c) k = Nx y c k := by
      rw [mvg _ hk (NE.eq_1 _), mv_cut (by unfold nz; omega), mvc hz]; /-> ⊢ mv (nb (mc c)) (Nm (mc c)) (co y c) k = Nx y c k -/ rfl
    have ez (k) (hk : k < nZ) : mv (nz (mc c)) (ZE s (mc c)) (z c) k = mv (nb (mc c)) (zet s (mc c)) (co y c) k := by
      rw [mvg _ hk (ZE.eq_1 _ _), mv_cut (by unfold nz; omega), mvc hz]
    have eP (k) (hk : k < n0 (mc c)) : mv (nz (mc c)) (PE (mc c)) (z c) k = Pf kap (bc c k) y := by
      rw [mvg _ hk (PE.eq_1 _), mv_mul, mvc eu, (Pb hc k hk).1]
    have eyu (k) (hk : k < n0 (mc c)) := mvg _ hk (YU.eq_1 s (mc c)) (z c)
    --> eyu : ∀ k < n0 (mc c), mv (nz (mc c)) (YU s (mc c)) (z c) k = mv (nz (mc c)) (fun k j => t0 * PE (mc c) k j + s0 * (Ea k j + Ap (mc c) k j) - ∑ p ∈ range (n0 (mc c)), Vm (mc c) k p * Eu (mc c) p j - (1 + 1 / eta) * ∑ p ∈ range (n0 (mc c)), Km s (mc c) k p * Eu (mc c) p j) (z c) k
    have eyx (k) (hk : k < nd (mc c)) := mvg _ hk (YX.eq_1 s (mc c)) (z c)
    --> eyx : ∀ k < nd (mc c), mv (nz (mc c)) (YX s (mc c)) (z c) k = mv (nz (mc c)) (fun k j => 2 / eta * ∑ p ∈ range (n0 (mc c)), Bxo s (mc c) k p * Eu (mc c) p j - 1 / (2 * π * eta) * ∑ p ∈ range (nd (mc c)), Tx s (mc c) k p * XE s (mc c) p j) (z c) k
    have ek (k) (hk : k < nb (mc c)) := mvg _ hk (KE.eq_1 (mc c)) (z c)
    --> ek : ∀ k < nb (mc c), mv (nz (mc c)) (KE (mc c)) (z c) k = mv (nz (mc c)) (fun k j => ∑ p ∈ range (nb (mc c)), Kl (mc c) k p * Ap (mc c) p j) (z c) k
    have eya (k) (hk : k < nb (mc c)) := mvg _ hk (YA.eq_1 s (mc c)) (z c)
    --> eya : ∀ k < nb (mc c), mv (nz (mc c)) (YA s (mc c)) (z c) k = mv (nz (mc c)) (fun k j => 2 * Lam s (mc c) k j - (1 + eta) * KE (mc c) k j) (z c) k
    have egx (k) (hk : k < nCo (mc c)) := mvg _ hk (GX.eq_1 s (mc c)) (z c)
    --> egx : ∀ k < nCo (mc c), mv (nz (mc c)) (GX s (mc c)) (z c) k = mv (nz (mc c)) (fun k j => ∑ p ∈ range (nCo (mc c)), RG (mc c) k p * XX s (mc c) p j) (z c) k
    have efa (k) (hk : k < nF s (mc c)) : mv (nz (mc c)) (FA s (mc c)) (z c) k = ip (oc s c k) y := by
      rw [mvg _ hk (FA.eq_1 _ _), mv_mul, mvc ea0, oc, orb_eq hs, lcb bip.trial hc _ hy]; /-> ⊢ mv (n0 (mc c)) (fC s (mc c)) (co y c) k = dot (n0 (mc c)) (fC s (mc c) k) fun k => ip (bc c k) y -/ rfl
    have efb (k) (hk : k < nF s (mc c)) : mv (nz (mc c)) (FB s (mc c)) (z c) k = Af (oc s c k) y := by
      rw [mvg _ hk (FB.eq_1 _ _), Af_oc H hs hc]; simp only [mv_sub, mv_add, mv_smul, mv_mul, mvc eP, mvc en, efa k hk]
      --> ⊢ tT * mv (n0 (mc c)) (fC s (mc c)) (fun i => Pf kap (bc c i) y) k + cT * ip (oc s c k) y - mv (nb (mc c)) (fS s (mc c)) (Nx y c) k = tT * Pf kap (oc s c k) y + cT * ip (oc s c k) y - dot (nb (mc c)) (fS s (mc c) k) (Nx y c)
      congr 3; rw [oc, orb_eq hs, lcb (bP kap) hc _ hy]; /-> ⊢ … = dot (n0 (mc c)) (fC s (mc c) k) fun k => Pf kap (bc c k) y -/ rfl
    unfold Fin0 at ps
    simp only [quad_add, quad_sub, quad_mul, quad_mm] at ps
    rw [dotc ea en, dotc eu eyu, dotc (fun _ _ => rfl) eyx, dotc efa efb, dotc ez ez, dotc ep eya, dotc ep0 (fun _ _ => rfl), dotc (fun _ _ => rfl) egx] at ps
    simp only [mv_sub, mv_add, mv_smul, mv_mul, dot_add, dot_sub, dot_smul, mvc eu] at ps
    rw [dotc (fun _ _ => rfl) eP, dotc (fun _ _ => rfl) ea0, dotc (fun _ _ => rfl) ep0, dotc (fun _ _ => rfl) ek,
      show mv (nz (mc c)) (fun k j => hQ (mc c) k * XX s (mc c) k j) (z c) = fun i => hW (mc c) / hlam (mc c) i * x c i by ext; simp only [mv, x, mul_sum, mul_assoc, hQ]] at ps
    simp only [mv_mul, mvc ep] at ps
    have ex (k) (hk : k < nCo (mc c)) : x c k = _ := mvg _ hk (XX.eq_1 s (mc c)) (z c)
    --> ex : ∀ k < nCo (mc c), x c k = mv (nz (mc c)) (fun k j => if k < nH (mc c) then XH s (mc c) k j else if k - nH (mc c) < nb (mc c) then Lam s (mc c) (k - nH (mc c)) j else Nuu s (mc c) (k - nH (mc c) - nb (mc c)) j) (z c) k
    have hh := heavy H V P hc tv (x c)
    --> hh : 2 * ip (ch c (lc (nH (mc c)) (x c) (hv (mc c)))) v ≤ ((2 * dot (nH (mc c)) (x c) fun i => ip (ch c (col (mc c) i)) v) + dot (nH (mc c)) (x c) fun i => hW (mc c) / hlam (mc c) i * x c i) + hTh (mc c) * Pf kap v v
    have e1 : ip (ch c (lc (nH (mc c)) (x c) (hv (mc c)))) v = _ := ((rip ((rVR c hc).ch c).rapid rv).add (Rep.sumr fun y hy => Rep.sumr (n := nF s (min y 1)) fun j _ =>
        (rip (((show Rad (mul (orb s (min y 1) j) (W c y j)) from (rad_orb H (by omega) s j).mul (rW y hy j c hc)).rk (y = 1)).ch c).rapid rv).mul (tw (mc c) y))).val fun p => by
      --> p : Space
      --> ⊢ ch c (lc (nH (mc c)) (x c) (hv (mc c))) p * v p = ch c (mul Vp (R c)) p * v p + ∑ i ∈ range 3, ∑ i_1 ∈ range (nF s (min i 1)), tw (mc c) i * (ch c (rk (i = 1) (mul (orb s (min i 1) i_1) (W c i i_1))) p * v p)
      have : lc (nH (mc c)) (x c) (hv (mc c)) p = mul Vp (R c) p + ∑ y ∈ range 3, ∑ j ∈ range (nF s (min y 1)), tw (mc c) y * rk (y = 1) (mul (orb s (min y 1) j) (W c y j)) p := by
        rw [lc, nH, sum_range_add]; congr 1
        --> ⊢ ∑ x_1 ∈ range (n0 (mc c)), x c x_1 * hv (mc c) x_1 p = mul Vp (R c) p
        · simp only [mul, R, lc, mul_sum]
          --> ⊢ ∑ x_1 ∈ range (n0 (mc c)), x c x_1 * hv (mc c) x_1 p = ∑ i ∈ range (n0 (mc c)), Vp p * (u c i * bb (mc c) i p)
          exact sumc fun k hk => by
            --> k : ℕ;  hk : k < n0 (mc c)  ⊢ x c k * hv (mc c) k p = Vp p * (u c k * bb (mc c) k p)
            rw [hv_V hk, ex k (by unfold nCo nH; omega), ← eu k hk]; simp only [mv, XH, hk, show k < nH (mc c) by unfold nH; omega, if_true]; /-> ⊢ (∑ x ∈ range (nz (mc c)), Eu (mc c) k x * z c x) * (Vp p * bb (mc c) k p) = Vp p * ((∑ x ∈ range (nz (mc c)), Eu (mc c) k x * z c x) * bb (mc c) k p) -/ ring
        --> ⊢ ∑ x_1 ∈ range (2 * nd (mc c)), x c (n0 (mc c) + x_1) * hv (mc c) (n0 (mc c) + x_1) p = …
        · let F (a d : ℕ) := (if a = s then ξ c d else 0) * ∑ y ∈ range 3, ∑ j ∈ range (nF a (min y 1)), tw (mc c) y * rk (y = 1) (mul (orb a (min y 1) j) (Vd a (mc c) y j d)) p
          refine (sumc fun k hk => ?_).trans ((sum_range_div_mod _ _ F).trans ?_)
          --> k : ℕ;  hk : k < 2 * nd (mc c)
          --> ⊢ x c (n0 (mc c) + k) * hv (mc c) (n0 (mc c) + k) p = F (k / nd (mc c)) (k % nd (mc c))
          · rw [hv_K, ex _ (by unfold nCo nH; omega)]; congr 1
            --> ⊢ mv (nz (mc c)) (fun k j => if k < nH (mc c) then XH s (mc c) k j else if k - nH (mc c) < nb (mc c) then Lam s (mc c) (k - nH (mc c)) j else Nuu s (mc c) (k - nH (mc c) - nb (mc c)) j) (z c) (n0 (mc c) + k) = if k / nd (mc c) = s then ξ c (k % nd (mc c)) else 0
            simp [mv, XH, show n0 (mc c) + k < nH (mc c) by unfold nH; omega, ξ]
          --> ⊢ ∑ i ∈ range 2, ∑ j ∈ range (nd (mc c)), F i j = …
          · rw [sum_eq_single_of_mem s (mem_range.2 hs) fun a _ h => by simp [F, h]]
            --> ⊢ ∑ j ∈ range (nd (mc c)), F s j = …
            simp only [F, if_true, rk_ap, mul, W, lc, mul_sum]; rw [sum_comm]; congr! 1; rw [sum_comm]; congr! 2; /-> a✝² : x✝² ∈ range 3;  a✝¹ : x✝¹ ∈ range (nF s (min x✝² 1));  a✝ : x✝ ∈ range (nd (mc c))  ⊢ ξ c x✝ * (tw (mc c) x✝² * ((if x✝² = 1 then r2 p else 1) * (orb s (min x✝² 1) x✝¹ p * Vd s (mc c) x✝² x✝¹ x✝ p))) = tw (mc c) x✝² * ((if x✝² = 1 then r2 p else 1) * (orb s (min x✝² 1) x✝¹ p * (ξ c x✝ * Vd s (mc c) x✝² x✝¹ x✝ p))) -/ ring
      simp only [ch, Fm, this, mul_add, add_mul, mul_sum, sum_mul]; congr! 3; /-> a✝¹ : x✝¹ ∈ range 3;  a✝ : x✝ ∈ range (nF s (min x✝¹ 1))  ⊢ (zc c * ze p ^ mc c).re * (tw (mc c) x✝¹ * rk (x✝¹ = 1) (mul (orb s (min x✝¹ 1) x✝) (W c x✝¹ x✝)) p) * v p = tw (mc c) x✝¹ * ((zc c * ze p ^ mc c).re * rk (x✝¹ = 1) (mul (orb s (min x✝¹ 1) x✝) (W c x✝¹ x✝)) p * v p) -/ ring
    --> e1 : ip (ch c (lc (nH (mc c)) (x c) (hv (mc c)))) v = ip (ch c (mul Vp (R c))) v + ∑ i ∈ range 3, ∑ i_1 ∈ range (nF s (min i 1)), tw (mc c) i * ip (ch c (rk (i = 1) (mul (orb s (min i 1) i_1) (W c i i_1)))) v
    have e2 : ip (ch c (lc (nCo (mc c)) (x c) (col (mc c)))) v = dot (nH (mc c)) (x c) (fun i => ip (ch c (col (mc c) i)) v) +
        (dot (nb (mc c)) (co v c) (mv (nz (mc c)) (Lam s (mc c)) (z c)) + -kap * dot (n0 (mc c)) (co v c) (mv (nz (mc c)) (Nuu s (mc c)) (z c))) := by
      rw [ch_lc, bip.lcl (fun i hi => ((rad_col H V hm i hi).ch c).rapid) rv, nCo, sum_range_add, sum_range_add]; simp only [dot, mul_sum]
      refine congr(_ + ($(sumc fun k hk => ?_) + $(sumc fun k hk => ?_))) <;> rw [ex _ (by unfold nCo; omega)]
      --> k : ℕ;  hk : k < nb (mc c)
      --> ⊢ mv (nz (mc c)) (fun k j => if k < nH (mc c) then XH s (mc c) k j else if k - nH (mc c) < nb (mc c) then Lam s (mc c) (k - nH (mc c)) j else Nuu s (mc c) (k - nH (mc c) - nb (mc c)) j) (z c) (nH (mc c) + k) * ip (ch c (col (mc c) (nH (mc c) + k))) v = co v c k * mv (nz (mc c)) (Lam s (mc c)) (z c) k
      · have : col (mc c) (nH (mc c) + k) = bb (mc c) k := by
          ext p; simp [col, lc, coln, colc, colo, hk, bb]; /-> p : Space  ⊢ ∑ x ∈ range (k + 1), bC (mc c) k x * ref (mc c) (nrf (mc c) + x) p = ∑ i ∈ range (k + 1), bC (mc c) k i * gb (mc c) i p -/ exact sumc fun i hi => by simp [ref, Ra, RZ, Rt, show i < nb (mc c) by omega, att0, gb]
        simp [this, mv, hk, co, bc, mul_comm]
      --> k : ℕ;  hk : k < n0 (mc c)
      --> ⊢ mv (nz (mc c)) (fun k j => if k < nH (mc c) then XH s (mc c) k j else if k - nH (mc c) < nb (mc c) then Lam s (mc c) (k - nH (mc c)) j else Nuu s (mc c) (k - nH (mc c) - nb (mc c)) j) (z c) (nH (mc c) + (nb (mc c) + k)) * ip (ch c (col (mc c) (nH (mc c) + (nb (mc c) + k)))) v = -kap * (co v c k * mv (nz (mc c)) (Nuu s (mc c)) (z c) k)
      · have : col (mc c) (nH (mc c) + (nb (mc c) + k)) = lc (k + 1) (bC (mc c) k) fun i => att (mc c) (ba (mc c) i) (bZ (mc c) i) 2 := by
          ext p; /-> p : Space  ⊢ col (mc c) (nH (mc c) + (nb (mc c) + k)) p = lc (k + 1) (bC (mc c) k) (fun i => …) p -/ simp [col, lc, coln, colc, colo, ref, Ra, RZ, Rt, add_assoc]
        have t : ip (ch c (col (mc c) (nH (mc c) + (nb (mc c) + k)))) v = Tf (bc c k) v := by
          rw [this, bc, bb, ch_lc, ch_lc, bip.lcl (fun i hi => ((rad_att (ba_pos H hm (by omega)) _ _ _).ch c).rapid) rv, bT.lcl (fun i hi => (rad_gb H hm i (by omega)).ch c) tv]
          --> ⊢ ∑ i ∈ range (k + 1), bC (mc c) k i * ip (ch c (att (mc c) (ba (mc c) i) (bZ (mc c) i) 2)) v = ∑ i ∈ range (k + 1), bC (mc c) k i * Tf (ch c (gb (mc c) i)) v
          exact sumc fun i hi => congrArg _ (T_att (ba_pos H hm (by omega)) tv _ _ _).symm
        rw [t, eq_neg_of_add_eq_zero_left (Pb hc k hk).2]; simp [mv, co]; /-> ⊢ (∑ x ∈ range (nz (mc c)), Nuu s (mc c) k x * z c x) * (kap * ip (bc c k) v) = kap * (ip (bc c k) v * ∑ x ∈ range (nz (mc c)), Nuu s (mc c) k x * z c x) -/ ring
    obtain ⟨d1, d2⟩ := df_mats H V hm s (u c) (ξ c)
    --> d1 : ∑ y ∈ range 3, ∑ j ∈ range (nF s (min y 1)), tw (mc c) y * Bh Tf (tm (mc c) y) (lc (nd (mc c)) (ξ c) (Vd s (mc c) y j)) (lc (nd (mc c)) (ξ c) (Vd s (mc c) y j)) = dot (nd (mc c)) (ξ c) (mv (nd (mc c)) (Tx s (mc c)) (ξ c))
    --> d2 : ∑ y ∈ range 3, ∑ j ∈ range (nF s (min y 1)), tw (mc c) y * Bh ip (tm (mc c) y) (lc (nd (mc c)) (ξ c) (Vd s (mc c) y j)) (dn s y j (lc (n0 (mc c)) (u c) (bb (mc c)))) = dot (nd (mc c)) (ξ c) (mv (n0 (mc c)) (Bxo s (mc c)) (u c))
    have d3 : Kh s (mc c) (R c) (R c) = dot (n0 (mc c)) (u c) (mv (n0 (mc c)) (Km s (mc c)) (u c)) := (bKh H _ _).lcd (rad_bb0 H hm) (rad_bb0 H hm)
      (fun k hk => Km_eq H E ((H.2.1 _ hm).2.1.resolve_right (by omega)) (.inl hs) k hk) _ _
    have d4 : ∑ y ∈ range 3, ∑ j ∈ range (nF s (min y 1)), dfT eta s c y j (R c) (W c y j) v =
        2 * ∑ y ∈ range 3, ∑ j ∈ range (nF s (min y 1)), tw (mc c) y * ip (ch c (rk (y = 1) (mul (orb s (min y 1) j) (W c y j)))) v +
        (1 + 1 / eta) * Kh s (mc c) (R c) (R c) - 2 / eta * dot (nd (mc c)) (ξ c) (mv (n0 (mc c)) (Bxo s (mc c)) (u c)) +
        1 / (2 * π * eta) * dot (nd (mc c)) (ξ c) (mv (nd (mc c)) (Tx s (mc c)) (ξ c)) := by
      rw [← d1, ← d2]; simp only [Kh, dfT, mul_sum, ← sum_add_distrib, ← sum_sub_distrib, R, W]; congr! 2; /-> a✝¹ : x✝¹ ∈ range 3;  a✝ : x✝ ∈ range (nF s (min x✝¹ 1))  ⊢ (long) -/ ring
    rw [e1] at hh
    --> hh : 2 * (ip (ch c (mul Vp (R c))) v + ∑ i ∈ range 3, ∑ i_1 ∈ range (nF s (min i 1)), tw (mc c) i * ip (ch c (rk (i = 1) (mul (orb s (min i 1) i_1) (W c i i_1)))) v) ≤ …
    rw [d4, d3, e2, Vm_eq H B hm, (M.h _).lcd (rad_col H V hm) (rad_col H V hm) (RG_eq H V hm P), lcb (bP kap) hc _ hy, lcb bip.trial hc _ hy, lcb bip.trial hc _ tv]
    simp only [x, ξ, dot, co] at ps hh ⊢
    --> hh : … ≤ 2 * ∑ x ∈ range (nH (mc c)), mv (nz (mc c)) (XX s (mc c)) (z c) x * ip (ch c (col (mc c) x)) v + ∑ x ∈ range (nH (mc c)), mv (nz (mc c)) (XX s (mc c)) (z c) x * (hW (mc c) / hlam (mc c) x * mv (nz (mc c)) (XX s (mc c)) (z c) x) + hTh (mc c) * Pf kap v v
    --> ⊢ (long)
    linarith only [ps, hh]
  have k := suml key
  simp only [sum_add_distrib, ← mul_sum, ← sum_mul] at k
  rw [← M.AA rX rX, ← mip.AA rVR rR, ← bip.trial.asm rVR tv, ← (bP kap).asm rR hy, ← bip.trial.asm rR hy, ← bip.trial.asm rR tv, ← bip.trial.asm rX tv] at k
  have η := B.1.1
  --> η : 0 < eta
  have k1 := K0_df H rR rW tv η s
  --> k1 : (K0 s fun x => Asm R x + v x) ≤ (1 + eta) * K0 s v + ∑ c ∈ range nC, ∑ y ∈ range 3, ∑ j ∈ range (nF s (min y 1)), dfT eta s c y j (R c) (W c y j) v
  rw [← ey] at k1
  --> k1 : K0 s y ≤ (1 + eta) * K0 s v + ∑ c ∈ range nC, ∑ y ∈ range 3, ∑ j ∈ range (nF s (min y 1)), dfT eta s c y j (R c) (W c y j) v
  have k2 := mul_le_mul_of_nonneg_left (K_crude H E G hs tv) (by positivity : 0 ≤ 1 + eta)
  --> k2 : (1 + eta) * K0 s v ≤ (1 + eta) * (pf (gpot nGa locv loca gaZ) v v + (gaT 0 + gaT 2) * ip v v + gaT 1 * Tf v v + ∑ c ∈ range nC, dot (nb (mc c)) (co v c) (mv (nb (mc c)) (Kl (mc c)) (co v c)))
  have k3 := count B H P tv perp
  --> k3 : pf (gpot nW Wv Wa WZ) v v ≤ bxp 0 * ip v v + bxp 1 * Tf v v + bxp 2 * Pf kap v v
  have k4 := IG.dual (trial_Asm rX).rapid tv O.1.1
  --> k4 : 2 * ip (Asm fun c => lc (nCo (mc c)) (x c) (col (mc c))) v ≤ 1 / thM * GB (nG 1) (Gc 1) (Gt 1) (Asm fun c => lc (nCo (mc c)) (x c) (col (mc c))) (Asm fun c => lc (nCo (mc c)) (x c) (col (mc c))) + thM * Pf kap v v
  have k5 := mul_nonneg O.1.2.1 (ip_nonneg v)
  --> k5 : 0 ≤ (s0 + thT * kap - bxp 0 - (1 + eta) * (gaT 0 + gaT 2)) * ip v v
  have k6 := mul_nonneg O.1.2.2 (Pf_nonneg κ0 v)
  --> k6 : 0 ≤ (t0 - thT - bxp 2 - thM - ∑ c ∈ range nC, hTh (mc c)) * Pf kap v v
  have sp {Q} (b : Bil Trial Q) : Q y y = Q (Asm R) y + Q (Asm R) v + Q v v := by rw [ey, b.sq1 tR tv, b.addr tR tv tR]; /-> ⊢ Q (Asm R) (Asm R) + 2 * Q (Asm R) v + Q v v = Q (Asm R) (Asm R) + Q (Asm R) v + Q (Asm R) v + Q v v -/ ring
  have e1 : pf Vp y y = _ := (((rip (trial_Asm rVR).rapid tR.rapid).add ((rip (trial_Asm rVR).rapid rv).mul 2)).add (rpf rV.ra.weight rv rv)).val fun p => by
    --> p : Space
    --> ⊢ Vp p * (y p * y p) = Asm (fun c => mul Vp (R c)) p * Asm R p + 2 * (Asm (fun c => mul Vp (R c)) p * v p) + Vp p * (v p * v p)
    rw [← mul_Asm, ey]; simp only [mul]; /-> ⊢ Vp p * ((Asm R p + v p) * (Asm R p + v p)) = Vp p * Asm R p * Asm R p + 2 * (Vp p * Asm R p * v p) + Vp p * (v p * v p) -/ ring
  --> e1 : pf Vp y y = ip (Asm fun c => mul Vp (R c)) (Asm R) + 2 * ip (Asm fun c => mul Vp (R c)) v + pf Vp v v
  have e2 : pf (gpot nW Wv Wa WZ) v v = _ := ((rpf rV.ra.weight rv rv).add ((rpf (rad_gpot (n := nGa) (a := loca) (fun e he => by
    --> e : ℕ;  he : e < nGa  ⊢ 0 < loca e
    obtain ⟨w, b, t, o⟩ := G.1.1 e he; unfold loca; positivity) locv gaZ).ra.weight rv rv).mul (1 + eta))).val fun p => by
      --> p : Space
      --> ⊢ gpot nW Wv Wa WZ p * (v p * v p) = Vp p * (v p * v p) + (1 + eta) * (gpot nGa locv loca gaZ p * (v p * v p))
      rw [← mul_assoc (1 + eta), ← add_mul]; congr 1; simp only [gpot, lc, nW, sum_range_add, Vp, mul_sum]
      --> ⊢ ∑ i ∈ range nV, Wv i * ga (Wa i) (WZ i) p + ∑ x ∈ range nGa, Wv (nV + x) * ga (Wa (nV + x)) (WZ (nV + x)) p = ∑ x ∈ range nV, Vv x * ga (Va x) (VZ x) p + ∑ i ∈ range nGa, (1 + eta) * (locv i * ga (loca i) (gaZ i) p)
      congr 1 <;> exact sumc fun k hk => by simp [Wv, Wa, WZ, hk, mul_assoc]
  --> e2 : pf (gpot nW Wv Wa WZ) v v = pf Vp v v + (1 + eta) * pf (gpot nGa locv loca gaZ) v v
  rw [sp (bP kap), sp bip.trial, e1, show Pf kap (Asm R) v = 0 from perp u, Nf, Zf]
  --> ⊢ ip (Asm fun c => mul Vp (R c)) (Asm R) + 2 * ip (Asm fun c => mul Vp (R c)) v + pf Vp v v + K0 s y ≤ t0 * (Pf kap (Asm R) y + 0 + Pf kap v v) + s0 * (ip (Asm R) y + ip (Asm R) v + ip v v) + ∑ c ∈ range nC, dot (nb (mc c)) (co y c) (Nx y c) + ∑ c ∈ range nC, dot nZ (mv (nb (mc c)) (zet s (mc c)) (co y c)) (mv (nb (mc c)) (zet s (mc c)) (co y c)) + …
  rw [e2] at k3
  --> k3 : pf Vp v v + (1 + eta) * pf (gpot nGa locv loca gaZ) v v ≤ bxp 0 * ip v v + bxp 1 * Tf v v + bxp 2 * Pf kap v v
  rw [show Tf v v = Pf kap v v - kap * ip v v by simp [Pf]] at k2 k3
  --> k2 : (1 + eta) * K0 s v ≤ (1 + eta) * (… + gaT 1 * (Pf kap v v - kap * ip v v) + …)
  --> k3 : … ≤ bxp 0 * ip v v + bxp 1 * (Pf kap v v - kap * ip v v) + bxp 2 * Pf kap v v
  rw [thT] at k5 k6
  --> k5 : 0 ≤ (s0 + (bxp 1 + (1 + eta) * gaT 1) * kap - bxp 0 - (1 + eta) * (gaT 0 + gaT 2)) * ip v v
  --> k6 : 0 ≤ (t0 - (bxp 1 + (1 + eta) * gaT 1) - bxp 2 - thM - ∑ c ∈ range nC, hTh (mc c)) * Pf kap v v
  linarith only [k, k1, k2, k3, k4, k5, k6]
end HF
end
end

-- Module Up0
section
noncomputable section
namespace HF
open QM Real Finset Filter Topology
variable {f : Fn} {F : ℕ → Fn} {n m : ℕ}
theorem appr_smul (h : Approximates F f) {c : ℕ → ℝ} {d : ℝ} (hc : Tendsto c atTop (𝓝 d)) : Approximates (fun n x => c n * F n x) fun x => d * f x := by
  obtain ⟨B, hB⟩ := hc.abs.bddAbove_range
  --> B : ℝ;  hB : B ∈ upperBounds (Set.range fun x => |c x|)
  have k {F : ℕ → Fn} {f : Fn} (h : Converges F f) := h.bounded_mul (G := fun n _ => c n) (g := fun _ => d) (fun _ => measurable_const) (fun n _ => hB ⟨n, rfl⟩) (.of_forall fun _ _ => hc)
  --> k : ∀ {F : ℕ → Space → ℝ} {f : Space → ℝ}, Converges F f → Converges (fun n x => c n * F n x) fun x => d * f x
  exact ⟨fun n => (h.test n).const_mul _, h.trial.const_mul _, k h.value, fun v => (k (h.slope v)).congr (fun _ _ => pd_const_mul _) (.of_forall fun _ => pd_const_mul _)⟩
theorem appr_orth {φ : Fin n → Fn} (t : ∀ i, Trial (φ i)) (o : ∀ i j, ip (φ i) (φ j) = if i = j then 1 else 0) :
    ∃ F : Fin n → ℕ → Fn, (∀ i, Approximates (F i) (φ i)) ∧ ∀ᶠ k in atTop, ∀ i j, ip (F i k) (F j k) = if i = j then 1 else 0 := by
  induction n with
  --> φ : Fin 0 → Space → ℝ;  t : ∀ (i : Fin 0), Trial (φ i)
  --> o : ∀ (i j : Fin 0), ip (φ i) (φ j) = if i = j then 1 else 0
  --> ⊢ ∃ F, (∀ (i : Fin 0), Approximates (F i) (φ i)) ∧ ∀ᶠ (k : ℕ) in atTop, ∀ (i j : Fin 0), …
  | zero => exact ⟨Fin.elim0, by simp, by simp⟩
  | succ n ih =>
    --> ih : ∀ {φ : Fin n → Space → ℝ}, (∀ (i : Fin n), Trial (φ i)) → (∀ (i j : Fin n), ip (φ i) (φ j) = if i = j then 1 else 0) → ∃ F, (∀ (i : Fin n), Approximates (F i) (φ i)) ∧ ∀ᶠ (k : ℕ) in atTop, ∀ (i j : Fin n), ip (F i k) (F j k) = if i = j then 1 else 0
    --> φ : Fin (n + 1) → Space → ℝ;  t : ∀ (i : Fin (n + 1)), Trial (φ i)
    --> o : ∀ (i j : Fin (n + 1)), ip (φ i) (φ j) = if i = j then 1 else 0
    --> ⊢ ∃ F, (∀ (i : Fin (n + 1)), Approximates (F i) (φ i)) ∧ ∀ᶠ (k : ℕ) in atTop, ∀ (i j : Fin (n + 1)), …
    obtain ⟨F, a, e⟩ := ih (φ := fun i => φ i.succ) (fun i => t _) (by simp [o])
    --> F : Fin n → ℕ → Space → ℝ;  a : ∀ (i : Fin n), Approximates (F i) (φ i.succ)
    --> e : ∀ᶠ (k : ℕ) in atTop, ∀ (i j : Fin n), ip (F i k) (F j k) = if i = j then 1 else 0
    obtain ⟨G, g⟩ := (t 0).exists_approximates
    --> G : ℕ → Space → ℝ;  g : Approximates G (φ 0)
    have c (i) : Tendsto (fun k => -ip (G k) (F i k)) atTop (𝓝 0) := by
      have : Tendsto (fun k => -ip (G k) (F i k)) atTop (𝓝 (-ip (φ 0) (φ i.succ))) := (g.value.mul (a i).value).integral.neg
      simpa [o, (Fin.succ_ne_zero i).symm] using this
    have h := g.add (Approximates.sum univ (fun _ => 1) fun i _ => appr_smul (a i) (c i))
    --> h : Approximates (fun n_1 x => G n_1 x + ∑ a, 1 * (-ip (G n_1) (F a n_1) * F a n_1 x)) fun x => φ 0 x + ∑ a, 1 * (0 * φ a.succ x)
    simp only [one_mul, zero_mul, sum_const_zero, add_zero] at h
    --> h : Approximates (fun n_1 x => G n_1 x + ∑ x_1, -ip (G n_1) (F x_1 n_1) * F x_1 n_1 x) fun x => φ 0 x
    set U : ℕ → Fn := fun k x => G k x + ∑ i, -ip (G k) (F i k) * F i k x
    have N : Tendsto (fun k => ip (U k) (U k)) atTop (𝓝 1) := ((o 0 0).trans (if_pos rfl)) ▸ (h.value.mul h.value).integral
    refine ⟨Fin.cons (fun k x => (√(ip (U k) (U k)))⁻¹ * U k x) F, Fin.cases (by simpa using appr_smul h (N.sqrt.inv₀ (by simp))) (by simpa using a), ?_⟩
    --> ⊢ ∀ᶠ (k : ℕ) in atTop, ∀ (i j : Fin (n + 1)), ip (Fin.cons (fun k x => (√(ip (U k) (U k)))⁻¹ * U k x) F i k) (Fin.cons (fun k x => (√(ip (U k) (U k)))⁻¹ * U k x) F j k) = if i = j then 1 else 0
    filter_upwards [e, N.eventually (lt_mem_nhds one_pos)] with k e p
    --> k : ℕ;  e : ∀ (i j : Fin n), ip (F i k) (F j k) = if i = j then 1 else 0;  p : 0 < ip (U k) (U k)
    have rF (i) := ((a i).test k).rapid
    --> rF : ∀ (i : Fin n), Rapid (F i k)
    have rU := (h.test k).rapid
    --> rU : Rapid (U k)
    have z (j) : ip (U k) (F j k) = 0 := by
      have r : ∀ i ∈ univ, Rapid fun x => -ip (G k) (F i k) * F i k x := fun i _ => (rF i).const_mul _
      rw [bip.addl (g.test k).rapid (bip.dsum r) (rF j), bip.suml r (rF j)]; simp only [bip.mull (rF _) (rF _)]; /-> ⊢ ip (G k) (F j k) + ∑ x, -ip (G k) (F x k) * ip (F x k) (F j k) = 0 -/ simp [e]
    intro i j
    --> i j : Fin (n + 1)
    cases i using Fin.cases <;> cases j using Fin.cases <;> simp only [Fin.cons_zero, Fin.cons_succ]
    --> ⊢ (ip (fun x => (√(ip (U k) (U k)))⁻¹ * U k x) fun x => (√(ip (U k) (U k)))⁻¹ * U k x) = if True then 1 else 0
    · rw [bip.mul2 rU rU, ← mul_inv, mul_self_sqrt p.le]; /-> ⊢ (ip (U k) (U k))⁻¹ * ip (U k) (U k) = if True then 1 else 0 -/ simp [p.ne']
    --> i✝ : Fin n  ⊢ ip (fun x => (√(ip (U k) (U k)))⁻¹ * U k x) (F i✝ k) = if 0 = i✝.succ then 1 else 0
    · simp [bip.mull rU (rF _), z, (Fin.succ_ne_zero _).symm]
    --> i✝ : Fin n  ⊢ (ip (F i✝ k) fun x => (√(ip (U k) (U k)))⁻¹ * U k x) = if i✝.succ = 0 then 1 else 0
    · rw [bip.symm]; /-> ⊢ ip (fun x => (√(ip (U k) (U k)))⁻¹ * U k x) (F i✝ k) = if i✝.succ = 0 then 1 else 0 -/ simp [bip.mull rU (rF _), z]
    --> i✝¹ i✝ : Fin n  ⊢ ip (F i✝¹ k) (F i✝ k) = if i✝¹.succ = i✝.succ then 1 else 0
    · simp [e]
theorem selfRep (h : Rapid f) : selfRepulsion f = Df f f / 2 := by rw [Df_eq h h]; /-> ⊢ selfRepulsion f = (∫ (x : Space) (y : Space), f x * f y / ‖x - y‖) / 2 -/ rfl
theorem conv_rep (h : Converges F f) (hF : ∀ k, Rapid (F k)) (hf : Rapid f) : Tendsto (fun k => selfRepulsion (F k)) atTop (𝓝 (selfRepulsion f)) := by
  simp only [selfRep hf, selfRep (hF _)]
  --> ⊢ Tendsto (fun k => Df (F k) (F k) / 2) atTop (𝓝 (Df f f / 2))
  refine (Converges.integral_mul (F := fun k (p : Space × Space) => F k p.1 * F k p.2) ⟨fun k => ((hF k).tensor (hF k)).measurable, fun j => ?_, ?_⟩ wD).div_const 2
  --> j : ℕ  ⊢ ∃ C, ∀ (n : ℕ) (x : Space × Space), (1 + ‖x‖) ^ j * |F n x.1 * F n x.2| ≤ C
  · obtain ⟨C, c⟩ := h.decay j
    --> C : ℝ;  c : ∀ (n : ℕ) (x : Space), (1 + ‖x‖) ^ j * |F n x| ≤ C
    refine ⟨C * C, fun k p => le_trans ?_ (mul_le_mul (c k p.1) (c k p.2) (by positivity) (le_trans (by positivity) (c 0 0)))⟩
    --> k : ℕ;  p : Space × Space
    --> ⊢ (1 + ‖p‖) ^ j * |F k p.1 * F k p.2| ≤ (1 + ‖p.1‖) ^ j * |F k p.1| * ((1 + ‖p.2‖) ^ j * |F k p.2|)
    have : 1 + ‖p‖ ≤ (1 + ‖p.1‖) * (1 + ‖p.2‖) := by
      nlinarith [norm_nonneg p.1, norm_nonneg p.2, Prod.norm_def p, max_le_add_of_nonneg (norm_nonneg p.1) (norm_nonneg p.2)]
    grw [this, abs_mul, mul_pow]; apply le_of_eq; /-> ⊢ (1 + ‖p.1‖) ^ j * (1 + ‖p.2‖) ^ j * (|F k p.1| * |F k p.2|) = … -/ ring
  --> ⊢ ∀ᵐ (x : Space × Space), Tendsto (fun x_1 => F x_1 x.1 * F x_1 x.2) atTop (𝓝 (f x.1 * f x.2))
  · filter_upwards [Measure.quasiMeasurePreserving_fst.ae h.tendsto, Measure.quasiMeasurePreserving_snd.ae h.tendsto] with p a b using a.mul b
theorem upper {α : Fin 13 → Fn} {β : Fin 12 → Fn} (ta : ∀ i, Trial (α i)) (tb : ∀ i, Trial (β i))
    (oa : ∀ i j, ip (α i) (α j) = if i = j then 1 else 0) (ob : ∀ i j, ip (β i) (β j) = if i = j then 1 else 0) {L : ℝ}
    (low : ∀ (α : Fin 13 → Fn) (β : Fin 12 → Fn), AreOrbitals α → AreOrbitals β → L ≤ hartreeFock nuclei α β) : L ≤ quantity ∧ quantity ≤ hartreeFock nuclei α β := by
  obtain ⟨A, a, ea⟩ := appr_orth ta oa
  --> A : Fin 13 → ℕ → Space → ℝ;  a : ∀ (i : Fin 13), Approximates (A i) (α i)
  --> ea : ∀ᶠ (k : ℕ) in atTop, ∀ (i j : Fin 13), ip (A i k) (A j k) = if i = j then 1 else 0
  obtain ⟨B, b, eb⟩ := appr_orth tb ob
  --> B : Fin 12 → ℕ → Space → ℝ;  b : ∀ (i : Fin 12), Approximates (B i) (β i)
  --> eb : ∀ᶠ (k : ℕ) in atTop, ∀ (i j : Fin 12), ip (B i k) (B j k) = if i = j then 1 else 0
  have one {n} {A : Fin n → ℕ → Fn} {α : Fin n → Fn} (a : ∀ i, Approximates (A i) (α i)) : Tendsto (fun k => oneSpin fun i => A i k) atTop (𝓝 (oneSpin α)) := by
    refine (tendsto_finsetSum _ fun i _ => ?_).sub (tendsto_finsetSum _ fun i _ => tendsto_finsetSum _ fun j _ =>
      conv_rep ((a i).value.mul (a j).value) (fun k => ((a i).test k).rapid.mul_slow ((a j).test k).slow) ((a i).trial.rapid.mul_slow (a j).trial.slow))
    --> i : Fin n;  x✝ : i ∈ univ
    --> ⊢ Tendsto (fun k => gradientEnergy ((fun i => A i k) i)) atTop (𝓝 (gradientEnergy (α i)))
    simpa [form₁, gradientEnergy, sq, pd, unit] using (a i).tendsto_form₁ (a i) (Weight.const 0)
  have ρ := (Converges.sum univ fun i _ => (a i).value.sq).add (Converges.sum univ fun i _ => (b i).value.sq)
  --> ρ : Converges (fun n x => ∑ a, A a n x ^ 2 + ∑ a, B a n x ^ 2) fun x => ∑ a, α a x ^ 2 + ∑ a, β a x ^ 2
  have T : Tendsto (fun k => hartreeFock nuclei (fun i => A i k) fun i => B i k) atTop (𝓝 (hartreeFock nuclei α β)) :=
    ((one a).add (one b)).add (((conv_rep ρ (fun k => by
      --> k : ℕ  ⊢ Rapid fun x => ∑ a, A a k x ^ 2 + ∑ a, B a k x ^ 2
      have := fun i => ((a i).test k).rapid; have := fun i => ((b i).test k).rapid; fun_prop) (by
      --> ⊢ Rapid fun x => ∑ a, α a x ^ 2 + ∑ a, β a x ^ 2
      have := fun i => (ta i).rapid; have := fun i => (tb i).rapid; fun_prop)).const_add _).sub (ρ.integral_mul (by fun_prop)))
  have M : ∀ᶠ k in atTop, hartreeFock nuclei (fun i => A i k) (fun i => B i k) ∈ {E | ∃ (α : Fin 13 → Fn) (β : Fin 12 → Fn), AreOrbitals α ∧ AreOrbitals β ∧ E = hartreeFock nuclei α β} := by
    filter_upwards [ea, eb] with k x y using ⟨_, _, ⟨fun i => ⟨((a i).test k).1, ((a i).test k).2⟩, x⟩, ⟨fun i => ⟨((b i).test k).1, ((b i).test k).2⟩, y⟩, rfl⟩
  obtain ⟨k, hk⟩ := M.exists
  --> k : ℕ
  --> hk : (hartreeFock nuclei (fun i => A i k) fun i => B i k) ∈ {E | ∃ α β, AreOrbitals α ∧ AreOrbitals β ∧ E = hartreeFock nuclei α β}
  exact ⟨le_csInf ⟨_, hk⟩ fun _ ⟨α, β, x, y, e⟩ => e ▸ low α β x y, ge_of_tendsto T (M.mono fun k h => csInf_le ⟨L, fun _ ⟨α, β, x, y, e⟩ => e ▸ low α β x y⟩ h)⟩
theorem oneSpin_eq {φ : Fin n → Fn} (t : ∀ i, Trial (φ i)) : oneSpin φ = ∑ i, (Tf (φ i) (φ i) - (∑ j, Df (fun x => φ j x * φ i x) fun x => φ j x * φ i x) / 2) := by
  rw [oneSpin, sum_sub_distrib, sum_comm]; congr! 2 with i _ i
  --> i : Fin n;  a✝ : i ∈ univ  ⊢ gradientEnergy (φ i) = Tf (φ i) (φ i)
  · simp [Tf, form₁, gradientEnergy, sq, pd, unit]
  --> i : Fin n;  a✝ : i ∈ univ
  --> ⊢ ∑ x, selfRepulsion (φ x * φ i) = (∑ j, Df (fun x => φ j x * φ i x) fun x => φ j x * φ i x) / 2
  · rw [sum_div]; /-> ⊢ ∑ x, selfRepulsion (φ x * φ i) = ∑ i_1, (Df (fun x => φ i_1 x * φ i x) fun x => φ i_1 x * φ i x) / 2 -/ exact sum_congr rfl fun j _ => selfRep ((t j).rapid.mul_slow (t i).slow)
end HF
end
end

-- Module Up
def Up.Facts : Prop :=
  (((Numerics.«nF» (2 : ℕ) (0 : ℕ)) = (9 : ℕ)) ∧ (((Numerics.«nF» (3 : ℕ) (0 : ℕ)) = (8 : ℕ)) ∧ (((Numerics.«nF» (2 : ℕ) (1 : ℕ)) = (2 : ℕ)) ∧ (((Numerics.«nF» (3 : ℕ) (1 : ℕ)) = (2 : ℕ)) ∧ (∀ «s» : ℕ, «s» < (2 : ℕ) → (∀ «m» : ℕ, «m» < (2 : ℕ) → (∀ «i» : ℕ, «i» < (Numerics.«nF» («s» + (2 : ℕ)) «m») → ((0 : ℝ) < (Numerics.«gsW» («s» + (2 : ℕ)) «m» «i» «i»))))))))) ∧
  True
section
noncomputable section
namespace HF
open QM Real Finset Numerics
variable {f R : Fn} {n m c s : ℕ}
abbrev Ix (s : ℕ) := Σ c : Fin 3, Fin (nF s (mc c))
def oi (s : ℕ) (i : Ix s) : Fn := oc s i.1 i.2
theorem sum_Ix (s) (F : Fn → ℝ) : ∑ i, F (oi s i) = ∑ c ∈ range 3, ∑ j ∈ range (nF s (mc c)), F (oc s c j) := by
  simp only [Fintype.sum_sigma, sum_range]; /-> ⊢ ∑ x, ∑ y, F (oi s ⟨x, y⟩) = ∑ i, ∑ i_1, F (oc s ↑i ↑i_1) -/ rfl
theorem nuc_eq (x : Space) : (nuclei.map fun n => n.1 / ‖x - n.2‖).sum = ∑ a ∈ range 4, nuZ a * (1 / ‖x - ax (nuR a)‖) := by
  simp [nuclei, sum_range_succ, nuZ, nuR, ax, div_eq_mul_inv, add_assoc]
theorem rep_eq : nuclearRepulsion nuclei = Enuc := by
  have this (a b : ℝ) : ‖(!₂[0, 0, a] : Space) - !₂[0, 0, b]‖ = |a - b| := by
    rw [← sq_eq_sq₀ (norm_nonneg _) (abs_nonneg _), nsq]; simp
  simp only [nuclei, nuclearRepulsion, List.map, this, Enuc]; norm_num
theorem Vat_eq {a : ℝ} (ha : 0 < a) (hm : m < 2) (A C) : Rep (fun x => 1 / ‖x - ax C‖ * att 0 a A m x) (Vat m a (A - C)) := by
  have R (l) : Rep (fun y => 1 / ‖y - ax C‖ * hermiteGauss a l (ax A - y)) _ :=
    ⟨((show Weight fun y : Space => 1 / ‖y - ax C‖ by fun_prop).mul_rapid (HermiteGaussian.rapid ha)).integrable, hermiteGauss_coulomb ha⟩
  --> R : ∀ (l : Fin 3 → ℕ), Rep (fun y => 1 / ‖y - ax C‖ * hermiteGauss a l (ax A - y)) (2 * π / a * hermiteCoulomb 0 a l (ax A - ax C))
  have d0 (x) : qm_gauss_derivative 0 a x = 1 := by rw [qm_gauss_derivative]; /-> ⊢ (if 0 = 0 then 1 else -2 * a * if 0 = 1 then x else x * qm_gauss_derivative (0 - 1) a x + ↑(0 - 1) * qm_gauss_derivative (0 - 2) a x) = 1 -/ simp
  have d1 (x) : qm_gauss_derivative 1 a x = -2 * a * x := by rw [qm_gauss_derivative]; /-> ⊢ (if 1 = 0 then 1 else -2 * a * if 1 = 1 then x else x * qm_gauss_derivative (1 - 1) a x + ↑(1 - 1) * qm_gauss_derivative (1 - 2) a x) = -2 * a * x -/ simp
  have d2 (x) : qm_gauss_derivative 2 a x = 4 * a ^ 2 * x ^ 2 - 2 * a := by rw [qm_gauss_derivative]; simp [d0, d1]; /-> ⊢ -(2 * a * (-(x * (2 * a * x)) + 1)) = 4 * a ^ 2 * x ^ 2 - 2 * a -/ ring
  interval_cases m
  --> hm : 0 < 2  ⊢ Rep (fun x => 1 / ‖x - ax C‖ * att 0 a A 0 x) (Vat 0 a (A - C))
  · convert R ![0, 0, 0] using 1
    --> ⊢ (fun x => 1 / ‖x - ax C‖ * att 0 a A 0 x) = fun y => 1 / ‖y - ax C‖ * hermiteGauss a ![0, 0, 0] (ax A - y)
    · simp [att0, ga, hermiteGauss, Fin.prod_univ_three, d0, norm_sub_rev (ax A)]
    --> ⊢ Vat 0 a (A - C) = 2 * π / a * hermiteCoulomb 0 a ![0, 0, 0] (ax A - ax C)
    · rw [hermiteCoulomb_zero]; /-> ⊢ Vat 0 a (A - C) = 2 * π / a * ((-2 * a) ^ 0 * boys 0 (a * ((ax A - ax C).ofLp 0 ^ 2 + (ax A - ax C).ofLp 1 ^ 2 + (ax A - ax C).ofLp 2 ^ 2))) -/ simp [Vat, ax]
  --> hm : 1 < 2  ⊢ Rep (fun x => 1 / ‖x - ax C‖ * att 0 a A 1 x) (Vat 1 a (A - C))
  · convert (((R ![1 + 1, 0, 0]).add (R ![0, 1 + 1, 0])).mul (1 / (4 * a ^ 2))).add ((R ![0, 0, 0]).mul (1 / a)) using 1
    --> ⊢ … = fun x => 1 / (4 * a ^ 2) * (1 / ‖x - ax C‖ * hermiteGauss a ![1 + 1, 0, 0] (ax A - x) + 1 / ‖x - ax C‖ * hermiteGauss a ![0, 1 + 1, 0] (ax A - x)) + 1 / a * (1 / ‖x - ax C‖ * hermiteGauss a ![0, 0, 0] (ax A - x))
    · ext x; simp only [att1 ha, ga, hermiteGauss, norm_sub_rev (ax A)]; generalize rexp _ = e; generalize 1 / ‖x - ax C‖ = w
      --> x : Space;  e w : ℝ
      --> ⊢ w * (r2 x * e) = 1 / (4 * a ^ 2) * (w * ((∏ x_1, qm_gauss_derivative (![1 + 1, 0, 0] x_1) a ((ax A - x).ofLp x_1)) * e) + w * ((∏ x_1, qm_gauss_derivative (![0, 1 + 1, 0] x_1) a ((ax A - x).ofLp x_1)) * e)) + 1 / a * (w * ((∏ x_1, qm_gauss_derivative (![0, 0, 0] x_1) a ((ax A - x).ofLp x_1)) * e))
      simp [Fin.prod_univ_three, d0, d2, ax, r2]; field_simp; /-> ⊢ w * (x.ofLp 0 ^ 2 + x.ofLp 1 ^ 2) * e * a * 4 = w * e * (x.ofLp 0 ^ 2 * a * 4 - 2 + (x.ofLp 1 ^ 2 * a * 4 - 2) + 4) -/ ring
    --> ⊢ Vat 1 a (A - C) = 1 / (4 * a ^ 2) * (2 * π / a * hermiteCoulomb 0 a ![1 + 1, 0, 0] (ax A - ax C) + 2 * π / a * hermiteCoulomb 0 a ![0, 1 + 1, 0] (ax A - ax C)) + 1 / a * (2 * π / a * hermiteCoulomb 0 a ![0, 0, 0] (ax A - ax C))
    · rw [hermiteCoulomb_succ_x, hermiteCoulomb_succ_y (u := 1)]; simp only [Nat.sub_self, hermiteCoulomb_zero]; simp [Vat, ax]; field_simp; /-> ⊢ (boys 0 (a * (A - C) ^ 2) - boys 1 (a * (A - C) ^ 2)) * 4 = 2 * boys 1 (a * (A - C) ^ 2) * (-1 + -1) + boys 0 (a * (A - C) ^ 2) * 4 -/ ring
def dens (m : ℕ) : Fn := fun x => ∑ p ∈ range (n0 m), lc (n0 m) (rho m p) (fun q => att 0 (ba m q + ba m p) (qZ m m p q) m) x
variable (H : Ch.Facts)
include H
theorem mc3 (hc : c < 3) : mc c < 2 ∧ c < nC := by have := H.1; unfold mc nC; /-> this : 5 ≤ nM  ⊢ (c + 1) / 2 < 2 ∧ c < 2 * nM - 1 -/ omega
theorem trial_oi (s i) : Trial (oi s i) := (rad_orb' H (mc_lt (mc3 H i.1.2).2) _ _).ch _
theorem K0_ch (hc : c < nC) (h : Rad R) (s) : K0 s (ch c R) = Kh s (mc c) R R := by
  have := K0_Asm H (R := fun d => if d = c then R else fun _ => 0) (fun d _ => by split_ifs; exacts [h, .zero]) s
  --> this : K0 s (Asm fun d => if d = c then R else fun x => 0) = ∑ c_1 ∈ range nC, Kh s (mc c_1) (if c_1 = c then R else fun x => 0) (if c_1 = c then R else fun x => 0)
  rw [sum_eq_single_of_mem c (mem_range.2 hc) fun d _ h => by rw [if_neg h, (bKh H _ _).zerol .zero], if_pos rfl] at this
  --> this : K0 s (Asm fun d => if d = c then R else fun x => 0) = Kh s (mc c) R R
  rw [← this]; congr 1; ext x
  --> x : Space  ⊢ ch c R x = Asm (fun d => if d = c then R else fun x => 0) x
  rw [Asm, sum_eq_single_of_mem c (mem_range.2 hc) fun d _ h => by simp [h, ch, Fm], if_pos rfl]
theorem dens_eq (hm : m < 2) (x) : dens m x = (m + 1) * r2 x ^ m * (∑ j ∈ range (nF 2 m), orb 2 m j x ^ 2 + ∑ j ∈ range (nF 3 m), orb 3 m j x ^ 2) := by
  have e (s) : ∑ j ∈ range (nF s m), orb s m j x ^ 2 = quad (n0 m) (den s m) fun p => gb m p x := by unfold den; rw [quad_mm]; simp only [sq]; /-> ⊢ ∑ x_1 ∈ range (nF s m), orb s m x_1 x * orb s m x_1 x = dot (nF s m) (mv (n0 m) (ph s m) fun p => gb m p x) (mv (n0 m) (ph s m) fun p => gb m p x) -/ rfl
  rw [e, e, ← quad_add, mul_right_comm, ← quad_mul, ← quad_tri _ fun i _ j _ => by simp only [den, mul_comm (ph _ _ _ i)], quad, sum_mul]
  --> ⊢ dens m x = ∑ i ∈ range (n0 m), (∑ j ∈ range (n0 m), (gb m i x * if j < i then 2 * ((↑m + 1) * (den 2 m i j + den 3 m i j)) else if i = j then (↑m + 1) * (den 2 m i j + den 3 m i j) else 0) * gb m j x) * r2 x ^ m
  refine sumc fun p hp => ?_; rw [sum_mul]; refine sumc fun q hq => ?_
  --> p : ℕ;  hp : p < n0 m;  q : ℕ;  hq : q < n0 m
  --> ⊢ rho m p q * (fun q => att 0 (ba m q + ba m p) (qZ m m p q) m) q x = (gb m p x * if q < p then 2 * ((↑m + 1) * (den 2 m p q + den 3 m p q)) else if p = q then (↑m + 1) * (den 2 m p q + den 3 m p q) else 0) * gb m q x * r2 x ^ m
  have M := lt5 H (m := m) (by omega)
  --> M : m < nM
  have a := add_pos (ba_pos0 H M hq) (ba_pos0 H M hp)
  --> a : 0 < ba m q + ba m p
  have : att 0 (ba m q + ba m p) (qZ m m p q) m x = r2 x ^ m * ga (ba m q + ba m p) (qZ m m p q) x := by interval_cases m <;> simp [att0, att1 a]
  beta_reduce
  --> ⊢ rho m p q * att 0 (ba m q + ba m p) (qZ m m p q) m x = …
  rw [this, rho]; simp only [rhp, qZ, gb, Nat.cast_add, Nat.cast_one]
  --> ⊢ (if q < p then … else …) * pK (ba m q) (bZ m q) (ba m p) (bZ m p) * (r2 x ^ m * ga (ba m q + ba m p) (pZ (ba m q) (bZ m q) (ba m p) (bZ m p)) x) = (ga (ba m p) (bZ m p) x * if q < p then 2 * ((↑m + 1) * (den 2 m p q + den 3 m p q)) else if p = q then (↑m + 1) * (den 2 m p q + den 3 m p q) else 0) * ga (ba m q) (bZ m q) x * r2 x ^ m
  generalize ite (q < p) _ _ = w
  --> w : ℝ  ⊢ w * … * … = ga (ba m p) (bZ m p) x * w * ga (ba m q) (bZ m q) x * r2 x ^ m
  linear_combination -(w * r2 x ^ m) * ga_mul (A := bZ m q) (B := bZ m p) a x
theorem rad_dat (hm : m < 2) {p} (hp : p < n0 m) (q) (hq : q < n0 m) : Rapid (att 0 (ba m q + ba m p) (qZ m m p q) m) :=
  (rad_att (add_pos (ba_pos0 H (lt5 H (by omega)) hq) (ba_pos0 H (lt5 H (by omega)) hp)) _ _ _).ra
theorem rapid_dens (hm : m < 2) : Rapid (dens m) := bD.dsum (rng fun _ hp => bD.dlc (rad_dat H hm hp) _)
theorem J_dens (E : Ex.Facts) {o} (hm : m < 2) (ho : o < 2) : Df (dens m) (dens o) = Jmo m o := by
  have l {m} (hm : m < 2) {f} (hf : Rapid f) : Df (dens m) f = _ :=
    (bD.suml (rng fun _ hp => bD.dlc (rad_dat H hm hp) _) hf).trans (sumc fun p hp => bD.lcl (rad_dat H hm hp) hf (rho m p))
  --> l : ∀ {m : ℕ}, m < 2 → ∀ {f : Space → ℝ}, Rapid f → Df (dens m) f = ∑ i ∈ range (n0 m), ∑ i_1 ∈ range (n0 m), rho m i i_1 * Df (att 0 (ba m i_1 + ba m i) (qZ m m i i_1) m) f
  have i (a b : ℝ) : (if a = 0 then 0 else a * b) = a * b := by split_ifs with h <;> simp [h]
  simp only [Jmo, i, l hm (rapid_dens H ho)]
  --> ⊢ ∑ i ∈ range (n0 m), ∑ i_1 ∈ range (n0 m), rho m i i_1 * Df (att 0 (ba m i_1 + ba m i) (qZ m m i i_1) m) (dens o) = ∑ x ∈ range (n0 m), ∑ x_1 ∈ range (n0 m), rho m x x_1 * ∑ x_2 ∈ range (n0 o), ∑ x_3 ∈ range (n0 o), rho o x_2 x_3 * Jpq m o x x_1 x_2 x_3
  refine sumc fun p hp => sumc fun q hq => congrArg _ ?_
  --> p : ℕ;  hp : p < n0 m;  q : ℕ;  hq : q < n0 m
  --> ⊢ Df (att 0 (ba m q + ba m p) (qZ m m p q) m) (dens o) = ∑ x ∈ range (n0 o), ∑ x_1 ∈ range (n0 o), rho o x x_1 * Jpq m o p q x x_1
  rw [bD.symm, l ho (rad_dat H hm hp q hq)]
  --> ⊢ ∑ i ∈ range (n0 o), ∑ i_1 ∈ range (n0 o), rho o i i_1 * Df (att 0 (ba o i_1 + ba o i) (qZ o o i i_1) o) … = …
  refine sumc fun r hr => sumc fun s hs => congrArg _ ?_
  --> r : ℕ;  hr : r < n0 o;  s : ℕ;  hs : s < n0 o
  --> ⊢ Df (att 0 (ba o s + ba o r) (qZ o o r s) o) (att 0 (ba m q + ba m p) (qZ m m p q) m) = Jpq m o p q r s
  have a := add_pos (ba_pos0 H (lt5 H (by omega)) hq) (ba_pos0 H (lt5 H (by omega)) hp)
  --> a : 0 < ba m q + ba m p
  have b := add_pos (ba_pos0 H (lt5 H (by omega)) hs) (ba_pos0 H (lt5 H (by omega)) hr)
  --> b : 0 < ba o s + ba o r
  have t {m} (hm : m < 2) : ty2 m = 0 := by interval_cases m <;> simp [ty2]
  rw [bD.symm, ← Bh0 mD, att, att, t hm, t ho, D_atm a b, Jpq]
  split_ifs with h
  --> h : m = 0 ∧ o = 0  ⊢ (long)
  · obtain ⟨rfl, rfl⟩ := h
    --> hm : 0 < 2;  hp : p < n0 0;  hq : q < n0 0;  a : 0 < ba 0 q + ba 0 p;  ho : 0 < 2;  hr : r < n0 0
    --> hs : s < n0 0;  b : 0 < ba 0 s + ba 0 r  ⊢ (long)
    rw [eru_pix H E (by omega) hm hp hq hr hs]; simp [corp, core, ty0, ty1, Jnm, qS]; /-> ⊢ In 0 ((ba 0 q + ba 0 p)⁻¹ + (ba 0 s + ba 0 r)⁻¹) (qZ 0 0 p q - qZ 0 0 r s) / ((ba 0 q + ba 0 p) * √(ba 0 q + ba 0 p) * ((ba 0 s + ba 0 r) * √(ba 0 s + ba 0 r))) = (√(ba 0 q + ba 0 p))⁻¹ * (ba 0 q + ba 0 p)⁻¹ * ((√(ba 0 s + ba 0 r))⁻¹ * (ba 0 s + ba 0 r)⁻¹) * In 0 ((ba 0 q + ba 0 p)⁻¹ + (ba 0 s + ba 0 r)⁻¹) (qZ 0 0 p q - qZ 0 0 r s) -/ field_simp
  --> h : ¬(m = 0 ∧ o = 0)  ⊢ (long)
  · interval_cases m <;> interval_cases o <;> simp [Jat, ty1]
theorem trial_state (E : Ex.Facts) (U : Up.Facts) : ∃ (α : Fin 13 → Fn) (β : Fin 12 → Fn), (∀ i, Trial (α i)) ∧ (∀ i, Trial (β i)) ∧
    (∀ i j, ip (α i) (α j) = if i = j then 1 else 0) ∧ (∀ i j, ip (β i) (β j) = if i = j then 1 else 0) ∧ hartreeFock nuclei α β = Eup := by
  obtain ⟨n1, n2, n3, n4, pos⟩ := U.1
  --> n1 : nF 2 0 = 9;  n2 : nF 3 0 = 8;  n3 : nF 2 1 = 2;  n4 : nF 3 1 = 2
  --> pos : ∀ s < 2, ∀ m < 2, ∀ i < nF (s + 2) m, 0 < gsW (s + 2) m i i
  have ea : Fin 13 ≃ Ix 2 := Fintype.equivOfCardEq (by simp only [Ix, Fintype.card_sigma, Fintype.card_fin]; /-> ⊢ 13 = ∑ x, nF 2 (mc ↑x) -/ simp [Fin.sum_univ_three, mc, n1, n3])
  have eb : Fin 12 ≃ Ix 3 := Fintype.equivOfCardEq (by simp only [Ix, Fintype.card_sigma, Fintype.card_fin]; /-> ⊢ 12 = ∑ x, nF 3 (mc ↑x) -/ simp [Fin.sum_univ_three, mc, n2, n4])
  have orth (s) (hs : s < 2) (i j) : ip (oi (s + 2) i) (oi (s + 2) j) = if i = j then 1 else 0 := by
    obtain ⟨c, i⟩ := i; obtain ⟨d, j⟩ := j
    --> c : Fin 3;  i : Fin (nF (s + 2) (mc ↑c));  d : Fin 3;  j : Fin (nF (s + 2) (mc ↑d))
    --> ⊢ ip (oi (s + 2) ⟨c, i⟩) (oi (s + 2) ⟨d, j⟩) = if ⟨c, i⟩ = ⟨d, j⟩ then 1 else 0
    have M := mc_lt (mc3 H c.2).2
    --> M : mc ↑c < nM
    by_cases h : c = d
    --> h : c = d
    · subst h
      --> j : Fin (nF (s + 2) (mc ↑c))
      --> ⊢ ip (oi (s + 2) ⟨c, i⟩) (oi (s + 2) ⟨c, j⟩) = if ⟨c, i⟩ = ⟨c, j⟩ then 1 else 0
      have r := rad_gb0 H M
      --> r : ∀ k < n0 (mc ↑c), Rad (gb (mc ↑c) k)
      have := (orbitals_of_gramSchmidt (n := nF (s + 2) (mc c)) (M := n0 (mc c)) (b := fun p => ch c (gb (mc c) p)) (U := ph (s + 2) (mc c)) (fun p hp => (r p hp).ch c) (Sr (mc c)) (fR (s + 2) (mc c)) (gsW (s + 2) (mc c))
        (fun p hp q hq => (mip.ch (r p hp) (r q hq) c c).trans ((if_pos rfl).trans (ip_ga (ba_pos0 H M hp) (ba_pos0 H M hq) _ _ _)))
        (fun j hj i hi => by rw [gsW, if_neg (by omega)]) (fun i p => by rw [ph, if_neg (by omega)]) (pos s hs _ (mc3 H c.2).1)).overlap i i.2 j j.2
      --> this : ∫ (y : Space), combine (n0 (mc ↑c)) (fun p => ch (↑c) (gb (mc ↑c) p)) (ph (s + 2) (mc ↑c)) (↑i) y * combine (n0 (mc ↑c)) (fun p => ch (↑c) (gb (mc ↑c) p)) (ph (s + 2) (mc ↑c)) (↑j) y = if ↑i = ↑j then 1 else 0
      simp only [oi, oc, orb, ch_lc]; /-> ⊢ ip (lc (n0 (mc ↑c)) (ph (s + 2) (mc ↑c) ↑i) fun i => ch (↑c) (gb (mc ↑c) i)) (lc (n0 (mc ↑c)) (ph (s + 2) (mc ↑c) ↑j) fun i => ch (↑c) (gb (mc ↑c) i)) = if ⟨c, i⟩ = ⟨c, j⟩ then 1 else 0 -/ exact this.trans (by simp [Fin.ext_iff])
    --> h : ¬c = d
    · simp only [oi, oc]; rw [mip.ch (rad_orb' H M _ _) (rad_orb' H (mc_lt (mc3 H d.2).2) _ _)]; /-> ⊢ (if ↑c = ↑d then Bh ip (mc ↑c) (orb (s + 2) (mc ↑c) ↑i) (orb (s + 2) (mc ↑d) ↑j) else 0) = if ⟨c, i⟩ = ⟨d, j⟩ then 1 else 0 -/ simp [h, Fin.val_inj]
  have one {n s} (e : Fin n ≃ Ix s) : oneSpin (fun i => oi s (e i)) = ∑ c ∈ range 3, Eone s (mc c) := by
    have k (y : Fn) : ∑ j, Df (fun x => oi s (e j) x * y x) (fun x => oi s (e j) x * y x) = K0 s y :=
      (e.sum_comp fun j => Df (mul (oi s j) y) (mul (oi s j) y)).trans (sum_Ix s fun f => Df (mul f y) (mul f y))
    simp only [oneSpin_eq fun i => trial_oi H s (e i), k]
    --> ⊢ ∑ x, (Tf (oi s (e x)) (oi s (e x)) - K0 s (oi s (e x)) / 2) = ∑ c ∈ range 3, Eone s (mc c)
    refine ((e.sum_comp _).trans (sum_Ix s fun f => Tf f f - K0 s f / 2)).trans (sumc fun c hc => ?_)
    --> c : ℕ;  hc : c < 3
    --> ⊢ ∑ j ∈ range (nF s (mc c)), (Tf (oc s c j) (oc s c j) - K0 s (oc s c j) / 2) = Eone s (mc c)
    obtain ⟨m2, hc⟩ := mc3 H hc
    --> m2 : mc c < 2;  hc : c < nC
    have M := mc_lt hc; have r := rad_gb0 H M
    --> M : mc c < nM;  r : ∀ k < n0 (mc c), Rad (gb (mc c) k)
    have eK (p) (hp : p < n0 (mc c)) (q) (hq : q < n0 (mc c)) : Kh s (mc c) (gb (mc c) p) (gb (mc c) q) = Km0 s (mc c) (max p q) (min p q) := by
      rcases le_total q p with h | h
      --> h : q ≤ p
      · simpa [h] using Km0_eq H E (s := s) (by omega) (.inr m2) p hp q hq ⟨hp, h⟩
      --> h : p ≤ q
      · rw [(bKh H _ _).symm]; /-> ⊢ Kh s (mc c) (gb (mc c) q) (gb (mc c) p) = Km0 s (mc c) (max p q) (min p q) -/ simpa [h] using Km0_eq H E (s := s) (by omega) (.inr m2) q hq p hp ⟨hq, h⟩
    simp only [oc, K0_ch H hc (rad_orb' H M _ _), mT.ch (rad_orb' H M _ _) (rad_orb' H M _ _), if_true]
    --> ⊢ ∑ x ∈ range (nF s (mc c)), (Bh Tf (mc c) (orb s (mc c) x) (orb s (mc c) x) - Kh s (mc c) (orb s (mc c) x) (orb s (mc c) x) / 2) = Eone s (mc c)
    simp only [orb, (bKh H _ _).lc2 r r eK, (mT.h (mc c)).lc2 r r fun p hp q hq => T_ga (ba_pos0 H M hp) (ba_pos0 H M hq) _ _ _, Eone, den, mul_sum, sum_mul, sum_div, ← sum_sub_distrib]
    rw [sum_comm]; congr! 1; rw [sum_comm]; congr! 2; ring
  refine ⟨fun i => oi 2 (ea i), fun i => oi 3 (eb i), fun _ => trial_oi H _ _, fun _ => trial_oi H _ _, fun i j => by simpa using orth 0 (by omega) (ea i) (ea j),
    fun i j => by simpa using orth 1 (by omega) (eb i) (eb j), ?_⟩
  --> ⊢ (hartreeFock nuclei (fun i => oi 2 (ea i)) fun i => oi 3 (eb i)) = Eup
  have ρ (x) : ∑ i, oi 2 (ea i) x ^ 2 + ∑ i, oi 3 (eb i) x ^ 2 = dens 0 x + dens 1 x := by
    rw [(ea.sum_comp _).trans (sum_Ix 2 fun f => f x ^ 2), (eb.sum_comp _).trans (sum_Ix 3 fun f => f x ^ 2), dens_eq H (by omega), dens_eq H (by omega)]
    --> ⊢ ∑ c ∈ range 3, ∑ j ∈ range (nF 2 (mc c)), oc 2 c j x ^ 2 + ∑ c ∈ range 3, ∑ j ∈ range (nF 3 (mc c)), oc 3 c j x ^ 2 = (↑0 + 1) * r2 x ^ 0 * (∑ j ∈ range (nF 2 0), orb 2 0 j x ^ 2 + ∑ j ∈ range (nF 3 0), orb 3 0 j x ^ 2) + (↑1 + 1) * r2 x ^ 1 * (∑ j ∈ range (nF 2 1), orb 2 1 j x ^ 2 + ∑ j ∈ range (nF 3 1), orb 3 1 j x ^ 2)
    simp [sum_range_succ, oc, ch, Fm, mul_pow, ← mul_sum, mc, zc, ze, r2]; ring
  have r0 := rapid_dens H (m := 0) (by omega); have r1 := rapid_dens H (m := 1) (by omega)
  --> r0 : Rapid (dens 0);  r1 : Rapid (dens 1)
  simp only [hartreeFock, one, ρ, electrostatic, rep_eq]
  --> ⊢ ∑ c ∈ range 3, Eone 2 (mc c) + ∑ c ∈ range 3, Eone 3 (mc c) + ((Enuc + selfRepulsion fun r => dens 0 r + dens 1 r) - ∫ (r : Space), (List.map (fun n => n.1 / ‖r - n.2‖) nuclei).sum * (dens 0 r + dens 1 r)) = Eup
  rw [selfRep (r0.add r1), bD.sq1 r0 r1, J_dens H E (by omega) (by omega), J_dens H E (by omega) (by omega), J_dens H E (by omega) (by omega), Eup]
  --> ⊢ … + (Enuc + (Jmo 0 0 + 2 * Jmo 0 1 + Jmo 1 1) / 2 - …) = ∑ c ∈ range 3, Eone 2 (mc c) + ∑ c ∈ range 3, Eone 3 (mc c) + (Enuc + (Jmo 0 0 + 2 * Jmo 0 1 + Jmo 1 1) / 2 - ∑ a ∈ range 4, nuZ a * ∑ m ∈ range 2, ∑ p ∈ range (n0 m), ∑ q ∈ range (n0 m), rho m p q * Vat m (ba m q + ba m p) (qZ m m p q - nuR a))
  congr 2
  --> ⊢ ∫ (r : Space), (List.map (fun n => n.1 / ‖r - n.2‖) nuclei).sum * (dens 0 r + dens 1 r) = ∑ a ∈ range 4, nuZ a * ∑ m ∈ range 2, ∑ p ∈ range (n0 m), ∑ q ∈ range (n0 m), rho m p q * Vat m (ba m q + ba m p) (qZ m m p q - nuR a)
  refine (Rep.sumr fun a _ => (Rep.sumr fun m hm => Rep.sumr fun p hp => Rep.sumr fun q hq =>
    (Vat_eq (add_pos (ba_pos0 H (lt5 H (by omega)) hq) (ba_pos0 H (lt5 H (by omega)) hp)) hm _ _).mul _).mul _).val fun x => ?_
  --> x : Space
  --> ⊢ (List.map (fun n => n.1 / ‖x - n.2‖) nuclei).sum * (dens 0 x + dens 1 x) = ∑ i ∈ range 4, nuZ i * ∑ i_1 ∈ range 2, ∑ i_2 ∈ range (n0 i_1), ∑ i_3 ∈ range (n0 i_1), rho i_1 i_2 i_3 * (1 / ‖x - ax (nuR i)‖ * att 0 (ba i_1 i_3 + ba i_1 i_2) (qZ i_1 i_1 i_2 i_3) i_1 x)
  rw [nuc_eq, sum_mul, show dens 0 x + dens 1 x = ∑ m ∈ range 2, dens m x by simp [sum_range_succ]]
  --> ⊢ ∑ i ∈ range 4, nuZ i * (1 / ‖x - ax (nuR i)‖) * ∑ m ∈ range 2, dens m x = …
  simp only [dens, lc, mul_sum]; congr! 4; /-> x✝³ : ℕ;  a✝³ : x✝³ ∈ range 4;  x✝² : ℕ;  a✝² : x✝² ∈ range 2;  x✝¹ : ℕ;  a✝¹ : x✝¹ ∈ range (n0 x✝²);  x✝ : ℕ;  a✝ : x✝ ∈ range (n0 x✝²)  ⊢ nuZ x✝³ * (1 / ‖x - ax (nuR x✝³)‖) * (rho x✝² x✝¹ x✝ * att 0 (ba x✝² x✝ + ba x✝² x✝¹) (qZ x✝² x✝² x✝¹ x✝) x✝² x) = nuZ x✝³ * (rho x✝² x✝¹ x✝ * (1 / ‖x - ax (nuR x✝³)‖ * att 0 (ba x✝² x✝ + ba x✝² x✝¹) (qZ x✝² x✝² x✝¹ x✝) x✝² x)) -/ ring
end HF
end
end

-- Module Low
def Low.Facts : Prop :=
  (((0 : ℝ) < Numerics.«thN») ∧ (∀ «a» : ℕ, «a» < (4 : ℕ) → ((∀ «j» : ℕ, «j» < (Numerics.«nnu» «a») → ((0 : ℝ) < (Numerics.«nua» «a» «j»))) ∧ (((0 : ℕ) < (Numerics.«nmesh» ((7 : ℕ) + «a»))) ∧ (((Numerics.«mesh» ((7 : ℕ) + «a») (0 : ℕ)) = (0 : ℝ)) ∧ (((Numerics.«mesh» ((7 : ℕ) + «a») (Numerics.«nmesh» ((7 : ℕ) + «a»))) = (0 : ℝ)) ∧ (∀ «i» : ℕ, «i» < (Numerics.«nmesh» ((7 : ℕ) + «a»)) → ((-Numerics.«cN») ≤ ((Numerics.«PN» «a» (Numerics.«mesh» ((7 : ℕ) + «a») «i») (Numerics.«mesh» ((7 : ℕ) + «a») («i» + (1 : ℕ))) (0 : ℕ)) + (∑ «k» ∈ Finset.range (6 : ℕ), (min (0 : ℝ) (Numerics.«PN» «a» (Numerics.«mesh» ((7 : ℕ) + «a») «i») (Numerics.«mesh» ((7 : ℕ) + «a») («i» + (1 : ℕ))) («k» + (1 : ℕ)))))))))))))) ∧
  True
section
noncomputable section
namespace HF
open QM Real Finset Numerics
variable {n m c s : ℕ}
variable (H : Ch.Facts) (P : Pw.Facts) (E : Ex.Facts) (G : Gam.Facts) (B : Bx.Facts) (V : Hv.Facts) (S : Sch.Facts) (O : One.Facts)
include H P E G B V S O
theorem spin_low (hs : s < 2) {ψ : Fin n → Fn} (t : ∀ i, Trial (ψ i)) (o : ∀ i j, ip (ψ i) (ψ j) = if i = j then 1 else 0) :
    Eref s + n * mu + ∑ i, (pf Vp (ψ i) (ψ i) + 200 * thN * Tf (ψ i) (ψ i) + 25 * cN * ip (ψ i) (ψ i)) ≤ oneSpin ψ := by
  have x := exch S H (κ := Fin n ⊕ Ix s) (Sum.elim (fun _ => 1) fun _ => -1) (e := Sum.elim ψ (oi s)) (by rintro (i | i); /-> i : Fin n  ⊢ Trial (Sum.elim ψ (oi s) (Sum.inl i)) -/ exacts [t i, trial_oi H s i])
  --> x : (∑ a, ∑ b, Sum.elim (fun x => 1) (fun x => -1) a * Sum.elim (fun x => 1) (fun x => -1) b * Df (fun x => Sum.elim ψ (oi s) a x * Sum.elim ψ (oi s) b x) fun x => Sum.elim ψ (oi s) a x * Sum.elim ψ (oi s) b x) ≤ 2 * ∑ a, ∑ b, Sum.elim (fun x => 1) (fun x => -1) a * Sum.elim (fun x => 1) (fun x => -1) b * (ip (Sum.elim ψ (oi s) a) (Sum.elim ψ (oi s) b) * Af (Sum.elim ψ (oi s) a) (Sum.elim ψ (oi s) b))
  have sy (X : Fn → Fn → ℝ) (h : ∀ f g, X f g = X g f) : ∑ a : Fin n ⊕ Ix s, ∑ b : Fin n ⊕ Ix s, Sum.elim (fun _ => (1 : ℝ)) (fun _ => -1) a * Sum.elim (fun _ => (1 : ℝ)) (fun _ => -1) b * X (Sum.elim ψ (oi s) a) (Sum.elim ψ (oi s) b) =
      ∑ i, ∑ j, X (ψ j) (ψ i) - 2 * ∑ i, ∑ j, X (oi s j) (ψ i) + ∑ i, ∑ j, X (oi s j) (oi s i) := by
    rw [sum_comm]
    --> ⊢ ∑ y, ∑ x, Sum.elim (fun x => 1) (fun x => -1) x * Sum.elim (fun x => 1) (fun x => -1) y * X (Sum.elim ψ (oi s) x) (Sum.elim ψ (oi s) y) = …
    simp only [Fintype.sum_sum_type, Sum.elim_inl, Sum.elim_inr, sum_add_distrib, ← mul_sum, h (ψ _) (oi _ _)]
    --> ⊢ 1 * 1 * ∑ i, ∑ i_1, X (ψ i_1) (ψ i) + 1 * -1 * ∑ i, ∑ i_1, X (oi s i) (ψ i_1) + (-1 * 1 * ∑ i, ∑ i_1, X (oi s i_1) (ψ i) + -1 * -1 * ∑ i, ∑ i_1, X (oi s i_1) (oi s i)) = …
    rw [sum_comm (γ := Ix s) (α := Fin n)]; /-> ⊢ 1 * 1 * ∑ i, ∑ i_1, X (ψ i_1) (ψ i) + 1 * -1 * ∑ y, ∑ x, X (oi s x) (ψ y) + … = … -/ ring
  --> sy : ∀ (X : (Space → ℝ) → (Space → ℝ) → ℝ), (∀ (f g : Space → ℝ), X f g = X g f) → ∑ a, ∑ b, Sum.elim (fun x => 1) (fun x => -1) a * Sum.elim (fun x => 1) (fun x => -1) b * X (Sum.elim ψ (oi s) a) (Sum.elim ψ (oi s) b) = ∑ i, ∑ j, X (ψ j) (ψ i) - 2 * ∑ i, ∑ j, X (oi s j) (ψ i) + ∑ i, ∑ j, X (oi s j) (oi s i)
  rw [sy (fun f g => Df (fun x => f x * g x) fun x => f x * g x) (by simp only [mul_comm, implies_true]),
    sy (fun f g => ip f g * Af f g) fun f g => by rw [Af, Af, bip.symm f, bT.symm f, Nf_symm]] at x
  --> x : (((∑ i, ∑ j, Df (fun x => ψ j x * ψ i x) fun x => ψ j x * ψ i x) - 2 * ∑ i, ∑ j, Df (fun x => oi s j x * ψ i x) fun x => oi s j x * ψ i x) + ∑ i, ∑ j, Df (fun x => oi s j x * oi s i x) fun x => oi s j x * oi s i x) ≤ 2 * (∑ i, ∑ j, ip (ψ j) (ψ i) * Af (ψ j) (ψ i) - 2 * ∑ i, ∑ j, ip (oi s j) (ψ i) * Af (oi s j) (ψ i) + ∑ i, ∑ j, ip (oi s j) (oi s i) * Af (oi s j) (oi s i))
  have k (y : Fn) : ∑ j, Df (fun x => oi s j x * y x) (fun x => oi s j x * y x) = K0 s y := sum_Ix s fun f => Df (mul f y) (mul f y)
  have k2 (y : Fn) := ((sum_Ix s fun f => ip f y * Af f y).trans (sum3 H E (by omega) _)).symm
  --> k2 : ∀ (y : Space → ℝ), ∑ c ∈ range nC, ∑ j ∈ range (nF s (mc c)), ip (oc s c j) y * Af (oc s c j) y = ∑ i, ip (oi s i) y * Af (oi s i) y
  have a := sum_le_sum (s := univ) fun i _ => one H P E G B V O hs (t i)
  --> a : ∑ i, (pf Vp (ψ i) (ψ i) + K0 s (ψ i)) ≤ ∑ i, (t0 * Pf kap (ψ i) (ψ i) + s0 * ip (ψ i) (ψ i) + Nf (ψ i) (ψ i) + Zf s (ψ i) + 2 * ∑ c ∈ range nC, ∑ j ∈ range (nF s (mc c)), ip (oc s c j) (ψ i) * Af (oc s c j) (ψ i))
  have z : ∑ i, Zf s (ψ i) ≤ ∑ c ∈ range nC, ∑ j ∈ range nZ, ∑ k ∈ range (nb (mc c)), zet s (mc c) j k * zet s (mc c) j k := by
    unfold Zf dot; rw [sum_comm]; refine suml fun c hc => ?_; rw [sum_comm]; refine suml fun j _ => ?_
    --> c : ℕ;  hc : c < nC;  j : ℕ;  x✝ : j < nZ
    --> ⊢ ∑ x, mv (nb (mc c)) (zet s (mc c)) (co (ψ x) c) j * mv (nb (mc c)) (zet s (mc c)) (co (ψ x) c) j ≤ …
    have r := rad_lc (rad_bb H (mc_lt hc)) (zet s (mc c) j)
    --> r : Rad (lc (nb (mc c)) (zet s (mc c) j) (bb (mc c)))
    refine le_trans ?_ (((mip.ch r r c c).trans (if_pos rfl)).trans_le (gram1 H (mc_lt hc) _))
    --> ⊢ … ≤ ip (ch c (lc (nb (mc c)) (zet s (mc c) j) (bb (mc c)))) (ch c (lc (nb (mc c)) (zet s (mc c) j) (bb (mc c))))
    have := bessel univ (fun i _ => (t i).memLp) (fun i _ j _ => o i j) (r.ch c).memLp
    --> this : ∑ i, (∫ (x : Space), ψ i x * ch c (lc (nb (mc c)) (zet s (mc c) j) (bb (mc c))) x) ^ 2 ≤ ∫ (x : Space), ch c (lc (nb (mc c)) (zet s (mc c) j) (bb (mc c))) x ^ 2
    simp only [sq] at this
    --> this : ∑ x, (∫ (x_1 : Space), ψ x x_1 * ch c … x_1) * ∫ (x_1 : Space), ψ x x_1 * ch c … x_1 ≤ ∫ (x : Space), ch c (lc (nb (mc c)) (zet s (mc c) j) (bb (mc c))) x * ch c (lc (nb (mc c)) (zet s (mc c) j) (bb (mc c))) x
    refine le_trans (sum_le_sum fun i _ => le_of_eq ?_) this
    --> i : Fin n;  x✝ : i ∈ univ
    --> ⊢ mv (nb (mc c)) (zet s (mc c)) (co (ψ i) c) j * mv (nb (mc c)) (zet s (mc c)) (co (ψ i) c) j = (∫ (x : Space), ψ i x * ch c … x) * ∫ (x : Space), ψ i x * ch c … x
    rw [← ip, bip.symm, ch_lc]; erw [bip.lcl (rapid_bc H hc) (t i).rapid]; /-> ⊢ … = (∑ i_1 ∈ range (nb (mc c)), zet s (mc c) j i_1 * ip (bc c i_1) (ψ i)) * ∑ i_1 ∈ range (nb (mc c)), zet s (mc c) j i_1 * ip (bc c i_1) (ψ i) -/ rfl
  have r : ∑ i, (K0 s (oi s i) / 2 - ∑ j, ip (oi s j) (oi s i) * Af (oi s j) (oi s i)) - ∑ c ∈ range nC, ∑ j ∈ range nZ, ∑ k ∈ range (nb (mc c)), zet s (mc c) j k * zet s (mc c) j k = Eref s := by
    rw [sum_Ix s fun f => K0 s f / 2 - ∑ j, ip (oi s j) f * Af (oi s j) f, Eref]; congr 1
    --> ⊢ ∑ c ∈ range 3, ∑ j ∈ range (nF s (mc c)), (K0 s (oc s c j) / 2 - ∑ j_1, ip (oi s j_1) (oc s c j) * Af (oi s j_1) (oc s c j)) = ∑ c ∈ range 3, ∑ j ∈ range (nF s (mc c)), ((∑ k ∈ range (n0 (mc c)), fC s (mc c) j k * ∑ l ∈ range (n0 (mc c)), Km s (mc c) k l * fC s (mc c) j l) / 2 - ∑ i ∈ range (nF s (mc c)), fSf s (mc c) i j * fAf s (mc c) i j)
    refine sumc fun c c3 => sumc fun j _ => ?_
    --> c : ℕ;  c3 : c < 3;  j : ℕ;  x✝ : j < nF s (mc c)  ⊢ K0 s (oc s c j) / 2 - … = … - …
    obtain ⟨m2, hc⟩ := mc3 H c3
    --> m2 : mc c < 2;  hc : c < nC
    have M := mc_lt hc; have r := rad_bb0 H M; have ro := rad_orb' H M s; have le := n0_le H M
    --> M : mc c < nM;  r : ∀ k < n0 (mc c), Rad (bb (mc c) k);  ro : ∀ (j : ℕ), Rad (orb s (mc c) j)
    --> le : n0 (mc c) ≤ nb (mc c)
    refine congr($(?_) / 2 - $(?_))
    --> ⊢ K0 s (oc s c j) = ∑ k ∈ range (n0 (mc c)), …
    · rw [oc, K0_ch H hc (ro _), orb_eq hs]; /-> ⊢ Kh s (mc c) (lc (n0 (mc c)) (fC s (mc c) j) (bb (mc c))) (lc (n0 (mc c)) (fC s (mc c) j) (bb (mc c))) = … -/ exact (bKh H _ _).lc2 r r (Km_eq H E (by omega) (.inl hs)) _ _
    --> ⊢ ∑ j_1, ip (oi s j_1) (oc s c j) * Af (oi s j_1) (oc s c j) = ∑ i ∈ range (nF s (mc c)), fSf s (mc c) i j * fAf s (mc c) i j
    rw [sum_Ix s fun f => ip f (oc s c j) * Af f (oc s c j), sum_eq_single_of_mem c (mem_range.2 c3) (rng fun d hd h => by
      --> d : ℕ;  hd : d < 3;  h : d ≠ c
      --> ⊢ ∑ j_1 ∈ range (nF s (mc d)), ip (oc s d j_1) (oc s c j) * Af (oc s d j_1) (oc s c j) = 0
      simp [oc, mip.ch (rad_orb' H (mc_lt (mc3 H hd).2) _ _) (ro _), h])]
    --> ⊢ ∑ j_1 ∈ range (nF s (mc c)), ip (oc s c j_1) (oc s c j) * Af (oc s c j_1) (oc s c j) = …
    refine sumc fun i _ => ?_
    --> i : ℕ;  x✝ : i < nF s (mc c)
    --> ⊢ ip (oc s c i) (oc s c j) * Af (oc s c i) (oc s c j) = fSf s (mc c) i j * fAf s (mc c) i j
    have e : ip (oc s c i) (oc s c j) = fSf s (mc c) i j := by
      rw [oc, oc, mip.ch (ro _) (ro _), if_pos rfl, orb_eq hs, orb_eq hs]; /-> ⊢ Bh ip (mc c) (lc (n0 (mc c)) (fC s (mc c) i) (bb (mc c))) (lc (n0 (mc c)) (fC s (mc c) j) (bb (mc c))) = fSf s (mc c) i j -/ exact (mip.h _).lc2 r r (fun k hk l hl => Sm_eq H M k (by omega) l (by omega)) _ _
    rw [Af_oc H hs hc, e, Nx, mvc (y := fS s (mc c) j) fun k hk => (co_oc H hs hc hc hk j).trans (if_pos rfl), oc, oc, (mP kap).ch (ro _) (ro _), if_pos rfl, orb_eq hs, orb_eq hs,
      ((mP kap).h _).lc2 r r (Pm_eq H M)]; /-> ⊢ fSf s (mc c) i j * (tT * ∑ i_1 ∈ range (n0 (mc c)), fC s (mc c) i i_1 * ∑ j_1 ∈ range (n0 (mc c)), Pm (mc c) i_1 j_1 * fC s (mc c) j j_1 + cT * fSf s (mc c) i j - dot (nb (mc c)) (fS s (mc c) i) (mv (nb (mc c)) (Nm (mc c)) (fS s (mc c) j))) = fSf s (mc c) i j * fAf s (mc c) i j -/ rfl
  have nn : (n : ℝ) = ∑ i, ip (ψ i) (ψ i) := by simp [o]
  have d (i) : ∑ j, ip (ψ j) (ψ i) * Af (ψ j) (ψ i) = (tB + tP) * Tf (ψ i) (ψ i) + cB * ip (ψ i) (ψ i) - Nf (ψ i) (ψ i) := by rw [← Af]; /-> ⊢ ∑ j, ip (ψ j) (ψ i) * Af (ψ j) (ψ i) = Af (ψ i) (ψ i) -/ simp [o]
  rw [oneSpin_eq t, ← r, nn]
  --> ⊢ ∑ i, (K0 s (oi s i) / 2 - ∑ j, ip (oi s j) (oi s i) * Af (oi s j) (oi s i)) - ∑ c ∈ range nC, ∑ j ∈ range nZ, ∑ k ∈ range (nb (mc c)), zet s (mc c) j k * zet s (mc c) j k + (∑ i, ip (ψ i) (ψ i)) * mu + … ≤ ∑ i, (Tf (ψ i) (ψ i) - (∑ j, Df (fun x => ψ j x * ψ i x) fun x => ψ j x * ψ i x) / 2)
  simp only [k, k2, d, Pf, sum_add_distrib, sum_sub_distrib, ← mul_sum, ← sum_div, s0, t0, tT] at x a ⊢
  --> x : … - 2 * ∑ x, K0 s (ψ x) + ∑ x, K0 s (oi s x) ≤ 2 * ((tB + tP) * ∑ i, Tf (ψ i) (ψ i) + cB * ∑ i, ip (ψ i) (ψ i) - ∑ x, Nf (ψ x) (ψ x) - … + …)
  --> a : ∑ x, pf Vp (ψ x) (ψ x) + ∑ x, K0 s (ψ x) ≤ (1 - (tB + tP) - 200 * thN) * (∑ x, Tf (ψ x) (ψ x) + kap * ∑ i, ip (ψ i) (ψ i)) + (-mu - cB - 25 * cN - (1 - (tB + tP) - 200 * thN) * kap) * ∑ i, ip (ψ i) (ψ i) + ∑ x, Nf (ψ x) (ψ x) + ∑ x, Zf s (ψ x) + 2 * ∑ i, ∑ i_1, ip (oi s i_1) (ψ i) * Af (oi s i_1) (ψ i)
  --> ⊢ (∑ i, K0 s (oi s i)) / 2 - ∑ x, ∑ j, ip (oi s j) (oi s x) * Af (oi s j) (oi s x) - … + (∑ i, ip (ψ i) (ψ i)) * mu + (∑ x, pf Vp (ψ x) (ψ x) + 200 * thN * ∑ i, Tf (ψ i) (ψ i) + 25 * cN * ∑ i, ip (ψ i) (ψ i)) ≤ ∑ i, Tf (ψ i) (ψ i) - (∑ i, ∑ j, …) / 2
  linarith only [x, a, z]
theorem lower (L : Low.Facts) (α : Fin 13 → Fn) (β : Fin 12 → Fn) (ha : AreOrbitals α) (hb : AreOrbitals β) : Elow ≤ hartreeFock nuclei α β := by
  have ta (i) : Trial (α i) := Test.trial ⟨(ha.1 i).1, (ha.1 i).2⟩
  have tb (i) : Trial (β i) := Test.trial ⟨(hb.1 i).1, (hb.1 i).2⟩
  have s1 := spin_low H P E G B V S O (s := 0) (by omega) ta ha.2
  --> s1 : Eref 0 + ↑13 * mu + ∑ i, (pf Vp (α i) (α i) + 200 * thN * Tf (α i) (α i) + 25 * cN * ip (α i) (α i)) ≤ oneSpin α
  have s2 := spin_low H P E G B V S O (s := 1) (by omega) tb hb.2
  --> s2 : Eref 1 + ↑12 * mu + ∑ i, (pf Vp (β i) (β i) + 200 * thN * Tf (β i) (β i) + 25 * cN * ip (β i) (β i)) ≤ oneSpin β
  have pe (a) (k) (hk : k < Jcount a) : 0 < Je a k := by
    unfold Je Jcount at *; split_ifs at hk ⊢ with h; /-> h : a < 4;  hk : k < nnu a  ⊢ 0 < nua a k -/ exacts [(L.1.2 a h).1 k hk, B.1.2 k hk]
  have rJ : ∀ a ∈ range 5, Rad (gpot (Jcount a) (Jc a) (Je a) (JZ a)) := fun a _ => rad_gpot (pe a) _ _
  have RJ := (mT.h 0).dsum rJ
  --> RJ : Rad fun x => ∑ i ∈ range 5, gpot (Jcount i) (Jc i) (Je i) (JZ i) x
  set VJ : Fn := fun x => ∑ a ∈ range 5, gpot (Jcount a) (Jc a) (Je a) (JZ a) x
  have eJ : Tf VJ VJ = EJ := by
    rw [← Bh0 mT]
    --> ⊢ Bh Tf 0 VJ VJ = EJ
    refine ((mT.h 0).suml rJ RJ).trans (sum_congr rfl fun a ha => ((mT.h 0).sumr rJ (rJ a ha)).trans (sumc fun b _ => ?_))
    --> a : ℕ;  ha : a ∈ range 5;  b : ℕ;  x✝ : b < 5
    --> ⊢ Bh Tf 0 (gpot (Jcount a) (Jc a) (Je a) (JZ a)) (gpot (Jcount b) (Jc b) (Je b) (JZ b)) = ∑ k ∈ range (Jcount a), Jc a k * ∑ l ∈ range (Jcount b), ovt 0 0 (Je a k) (JZ a k) 2 (Je b l) (JZ b l) 0 * Jc b l
    exact (mT.h 0).lc2 (fun k hk => rad_ga (pe a k hk) _) (fun k hk => rad_ga (pe b k hk) _) (fun k hk l hl => T_ga (pe a k hk) (pe b l hl) _ _ _) _ _
  let Vn : Fn := fun x => (nuclei.map fun n => n.1 / ‖x - n.2‖).sum
  have wN : Weight Vn := by fun_prop
  have o {y} (hy : Trial y) : pf Vn y y ≤ pf VJ y y + (pf Vp y y + 200 * thN * Tf y y + 25 * cN * ip y y) := by
    have r := hy.rapid
    --> r : Rapid y
    have := (rpf wN r r).lea ((((rpf RJ.ra.weight r r).add (rpf (V := Vp) (rad_gpot B.1.2 _ _).ra.weight r r)).add ((rip r r).mul (25 * cN))).add
      (Rep.sumr (n := 4) fun a _ => ((rpf (V := fun x => 1 / ‖x - ax (nuR a)‖ ^ 2) (by fun_prop) r r).mul thN).mul (nuZ a))) ((ae_all_iff.2 fun a : ℕ => volume.ae_ne (ax (nuR a))).mono fun x hx => by
        --> x : Space;  hx : ∀ (i : ℕ), x ≠ ax (nuR i)
        --> ⊢ Vn x * (y x * y x) ≤ VJ x * (y x * y x) + Vp x * (y x * y x) + 25 * cN * (y x * y x) + ∑ i ∈ range 4, nuZ i * (thN * (1 / ‖x - ax (nuR i)‖ ^ 2 * (y x * y x)))
        have k (a) (ha : a < 4) := mul_le_mul_of_nonneg_right (chk_le ((minorant_poles thN (-1) (.inl L.1.1)).add (.sum fun j hj => minorant_gaussian (nuc a j) ((L.1.2 a ha).1 j hj).le))
          (L.1.2 a ha).2 (norm_sub_pos_iff.2 (hx a))) (mul_self_nonneg (y x))
        --> k : ∀ a < 4, -cN * (y x * y x) ≤ (thN / ‖x - ax (nuR a)‖ ^ 2 + -1 / ‖x - ax (nuR a)‖ + ∑ j ∈ range (nnu a), nuc a j * rexp (-nua a j * ‖x - ax (nuR a)‖ ^ 2)) * (y x * y x)
        have e : VJ x = ∑ a ∈ range 4, nuZ a * ∑ j ∈ range (nnu a), nuc a j * exp (-nua a j * ‖x - ax (nuR a)‖ ^ 2) - Vp x := by
          refine (sum_range_succ _ 4).trans (congrArg₂ _ (sumc fun a h => ?_) ?_)
          --> a : ℕ;  h : a < 4  ⊢ gpot (Jcount a) (Jc a) (Je a) (JZ a) x = …
          · simp only [gpot, lc, Jcount, Jc, Je, JZ, h, if_true, mul_sum, mul_assoc, ga]
          --> ⊢ gpot (Jcount 4) (Jc 4) (Je 4) (JZ 4) x = -Vp x
          · simp [gpot, lc, Jcount, Jc, Je, JZ, Vp]
        simp only [e, Vn, nuc_eq, sum_range_succ _ 3, sum_range_succ _ 2, sum_range_succ _ 1, sum_range_one, show nuZ 0 = 9 from rfl, show nuZ 1 = 1 from rfl, show nuZ 2 = 3 from rfl, show nuZ 3 = 12 from rfl]
        simp only [div_eq_mul_inv] at k ⊢
        --> k : ∀ a < 4, -cN * (y x * y x) ≤ (thN * (‖x - ax (nuR a)‖ ^ 2)⁻¹ + -1 * ‖x - ax (nuR a)‖⁻¹ + …) * (y x * y x)
        --> ⊢ (long)
        linarith only [k 0 (by omega), k 1 (by omega), k 2 (by omega), k 3 (by omega)])
    --> this : pf Vn y y ≤ pf VJ y y + pf Vp y y + 25 * cN * ip y y + ∑ i ∈ range 4, nuZ i * (thN * pf (fun x => 1 / ‖x - ax (nuR i)‖ ^ 2) y y)
    have h (a) := mul_le_mul_of_nonneg_left (hardyT hy (ax (nuR a))) L.1.1.le
    --> h : ∀ (a : ℕ), thN * pf (fun x => 1 / ‖x - ax (nuR a)‖ ^ 2) y y ≤ thN * (8 * Tf y y)
    simp only [sum_range_succ _ 3, sum_range_succ _ 2, sum_range_succ _ 1, sum_range_one, show nuZ 0 = 9 from rfl, show nuZ 1 = 1 from rfl, show nuZ 2 = 3 from rfl, show nuZ 3 = 12 from rfl] at this
    --> this : pf Vn y y ≤ … + (9 * (thN * pf (fun x => 1 / ‖x - ax (nuR 0)‖ ^ 2) y y) + 1 * (thN * pf (fun x => 1 / ‖x - ax (nuR 1)‖ ^ 2) y y) + 3 * (thN * pf (fun x => 1 / ‖x - ax (nuR 2)‖ ^ 2) y y) + 12 * (thN * pf (fun x => 1 / ‖x - ax (nuR 3)‖ ^ 2) y y))
    linarith only [this, h 0, h 1, h 2, h 3]
  have rρ : Rapid fun x => ∑ i, α i x ^ 2 + ∑ i, β i x ^ 2 := by have := fun i => (ta i).rapid; have := fun i => (tb i).rapid; /-> this✝ : ∀ (i : Fin 13), Rapid (α i);  this : ∀ (i : Fin 12), Rapid (β i) -/ fun_prop
  have e {W : Fn} (w : Weight W) : ip W (fun x => ∑ i, α i x ^ 2 + ∑ i, β i x ^ 2) = ∑ i, pf W (α i) (α i) + ∑ i, pf W (β i) (β i) :=
    ((Rep.sum fun i _ => rpf w (ta i).rapid (ta i).rapid).add (Rep.sum fun i _ => rpf w (tb i).rapid (tb i).rapid)).val fun x => by simp only [mul_add, mul_sum, sq]
  have j := J_lower RJ.tr rρ
  --> j : (2 * ip VJ fun x => ∑ i, α i x ^ 2 + ∑ i, β i x ^ 2) ≤ (Df (fun x => ∑ i, α i x ^ 2 + ∑ i, β i x ^ 2) fun x => ∑ i, α i x ^ 2 + ∑ i, β i x ^ 2) + 1 / (2 * π) * Tf VJ VJ
  rw [e RJ.ra.weight, eJ] at j
  --> j : 2 * (∑ i, pf VJ (α i) (α i) + ∑ i, pf VJ (β i) (β i)) ≤ … + 1 / (2 * π) * EJ
  rw [hartreeFock, electrostatic, rep_eq, selfRep rρ, Elow]; erw [show (∫ r, Vn r * _) = _ from e wN]
  --> ⊢ Enuc - 1 / (2 * π) * EJ / 2 + 25 * mu + Eref 0 + Eref 1 ≤ oneSpin α + oneSpin β + (Enuc + (Df (fun x => ∑ i, α i x ^ 2 + ∑ i, β i x ^ 2) fun x => ∑ i, α i x ^ 2 + ∑ i, β i x ^ 2) / 2 - (∑ i, pf Vn (α i) (α i) + ∑ i, pf Vn (β i) (β i)))
  have a := (sum_le_sum (s := univ) fun i _ => o (ta i)).trans_eq sum_add_distrib
  --> a : ∑ i, pf Vn (α i) (α i) ≤ ∑ x, pf VJ (α x) (α x) + ∑ x, (pf Vp (α x) (α x) + 200 * thN * Tf (α x) (α x) + 25 * cN * ip (α x) (α x))
  have b := (sum_le_sum (s := univ) fun i _ => o (tb i)).trans_eq sum_add_distrib
  --> b : ∑ i, pf Vn (β i) (β i) ≤ ∑ x, pf VJ (β x) (β x) + ∑ x, (pf Vp (β x) (β x) + 200 * thN * Tf (β x) (β x) + 25 * cN * ip (β x) (β x))
  simp only [Nat.cast_ofNat] at s1 s2
  --> s1 : Eref 0 + 13 * mu + … ≤ oneSpin α;  s2 : Eref 1 + 12 * mu + … ≤ oneSpin β
  linarith only [a, b, j, s1, s2]
end HF
end
end

-- Module Main
def Main.Facts : Prop :=
  ((-(309.3676 : ℝ)) ≤ (Numerics.«Elow»)) ∧
  ((Numerics.«Eup») < (-(307.0734 : ℝ))) ∧
  True
theorem Facts.Ch (h : _root_.Facts) : Ch.Facts :=
  ⟨h.1, h.2.1, h.2.2.1, trivial⟩
theorem Facts.Pw (h : _root_.Facts) : Pw.Facts :=
  ⟨h.2.2.2.1, h.2.2.2.2.1, trivial⟩
theorem Facts.Ex (h : _root_.Facts) : Ex.Facts :=
  ⟨h.2.2.2.2.2.1, h.2.2.2.2.2.2.1, trivial⟩
theorem Facts.Gam (h : _root_.Facts) : Gam.Facts :=
  ⟨h.2.2.2.2.2.2.2.1, h.2.2.2.2.2.2.2.2.1, h.2.2.2.2.2.2.2.2.2.1, h.2.2.2.2.2.2.2.2.2.2.1, h.2.2.2.2.2.2.2.2.2.2.2.1, trivial⟩
theorem Facts.Bx (h : _root_.Facts) : Bx.Facts :=
  ⟨h.2.2.2.2.2.2.2.2.2.2.2.2.1, h.2.2.2.2.2.2.2.2.2.2.2.2.2.1, h.2.2.2.2.2.2.2.2.2.2.2.2.2.2.1, h.2.2.2.2.2.2.2.2.2.2.2.2.2.2.2.1, h.2.2.2.2.2.2.2.2.2.2.2.2.2.2.2.2.1, h.2.2.2.2.2.2.2.2.2.2.2.2.2.2.2.2.2.1, h.2.2.2.2.2.2.2.2.2.2.2.2.2.2.2.2.2.2.1, trivial⟩
theorem Facts.Hv (h : _root_.Facts) : Hv.Facts :=
  ⟨h.2.2.2.2.2.2.2.2.2.2.2.2.2.2.2.2.2.2.2.1, trivial⟩
theorem Facts.Sch (h : _root_.Facts) : Sch.Facts := …  -- left out, as it's much like another proof
theorem Facts.One (h : _root_.Facts) : One.Facts := …  -- left out, as it's much like another proof
theorem Facts.Up (h : _root_.Facts) : Up.Facts :=
  ⟨h.2.2.2.2.2.2.2.2.2.2.2.2.2.2.2.2.2.2.2.2.2.2.2.2.2.2.2.2.2.2.2.2.2.2.1, trivial⟩
theorem Facts.Low (h : _root_.Facts) : Low.Facts :=
  ⟨h.2.2.2.2.2.2.2.2.2.2.2.2.2.2.2.2.2.2.2.2.2.2.2.2.2.2.2.2.2.2.2.2.2.2.2.1, trivial⟩
theorem Facts.Main (h : _root_.Facts) : Main.Facts := …  -- left out, as it's much like another proof
section
theorem HF.both (H : Ch.Facts) (P : Pw.Facts) (E : Ex.Facts) (G : Gam.Facts) (B : Bx.Facts) (V : Hv.Facts) (S : Sch.Facts) (O : One.Facts) (U : Up.Facts) (L : Low.Facts)
    {a b : ℝ} (ha : a ≤ Numerics.Elow) (hb : Numerics.Eup < b) : Claim a ∧ ¬Claim b := by
  obtain ⟨α, β, ta, tb, oa, ob, e⟩ := HF.trial_state H E U
  --> α : Fin 13 → Space → ℝ;  β : Fin 12 → Space → ℝ;  ta : ∀ (i : Fin 13), QM.Trial (α i)
  --> tb : ∀ (i : Fin 12), QM.Trial (β i);  oa : ∀ (i j : Fin 13), ip (α i) (α j) = if i = j then 1 else 0
  --> ob : ∀ (i j : Fin 12), ip (β i) (β j) = if i = j then 1 else 0
  --> e : hartreeFock nuclei α β = Numerics.Eup
  obtain ⟨l, u⟩ := HF.upper ta tb oa ob (HF.lower H P E G B V S O L)
  --> l : Numerics.Elow ≤ quantity;  u : quantity ≤ hartreeFock nuclei α β
  exact ⟨ha.trans l, not_le.2 ((u.trans_eq e).trans_lt hb)⟩
theorem main : Facts → Claim (-309.3676) ∧ ¬Claim (-307.0734) := fun h =>
  HF.both h.Ch h.Pw h.Ex h.Gam h.Bx h.Hv h.Sch h.One h.Up h.Low (le_trans (by norm_num) h.Main.1) (lt_of_lt_of_le h.Main.2.1 (by norm_num))
end
```
